# Energy of the cluster Li₄H₂²⁺: bounds proved in Lean

## Problem

I want rigorous lower and upper bounds on the ground-state energy of the cluster Li₄H₂²⁺, in hartree. It has 12 electrons, whose total spin is free. The Hamiltonian is the nonrelativistic Coulomb one, with fixed point nuclei, and the energy includes their repulsion. The Lean file below gives their positions in bohr.

## Result

The exact value is between -31.13492 and -30.76459. The bounds differ by 1.2% of the size of the lower one.

## The claim in Lean 4

```lean
import Mathlib

open MeasureTheory

abbrev Space := EuclideanSpace ℝ (Fin 3)

/-- `N` quantum particles: their masses, their potential energy, and a condition on their wave function. -/
structure Particles (N : ℕ) where
  mass : Fin N → ℝ
  potential : (Fin N → Space) → ℝ
  Allowed : ((Fin N → Space) → ℝ) → Prop

def Particles.IsState {N : ℕ} (S : Particles N) (ψ : (Fin N → Space) → ℝ) : Prop :=
  ContDiff ℝ (⊤ : ℕ∞) ψ ∧ HasCompactSupport ψ ∧ S.Allowed ψ ∧ ∫ x, ψ x ^ 2 = 1

noncomputable def kinetic {N : ℕ} (mass : Fin N → ℝ) (ψ : (Fin N → Space) → ℝ)
    (x : Fin N → Space) : ℝ :=
  ∑ i, ∑ k, fderiv ℝ ψ x (Pi.single i (EuclideanSpace.single k 1)) ^ 2 / (2 * mass i)

noncomputable def Particles.energy {N : ℕ} (S : Particles N) (ψ : (Fin N → Space) → ℝ) : ℝ :=
  ∫ x, (kinetic S.mass ψ x + S.potential x * ψ x ^ 2)

noncomputable def Particles.groundEnergy {N : ℕ} (S : Particles N) : ℝ :=
  sInf (S.energy '' {ψ | S.IsState ψ})

/-- The Pauli principle for electrons, of which the first `up` have spin up and the rest spin down. -/
def Pauli {N : ℕ} (up : ℕ) (ψ : (Fin N → Space) → ℝ) : Prop :=
  ∀ i j : Fin N, i ≠ j → (i.val < up ↔ j.val < up) → ∀ x, ψ (x ∘ Equiv.swap i j) = -ψ x

/-- The Coulomb energy of electrons at `x`, among nuclei given as (charge, position). -/
noncomputable def coulomb {N : ℕ} (nuclei : List (ℝ × Space)) (x : Fin N → Space) : ℝ :=
  ∑ i, ((∑ j ∈ Finset.Iio i, 1 / ‖x i - x j‖) - (nuclei.map fun n => n.1 / ‖x i - n.2‖).sum)

/-- The Coulomb repulsion of the nuclei, with each pair counted once. -/
noncomputable def nuclearRepulsion : List (ℝ × Space) → ℝ
  | [] => 0
  | n :: rest => (rest.map fun m => n.1 * m.1 / ‖n.2 - m.2‖).sum + nuclearRepulsion rest

/-- `N` electrons, `up` of them with spin up, among fixed nuclei. -/
noncomputable def molecule (N up : ℕ) (nuclei : List (ℝ × Space)) : Particles N where
  mass _ := 1
  potential x := coulomb nuclei x + nuclearRepulsion nuclei
  Allowed := Pauli up

/-- The same particles, with a further condition on their wave function. -/
def Particles.restrict {N : ℕ} (S : Particles N) (P : ((Fin N → Space) → ℝ) → Prop) : Particles N :=
  { S with Allowed := fun ψ => S.Allowed ψ ∧ P ψ }

/-- The same particles, with `V` added to their potential energy. -/
def Particles.perturb {N : ℕ} (S : Particles N) (V : (Fin N → Space) → ℝ) : Particles N :=
  { S with potential := fun x => S.potential x + V x }

/-- The energy levels, by the min-max principle. They are counted from 0, with multiplicity. -/
noncomputable def Particles.level {N : ℕ} (S : Particles N) (k : ℕ) : ℝ :=
  sInf {E | ∃ ψ : Fin (k + 1) → (Fin N → Space) → ℝ, ∀ c : Fin (k + 1) → ℝ, ∑ a, c a ^ 2 = 1 →
    S.IsState (∑ a, c a • ψ a) ∧ S.energy (∑ a, c a • ψ a) ≤ E}

noncomputable def mean {N : ℕ} (f ψ : (Fin N → Space) → ℝ) : ℝ :=
  ∫ x, f x * ψ x ^ 2

/-- The value of `A` in the ground state, or its least value if there are several: the lower limit of
`A ψ` as the energy of `ψ` tends to the lowest. -/
noncomputable def Particles.groundValue {N : ℕ} (S : Particles N) (A : ((Fin N → Space) → ℝ) → ℝ) : ℝ :=
  sSup {a | ∃ ε > 0, ∀ ψ, S.IsState ψ → S.energy ψ ≤ S.groundEnergy + ε → a ≤ A ψ}

noncomputable def nuclei : List (ℝ × Space) :=
  [(3, !₂[-0.214, 0.031, -7.156]), (3, !₂[0.408, 1.023, -0.999]), (3, !₂[-0.02, -3.477, 3.231]),
   (3, !₂[-0.201, 2.384, 5.316]), (1, !₂[0.052, -0.018, 2.805]), (1, !₂[0.03, 0.135, -3.982])]

noncomputable def quantity : ℝ :=
  (molecule 12 6 nuclei).groundEnergy

def Claim (bound : ℝ) : Prop :=
  bound ≤ quantity
```

## Numerical facts

These assertions were checked in ball arithmetic. The proof assumes them, as the proposition `Facts` about exact real numbers, with their definitions in the namespace `Numerics`. A body of `...` stands for an array in the certificate.

```python
bits = 96
# Sizes and scalar parameters of the certificate.
def dim(i: Nat) -> Nat: ...
def par(i: Nat) -> Real: ...
PI = pi
# The normalized Gaussian of width v at squared distance r, and its one-dimensional antiderivatives.
def NN(v: Real, r: Real) -> Real:
    t = PI * v
    return exp(-r / v) / (t * sqrt(t))
def D3(x: Real, y: Real, z: Real) -> Real:
    return x * x + y * y + z * z
def EB(v: Real, x: Real) -> Real:
    return erf(x / sqrt(v)) / 2
def FB(v: Real, x: Real) -> Real:
    return x * EB(v, x) + v / 2 * (exp(-(x ** 2) / v) / sqrt(PI * v))
def L1(v: Real, r: Real) -> Real:
    return NN(v, r) * (4 * r / v ** 2 - 6 / v)
def L2(v: Real, r: Real) -> Real:
    return NN(v, r) * (16 * r ** 2 / v ** 4 - 80 * r / v ** 3 + 60 / v ** 2)
def tw(i: Nat, j: Nat) -> Real:
    return real(1) if i == j else real(2)
def sel(d: Nat, x: Real, y: Real, z: Real) -> Real:
    return x if d == 0 else y if d == 1 else z
@table(6, 3)
def RX(A: Nat, d: Nat) -> Real:
    return sel(d, -0.214, 0.031, -7.156) if A == 0 else sel(d, 0.408, 1.023, -0.999) if A == 1 else sel(d, -0.02, -3.477, 3.231) if A == 2 else sel(d, -0.201, 2.384, 5.316) if A == 3 else sel(d, 0.052, -0.018, 2.805) if A == 4 else sel(d, 0.03, 0.135, -3.982)
def ZN(A: Nat) -> Real:
    return real(3) if A < 4 else real(1)
def RD(A: Nat, B: Nat) -> Real:
    return D3(RX(A, 0) - RX(B, 0), RX(A, 1) - RX(B, 1), RX(A, 2) - RX(B, 2))
ENN = sum(ZN(A) * ZN(B) / sqrt(RD(A, B)) if A < B else 0 for A in range(6) for B in range(6))

# ---- Radial inequalities. Kind 0 bounds 1/r above, kind 1 is the smooth kernel K, kind 2 bounds 1/(1/r - K) above.
def gn(e: Nat) -> Nat: ...
def g0(e: Nat) -> Real: ...
def gc(e: Nat, k: Nat) -> Real: ...
def glv(e: Nat, k: Nat) -> Real: ...
def knot(e: Nat, k: Nat) -> Real: ...
@table(6, 32)
def gv(e: Nat, k: Nat) -> Real:
    return exp(glv(e, k))
def GS(e: Nat, t: Real) -> Real:
    return sum(gc(e, k) * NN(gv(e, k), t) for k in range(gn(e)))
def GA(e: Nat, t: Real) -> Real:
    return sum(abs(gc(e, k)) * NN(gv(e, k), t) for k in range(gn(e)))
def GEr(e: Nat, a: Real, b: Real) -> Real:
    return (b - a) * abs(sum(gc(e, k) * NN(gv(e, k), a) / gv(e, k) for k in range(gn(e)))) + (b - a) ** 2 * sum(abs(gc(e, k)) * NN(gv(e, k), a) / gv(e, k) ** 2 for k in range(gn(e)))
@table(32)
def gam(k: Nat) -> Real:
    return gc(0, k) * NN(gv(0, k), 0)
def GLo(a: Real, b: Real) -> Real:
    return sum(gam(k) * exp(-(a if gc(0, k) < 0 else b) / gv(0, k)) for k in range(gn(0)))
def rg(e: Nat, i: Nat) -> Real:
    return abs(knot(e, i // 1000) + (knot(e, i // 1000 + 1) - knot(e, i // 1000)) * (i % 1000) / 1000)
eh = par(0)
eta = par(1)
kap = par(2)
de = par(3)
u1 = par(4)
eps = par(5)
th = 1 / 2 - 56 * eh
u0 = u1 + kap + de
assert 0 < eh and 0 < eta and 0 < kap and 0 < de and 0 < eps and eta < th
def nucok(a: Real, b: Real) -> Real:
    t = g0(0) + GLo(a ** 2, b ** 2)
    return min(t, a * t + eh / b - 1)
assert rg(0, 0) <= 0 and 1 < rg(0, dim(0)) * (g0(0) - GA(0, rg(0, dim(0)) ** 2)) and all(0 < nucok(rg(0, i), rg(0, i + 1)) for i in range(dim(0)))
def repok(a: Real, b: Real) -> Real:
    t = g0(2) + GS(2, a ** 2) - GEr(2, a ** 2, b ** 2)
    return min(t - 0.001, 1 / b - (GS(1, a ** 2) + GEr(1, a ** 2, b ** 2) - g0(1) + 1 / t))
def repend(a: Real) -> Real:
    t = g0(2) - GA(2, a ** 2)
    return min(t - 0.001, g0(1) - GA(1, a ** 2) - 1 / t)
assert rg(1, 0) <= 0 and 0 < repend(rg(1, dim(1))) and all(0 < repok(rg(1, i), rg(1, i + 1)) for i in range(dim(1))) and all(0 < gc(1, k) for k in range(gn(1)))
assert rg(2, 0) <= 0 and 1 < eps * (4 * (th - eta) * rg(2, dim(2)) + kap) and all(1 < (sum(gv(4, j) * exp(-gv(3, j) * rg(2, i + 1)) for j in range(gn(3))) + eps) * (4 * (th - eta) * rg(2, i) + kap) for i in range(dim(2)))
EK = 6 * GS(1, 0) + 66 * g0(1) + sum(gc(1, k) * sum(gc(5, A) * gc(5, B) * NN(gv(1, k) + gv(5, A) + gv(5, B), RD(A, B)) for A in range(6) for B in range(6)) for k in range(gn(1))) / 2

# ---- The attractive one-body potential U, a sum of Gaussians, and its square.
nk = gn(0) + gn(1)
nU = 6 * nk
@table(6, nk)
def Ac(A: Nat, k: Nat) -> Real:
    return ZN(A) * gc(0, k) if k < gn(0) else -gc(5, A) * gc(1, k - gn(0))
@table(6, nk)
def Av(A: Nat, k: Nat) -> Real:
    return gv(0, k) if k < gn(0) else gv(1, k - gn(0)) + gv(5, A)
@table(6, nk)
def Am(A: Nat, k: Nat) -> Real:
    return Ac(A, k) * NN(Av(A, k), 0)
@table(nU)
def Uc(t: Nat) -> Real:
    return Ac(t // nk, t % nk)
@table(nU)
def Uv(t: Nat) -> Real:
    return Av(t // nk, t % nk)
@table(nU, nU)
def Wq(t: Nat, s: Nat) -> Real:
    return tw(t, s) * (Uc(t) * Uc(s) * NN(Uv(t) + Uv(s), RD(t // nk, s // nk)))
@table(nU, nU)
def Wv(t: Nat, s: Nat) -> Real:
    return Uv(t) * Uv(s) / (Uv(t) + Uv(s))
@table(nU, nU, 3)
def Wx(t: Nat, s: Nat, d: Nat) -> Real:
    return (Uv(s) * RX(t // nk, d) + Uv(t) * RX(s // nk, d)) / (Uv(t) + Uv(s))

# ---- A binary partition of space into boxes, with a Poincare estimate on each.
nI = dim(3)
nc = dim(4)
nc2 = dim(5)
nbp = dim(6)
nN = 2 * nI + 1
def bp(d: Nat, i: Nat) -> Real: ...
def lo(t: Nat, d: Nat) -> Nat: ...
def hi(t: Nat, d: Nat) -> Nat: ...
def node(i: Nat) -> Nat: ...
def place(t: Nat) -> Nat: ...
def aux(t: Nat) -> Nat: ...
def cm(k: Nat) -> Real: ...
def cmx(k: Nat) -> Real: ...
def ck(k: Nat) -> Real: ...
def BL(t: Nat, d: Nat) -> Real:
    return bp(d, lo(t, d))
def BU(t: Nat, d: Nat) -> Real:
    return bp(d, hi(t, d))
def leaf(k: Nat) -> Nat:
    return node(nI + k)
assert nc <= nc2 and nc2 <= nI + 1 and all(node(i) < nN and place(node(i)) == i and all(BL(i, d) < BU(i, d) for d in range(3)) for i in range(nN))
assert all(aux(node(i)) < 3 and hi(2 * i + 1, aux(node(i))) == lo(2 * i + 2, aux(node(i))) and all(lo(2 * i + 1, d) == lo(node(i), d) and hi(2 * i + 2, d) == hi(node(i), d) and (d == aux(node(i)) or (hi(2 * i + 1, d) == hi(node(i), d) and lo(2 * i + 2, d) == lo(node(i), d))) for d in range(3)) for i in range(nI))
assert u0 + sum(sum(max(Ac(A, k), 0) * NN(Av(A, k), 6400) for k in range(nk)) for A in range(6)) < 0 and all(BL(0, d) + 80 < RX(A, d) and RX(A, d) + 80 < BU(0, d) for A in range(6) for d in range(3))
def cut(t: Nat, d: Nat, i: Nat) -> Real:
    return BL(t, d) + (BU(t, d) - BL(t, d)) * i / aux(t)
def near(t: Nat, A: Nat, d: Nat, i: Nat) -> Real:
    return max(0, max(cut(t, d, i) - RX(A, d), RX(A, d) - cut(t, d, i + 1)))
def far(t: Nat, A: Nat, d: Nat, i: Nat) -> Real:
    return max(RX(A, d) - cut(t, d, i), cut(t, d, i + 1) - RX(A, d))
def UH(A: Nat, a: Real, b: Real) -> Real:
    return sum(Am(A, k) * exp(-(a if Ac(A, k) < 0 else b) / Av(A, k)) for k in range(nk))
def UB(t: Nat, i: Nat, j: Nat, l: Nat) -> Real:
    return sum(UH(A, D3(far(t, A, 0, i), far(t, A, 1, j), far(t, A, 2, l)), D3(near(t, A, 0, i), near(t, A, 1, j), near(t, A, 2, l))) for A in range(6))
assert all(0 < aux(leaf(k)) and all(u0 + UB(leaf(k), i, j, l) < (cmx(k) if k < nc2 else 0) for i in range(aux(leaf(k))) for j in range(aux(leaf(k))) for l in range(aux(leaf(k)))) for k in range(nI + 1))
@table(3, nbp, nU, nU)
def WE(d: Nat, i: Nat, t: Nat, s: Nat) -> Real:
    return 0 if t < s else EB(Wv(t, s), bp(d, i) - Wx(t, s, d))
@table(3, nbp, nU)
def UE(d: Nat, i: Nat, t: Nat) -> Real:
    return EB(Uv(t), bp(d, i) - RX(t // nk, d))
def VOL(b: Nat) -> Real:
    return (BU(b, 0) - BL(b, 0)) * (BU(b, 1) - BL(b, 1)) * (BU(b, 2) - BL(b, 2))
def IU(b: Nat) -> Real:
    return sum(Uc(t) * ((UE(0, hi(b, 0), t) - UE(0, lo(b, 0), t)) * (UE(1, hi(b, 1), t) - UE(1, lo(b, 1), t)) * (UE(2, hi(b, 2), t) - UE(2, lo(b, 2), t))) for t in range(nU))
def IW(b: Nat) -> Real:
    return sum(0 if t < s else Wq(t, s) * ((WE(0, hi(b, 0), t, s) - WE(0, lo(b, 0), t, s)) * (WE(1, hi(b, 1), t, s) - WE(1, lo(b, 1), t, s)) * (WE(2, hi(b, 2), t, s) - WE(2, lo(b, 2), t, s))) for t in range(nU) for s in range(nU))
def CM(k: Nat) -> Real:
    return (u0 * VOL(leaf(k)) + IU(leaf(k)) + (IW(leaf(k)) - IU(leaf(k)) ** 2 / VOL(leaf(k))) / (eta * ck(k) ** 2 - cmx(k))) / VOL(leaf(k)) ** 2
assert all(0 < cm(k) for k in range(nc)) and all(0 < ck(k) and all(ck(k) * (BU(leaf(k), d) - BL(leaf(k), d)) < PI for d in range(3)) and cmx(k) < eta * ck(k) ** 2 and CM(k) < (cm(k) if k < nc else 0) for k in range(nc2))

# ---- Primitive Gaussians, basic functions, and functions built from them.
# The first no functions are the orbitals. Function p < nB gives the coefficient of trial function tf(p), whose residual function nB + p fits.
no = dim(7)
nB = dim(8)
nb = dim(9)
npB = dim(10)
npE = dim(11)
np = dim(12)
def plv(i: Nat) -> Real: ...
def px(i: Nat, d: Nat) -> Real: ...
def pc(i: Nat) -> Real: ...
def bo(a: Nat) -> Nat: ...
def bl(a: Nat) -> Nat: ...
def FC(f: Nat, a: Nat) -> Real: ...
def FS(f: Nat) -> Nat: ...
def FL(f: Nat) -> Nat: ...
def LO(j: Nat) -> Nat: ...
def LN(j: Nat) -> Nat: ...
def AN(j: Nat) -> Nat: ...
def LI(j: Nat, a: Nat) -> Nat:
    return a if a < no else a + LO(j)
na = sum(AN(j) for j in range(6))
ng = nB + (nB + na)
@table(6)
def AO(j: Nat) -> Nat:
    return nB + (nB + sum(AN(i) for i in range(j)))
assert no + 12 <= nB and 6 <= no and all(FL(p) == no for p in range(no)) and all(no <= LN(j) and all(FS(AO(j) + k) == j and FL(AO(j) + k) == LN(j) for k in range(AN(j))) for j in range(6))
@table(dim(13))
def pv(i: Nat) -> Real:
    return exp(plv(i))
def PD(i: Nat, j: Nat) -> Real:
    return D3(px(i, 0) - px(j, 0), px(i, 1) - px(j, 1), px(i, 2) - px(j, 2))
@table(npE, npE)
def qq(i: Nat, j: Nat) -> Real:
    return NN(pv(i) + pv(j), PD(i, j))
@table(npE, npE)
def qv(i: Nat, j: Nat) -> Real:
    return pv(i) * pv(j) / (pv(i) + pv(j))
@table(npE, npE, 3)
def qx(i: Nat, j: Nat, d: Nat) -> Real:
    return (pv(j) * px(i, d) + pv(i) * px(j, d)) / (pv(i) + pv(j))
def SP(i: Nat, j: Nat) -> Real:
    return NN(pv(i) + pv(j), PD(i, j))
def tf(p: Nat) -> Nat: ...
nF = dim(25)
@table(nb, nb)
def SB(a: Nat, b: Nat) -> Real:
    return sum(pc(bo(a) + i) * sum(pc(bo(b) + j) * SP(bo(a) + i, bo(b) + j) for j in range(bl(b))) for i in range(bl(a)))
@table(nF, nb)
def S1(f: Nat, b: Nat) -> Real:
    return sum(FC(f, a) * SB(b, LI(FS(f), a)) for a in range(FL(f)))
@table(nF, nF)
def SFn(f: Nat, g: Nat) -> Real:
    return sum(FC(g, a) * S1(f, LI(FS(g), a)) for a in range(FL(g)))

# ---- The one-body operator applied to the Galerkin space.
@table(npB, nU)
def Pq(i: Nat, t: Nat) -> Real:
    return Uc(t) * NN(Uv(t) + pv(i), D3(RX(t // nk, 0) - px(i, 0), RX(t // nk, 1) - px(i, 1), RX(t // nk, 2) - px(i, 2)))
@table(npB, nU)
def Pv(i: Nat, t: Nat) -> Real:
    return Uv(t) * pv(i) / (Uv(t) + pv(i))
@table(npB, nU, 3)
def Px(i: Nat, t: Nat, d: Nat) -> Real:
    return (pv(i) * RX(t // nk, d) + Uv(t) * px(i, d)) / (Uv(t) + pv(i))
def VP(i: Nat, j: Nat) -> Real:
    return sum(Pq(i, t) * NN(Pv(i, t) + pv(j), D3(Px(i, t, 0) - px(j, 0), Px(i, t, 1) - px(j, 1), Px(i, t, 2) - px(j, 2))) for t in range(nU))
def LU(j: Nat, i: Nat) -> Real:
    return sum(Pq(i, t) * L1(pv(j) + Pv(i, t), D3(px(j, 0) - Px(i, t, 0), px(j, 1) - Px(i, t, 1), px(j, 2) - Px(i, t, 2))) for t in range(nU))
@table(nU, nU)
def Wk(t: Nat, s: Nat) -> Nat:
    return 0 if abs(Wq(t, s)) * NN(Wv(t, s), 0) < 0.0000000001 else 1
WD = sum(0 if t < s else abs(Wq(t, s)) * NN(Wv(t, s), 0) if Wk(t, s) == 0 else 0 for t in range(nU) for s in range(nU))
@table(npB, npB)
def UU(i: Nat, j: Nat) -> Real:
    return 0 if i < j else qq(i, j) * sum(0 if t < s else 0 if Wk(t, s) == 0 else Wq(t, s) * NN(qv(i, j) + Wv(t, s), D3(qx(i, j, 0) - Wx(t, s, 0), qx(i, j, 1) - Wx(t, s, 1), qx(i, j, 2) - Wx(t, s, 2))) for t in range(nU) for s in range(nU))
def HP(i: Nat, j: Nat) -> Real:
    return th * L1(pv(i) + pv(j), PD(i, j)) + u1 * SP(i, j) + VP(i, j)
def RP(i: Nat, j: Nat) -> Real:
    return th * (th * L2(pv(i) + pv(j), PD(i, j)) + u1 * L1(pv(j) + pv(i), PD(j, i)) + LU(j, i) + LU(i, j)) + u1 * (HP(i, j) + VP(j, i)) + UU(max(i, j), min(i, j)) + WD * SP(i, j)
@table(dim(26), nb)
def HB(a: Nat, b: Nat) -> Real:
    return sum(pc(bo(a) + i) * sum(pc(bo(b) + j) * HP(bo(a) + i, bo(b) + j) for j in range(bl(b))) for i in range(bl(a)))
@table(nB, nb)
def H1(f: Nat, b: Nat) -> Real:
    return sum(FC(tf(f), a) * HB(LI(FS(tf(f)), a), b) for a in range(FL(tf(f))))
@table(nB, nF)
def HF(f: Nat, g: Nat) -> Real:
    return sum(FC(g, a) * H1(f, LI(FS(g), a)) for a in range(FL(g)))
@table(dim(26), dim(26))
def RB(a: Nat, b: Nat) -> Real:
    return sum(pc(bo(a) + i) * sum(pc(bo(b) + j) * RP(bo(a) + i, bo(b) + j) for j in range(bl(b))) for i in range(bl(a)))
@table(nB, dim(26))
def R1(f: Nat, b: Nat) -> Real:
    return sum(FC(tf(f), a) * RB(LI(FS(tf(f)), a), b) for a in range(FL(tf(f))))
@table(nB, nB)
def RF(f: Nat, g: Nat) -> Real:
    return sum(FC(tf(g), a) * R1(f, LI(FS(tf(g)), a)) for a in range(FL(tf(g))))
def RG(p: Nat, q: Nat) -> Real:
    return RF(p, q) - HF(p, nB + q) - HF(q, nB + p) + SFn(nB + p, nB + q)

# ---- Two-electron integrals of the kernel of kind 2.
nm = dim(14)
def pa(k: Nat) -> Nat: ...
def pb(k: Nat) -> Nat: ...
def ti(p: Nat, q: Nat) -> Nat: ...
assert 6 <= nm and all(pa(j) == j and pb(j) == j for j in range(6)) and all(pa(k) < no and pb(k) <= pa(k) and ti(pa(k), pb(k)) == k for k in range(nm)) and all(ti(p, q) < nm and pa(ti(p, q)) == max(p, q) and pb(ti(p, q)) == min(p, q) for p in range(no) for q in range(no))
def KR(v: Real, r: Real) -> Real:
    return g0(2) + sum(gc(2, k) * NN(v + gv(2, k), r) for k in range(gn(2)))
@table(npE, npE)
def qc(i: Nat, j: Nat) -> Real:
    return pc(i) * pc(j) * qq(i, j)
def EP(i: Nat, j: Nat, k: Nat, l: Nat) -> Real:
    return KR(qv(i, j) + qv(k, l), D3(qx(i, j, 0) - qx(k, l, 0), qx(i, j, 1) - qx(k, l, 1), qx(i, j, 2) - qx(k, l, 2)))
def ER(a: Nat, b: Nat, c: Nat, d: Nat) -> Real:
    return sum(qc(bo(a) + i, bo(b) + j) * sum(qc(bo(c) + k, bo(d) + l) * EP(bo(a) + i, bo(b) + j, bo(c) + k, bo(d) + l) for k in range(bl(c)) for l in range(bl(d))) for i in range(bl(a)) for j in range(bl(b)))
@table(nm, nm)
def E0(k: Nat, l: Nat) -> Real:
    return 0 if k < l else ER(pa(k), pb(k), pa(l), pb(l))
def E0s(k: Nat, l: Nat) -> Real:
    return E0(max(k, l), min(k, l))
@table(nm, no, no)
def E1(k: Nat, p: Nat, b: Nat) -> Real:
    return sum(FC(p, a) * E0s(k, ti(a, b)) for a in range(no))
@table(nm, nm)
def E2(k: Nat, l: Nat) -> Real:
    return sum(FC(pb(l), b) * E1(k, pa(l), b) for b in range(no))
@table(nm, no, no)
def E3(l: Nat, p: Nat, b: Nat) -> Real:
    return sum(FC(p, a) * E2(ti(a, b), l) for a in range(no))
@table(nm, nm)
def E4(k: Nat, l: Nat) -> Real:
    return sum(FC(pb(l), b) * E3(k, pa(l), b) for b in range(no))
def sg(e: Nat) -> Real:
    return real(1) if e == 0 else -real(1)
def RM(e: Nat, k: Nat, l: Nat) -> Real:
    return 2 * (E4(ti(pa(k), pa(l)), ti(pb(k), pb(l))) + sg(e) * E4(ti(pa(k), pb(l)), ti(pb(k), pa(l))))

# ---- The six pair functions, which describe the cusps.
def un(j: Nat) -> Nat: ...
def ua(j: Nat, t: Nat) -> Nat: ...
def ub(j: Nat, t: Nat) -> Nat: ...
def uc(j: Nat, t: Nat) -> Real: ...
def be(j: Nat, k: Nat, a: Nat) -> Real: ...
def bq(j: Nat, k: Nat, a: Nat) -> Real: ...
def aa(j: Nat, k: Nat) -> Real: ...
def ka(j: Nat) -> Real: ...
def la(j: Nat) -> Real: ...
nl = dim(15)
def UR(j: Nat, c: Nat, d: Nat) -> Real:
    return sum(uc(j, t) * (2 * (ER(LI(j, ua(j, t)), c, LI(j, ub(j, t)), d) + ER(LI(j, ua(j, t)), d, LI(j, ub(j, t)), c))) for t in range(un(j)))
@table(6, nm)
def C0(j: Nat, k: Nat) -> Real:
    return UR(j, pa(k), pb(k))
@table(6, no, no)
def C1(j: Nat, p: Nat, b: Nat) -> Real:
    return sum(FC(p, a) * C0(j, ti(a, b)) for a in range(no))
@table(6, nm)
def C2(j: Nat, l: Nat) -> Real:
    return sum(FC(pb(l), b) * C1(j, pa(l), b) for b in range(no))
@table(6, 6)
def CU(j: Nat, i: Nat) -> Real:
    return sum(uc(i, t) * UR(j, LI(i, ua(i, t)), LI(i, ub(i, t))) for t in range(un(i)))
@table(no, nl)
def XE(p: Nat, a: Nat) -> Real:
    return FC(p, a) if a < no else 0
def SL(j: Nat, a: Nat, b: Nat) -> Real:
    return SB(LI(j, a), LI(j, b))
@table(6, nl, nl)
def MQ(j: Nat, a: Nat, b: Nat) -> Real:
    return sum(FC(AO(j) + k, a) * bq(j, k, b) for k in range(AN(j)))
@table(2, 6, nl, nl)
def MM(e: Nat, j: Nat, a: Nat, b: Nat) -> Real:
    return MQ(j, a, b) if e == 0 else sum(uc(j, t) if a == ua(j, t) and b == ub(j, t) else 0 for t in range(un(j))) - sum(FC(AO(j) + k, a) * be(j, k, b) for k in range(AN(j))) - MQ(j, a, b) - sum(aa(j, k) * XE(pa(k), a) * XE(pb(k), b) for k in range(nm))
@table(2, 6)
def MN(e: Nat, j: Nat) -> Real:
    return 2 * sum(sum(MM(e, j, a, b) * SL(j, b, d) for b in range(LN(j))) * sum(SL(j, a, c) * (MM(e, j, c, d) + MM(e, j, d, c)) for c in range(LN(j))) for a in range(LN(j)) for d in range(LN(j)))
@table(6, nl)
def VV(j: Nat, a: Nat) -> Real:
    return sum((MQ(j, a, b) + MQ(j, b, a)) * S1(j, LI(j, b)) for b in range(LN(j)))
def NV(j: Nat) -> Real:
    return sum(VV(j, a) * sum(VV(j, b) * SL(j, a, b) for b in range(LN(j))) for a in range(LN(j)))
def NBe(j: Nat) -> Real:
    return sum(sum(be(j, k, a) * sum(be(j, k, b) * SL(j, a, b) for b in range(LN(j))) for a in range(LN(j))) for k in range(AN(j)))
def NQ(j: Nat) -> Real:
    return sum(sum(bq(j, k, a) * sum(bq(j, k, b) * SL(j, a, b) for b in range(LN(j))) for a in range(LN(j))) for k in range(AN(j)))
assert all(0 < ka(j) and 0 < la(j) and show(4 * NBe(j) / la(j) + 4 * NQ(j) / ka(j)) < 2 and all(ua(j, t) < LN(j) and ub(j, t) < LN(j) for t in range(un(j))) for j in range(6))
@table(6)
def LAM(j: Nat) -> Real:
    return la(j) + ka(j) + show(10000000 * MN(1, j))
def CST(j: Nat) -> Real:
    return 2 * ka(j) * SFn(j, j) ** 2 + 2 * MN(0, j) / ka(j) + (1000000 * NV(j) * 2 + 2 * SFn(j, j) / 1000000) + 132 / 10000000

# ---- An approximate inverse TT of the two-electron matrix. Its products are computed exactly in integers.
def tlo(e: Nat, k: Nat) -> Nat: ...
def thi(e: Nat, k: Nat) -> Nat: ...
def ttop(k: Nat, l: Nat) -> Nat: ...
def tri(k: Nat, l: Nat) -> Nat:
    return max(k, l) * (max(k, l) + 1) // 2 + min(k, l)
def unzig(z: Nat, o: Nat) -> Nat:
    return o + z // 2 if z % 2 == 0 else o - (z + 1) // 2
def qz(x: Real, k: Nat) -> Nat:
    return 0 if k == 0 else (qz(x, k - 1) if x < 2 ** (k - 1) else 2 ** (k - 1) + qz(x - 2 ** (k - 1), k - 1))
oT = dim(16)
oR = dim(17)
oP = dim(18)
sT = par(6)
sR = par(7)
@table(2, nm, nm)
def TN(e: Nat, k: Nat, l: Nat) -> Nat:
    return ttop(k, l) if e == 0 and k < 6 else unzig(tlo(e, tri(k, l)) + 256 * thi(e, tri(k, l)), oT)
@table(2, nm, nm)
def RN(e: Nat, k: Nat, l: Nat) -> Nat:
    return qz(RM(e, k, l) / sR + oR + 0.4999, dim(19)) + (dim(20) if k == l else 0)
def RE(e: Nat, k: Nat, l: Nat) -> Real:
    return sR * (real(RN(e, k, l)) - oR) - RM(e, k, l)
assert all(sum(abs(RE(e, k, l)) + abs(RE(e, l, k)) for l in range(nm)) < 2 * (RE(e, k, k) + abs(RE(e, k, k))) for e in range(2) for k in range(nm))
@table(2, nm)
def TS(e: Nat, k: Nat) -> Nat:
    return sum(TN(e, k, l) for l in range(nm))
@table(2, nm)
def RS(e: Nat, k: Nat) -> Nat:
    return sum(RN(e, k, l) for l in range(nm))
@table(2, nm, nm)
def PN(e: Nat, k: Nat, i: Nat) -> Nat:
    return sum(TN(e, k, l) * RN(e, i, l) for l in range(nm)) + (oP + nm * oT * oR) - (oR * TS(e, k) + oT * RS(e, i))
assert all(0 < PN(e, k, i) for e in range(2) for k in range(nm) for i in range(nm))
@table(2, nm)
def PS(e: Nat, k: Nat) -> Real:
    return sum(real(PN(e, k, l)) for l in range(nm))
def TT(e: Nat, k: Nat, l: Nat) -> Real:
    return sT * (real(TN(e, k, l)) - oT)
def TRT(e: Nat, k: Nat, l: Nat) -> Real:
    return sT * sT * sR * (real(4294967296) * sum(TN(e, k, i) * (PN(e, l, i) // 4294967296) for i in range(nm)) + sum(TN(e, k, i) * (PN(e, l, i) % 4294967296) for i in range(nm)) - real(oP) * TS(e, k) - oT * PS(e, l) + real(nm) * oT * oP)

# ---- Six dipole modes, which let the reference charge of the smooth kernel follow the valence electrons.
def rx(m: Nat, c: Nat, d: Nat) -> Real: ...
def rq(m: Nat, c: Nat) -> Real: ...
def ra(e: Nat, m: Nat, p: Nat) -> Real: ...
def rt(e: Nat, m: Nat) -> Real: ...
@table(6, 6)
def RK(m: Nat, n: Nat) -> Real:
    return sum(gc(1, k) * sum(rq(m, c) * sum(rq(n, b) * NN(gv(1, k) / 2 + gv(5, 6) + (gv(1, k) / 2 + gv(5, 6)), D3(rx(m, c, 0) - rx(n, b, 0), rx(m, c, 1) - rx(n, b, 1), rx(m, c, 2) - rx(n, b, 2))) for b in range(2)) for c in range(2)) for k in range(gn(1)))
@table(6, no, no)
def AM(m: Nat, p: Nat, q: Nat) -> Real:
    return ra(0, m, p) * ra(1, m, q) - ra(1, m, p) * ra(0, m, q)
@table(6, no, no)
def AK(m: Nat, p: Nat, q: Nat) -> Real:
    return sum(RK(m, n) * AM(n, p, q) / 2 for n in range(6))
def KA(p: Nat, q: Nat, r: Nat, s: Nat) -> Real:
    return sum(AM(m, p, q) * AK(m, r, s) for m in range(6))
@table(2, 6, no)
def rao(e: Nat, m: Nat, a: Nat) -> Real:
    return sum(ra(e, m, p) * FC(p, a) for p in range(no))
@table(6, npB, gn(1), 2)
def Dq(m: Nat, i: Nat, k: Nat, c: Nat) -> Real:
    return gc(1, k) * rq(m, c) * NN(gv(1, k) + gv(5, 6) + pv(i), D3(rx(m, c, 0) - px(i, 0), rx(m, c, 1) - px(i, 1), rx(m, c, 2) - px(i, 2)))
@table(npB, gn(1))
def Dv(i: Nat, k: Nat) -> Real:
    return (gv(1, k) + gv(5, 6)) * pv(i) / (gv(1, k) + gv(5, 6) + pv(i))
@table(6, npB, gn(1), 2, 3)
def Dx(m: Nat, i: Nat, k: Nat, c: Nat, d: Nat) -> Real:
    return (pv(i) * rx(m, c, d) + (gv(1, k) + gv(5, 6)) * px(i, d)) / (gv(1, k) + gv(5, 6) + pv(i))
def DO(e: Nat, m: Nat, v: Real, x: Real, y: Real, z: Real) -> Real:
    return sum(rao(e, m, a) * sum(pc(bo(a) + i) * sum(Dq(m, bo(a) + i, k, c) * NN(Dv(bo(a) + i, k) + v, D3(Dx(m, bo(a) + i, k, c, 0) - x, Dx(m, bo(a) + i, k, c, 1) - y, Dx(m, bo(a) + i, k, c, 2) - z)) for k in range(gn(1)) for c in range(2)) for i in range(bl(a))) for a in range(no))
def DN(e: Nat, m: Nat, f: Nat) -> Real:
    return sum(rao(e, m, a) * sum(pc(bo(a) + i) * sum(Dq(m, bo(a) + i, k, c) * DO(e, m, Dv(bo(a) + i, k), Dx(m, bo(a) + i, k, c, 0), Dx(m, bo(a) + i, k, c, 1), Dx(m, bo(a) + i, k, c, 2)) for k in range(gn(1)) for c in range(2)) for i in range(bl(a))) for a in range(no)) - 2 * sum(FC(f, a) * sum(pc(bo(LI(FS(f), a)) + i) * DO(e, m, pv(bo(LI(FS(f), a)) + i), px(bo(LI(FS(f), a)) + i, 0), px(bo(LI(FS(f), a)) + i, 1), px(bo(LI(FS(f), a)) + i, 2)) for i in range(bl(LI(FS(f), a)))) for a in range(FL(f))) + SFn(f, f)
def DE(e: Nat, o: Nat, m: Nat, f: Nat) -> Real:
    return exp(rt(e, m)) * DN(e, m, f) + sum(ra(o, m, p) * sum(ra(o, m, q) * SFn(p, q) for q in range(no)) for p in range(no)) / exp(rt(e, m))
EDI = show(sum(DE(0, 1, m, no + m) + DE(1, 0, m, no + 6 + m) for m in range(6)))

# ---- Sums of squares: Q (kind 0), singlet G (kind 1) and triplet G (kind 2).
def sn(e: Nat) -> Nat: ...
def si(e: Nat, p: Nat, q: Nat) -> Nat: ...
def swt(e: Nat, p: Nat, q: Nat) -> Real: ...
def so(e: Nat) -> Nat: ...
def sb0(k: Nat) -> Nat: ...
def sb1(k: Nat) -> Nat: ...
def sb2(k: Nat) -> Nat: ...
def gb(p: Nat, q: Nat) -> Real: ...
def PM(p: Nat, q: Nat) -> Real: ...
def SE(e: Nat, i: Nat, j: Nat) -> Real:
    k = so(e) + tri(i, j)
    return real(unzig(sb0(k) + 256 * sb1(k) + 65536 * sb2(k), 1099511627776)) - 1099511627776
assert psd(no, lambda p, q: PM(p, q)) and all(psd(sn(e), lambda i, j: SE(e, i, j)) and all(si(e, p, q) < sn(e) for p in range(no) for q in range(no)) for e in range(4))
def SS(e: Nat, p: Nat, q: Nat, r: Nat, s: Nat) -> Real:
    return swt(e, p, q) * SE(e, si(e, p, q), si(e, r, s)) * swt(e, r, s)
def QQ(p: Nat, q: Nat, r: Nat, s: Nat) -> Real:
    return SS(0, p, q, r, s) + SS(3, p, q, r, s)
def X4(p: Nat, q: Nat, r: Nat, s: Nat) -> Real:
    return QQ(p, q, r, s) + SS(1, r, p, q, s) - SS(2, r, p, q, s) - 2 * SS(2, s, p, q, r) + KA(r, p, q, s)
def X2(x: Nat, y: Nat, u: Nat, v: Nat) -> Real:
    return SFn(u, v) * (QQ(x, u, v, y) + QQ(u, x, y, v) - 2 * QQ(u, x, v, y) - 2 * QQ(x, u, y, v) + SS(1, u, x, v, y) + 3 * SS(2, u, x, v, y) + KA(u, x, v, y)) - gb(u, v) * (SS(1, u, v, x, y) + SS(1, x, y, u, v))
def X0(p: Nat, q: Nat, r: Nat, s: Nat) -> Real:
    return QQ(p, q, r, s) * (4 * SFn(p, r) * SFn(q, s) - 2 * SFn(p, s) * SFn(q, r)) + SS(1, p, q, r, s) * gb(p, q) * gb(r, s)
def XS(e: Nat, p: Nat, q: Nat, r: Nat, s: Nat) -> Real:
    return tw(p, q) * tw(r, s) / 16 * (X4(p, q, r, s) + X4(q, p, s, r) + sg(e) * (X4(q, p, r, s) + X4(p, q, s, r)))
def TOP(j: Nat, l: Nat) -> Real:
    return aa(j, l) - sum(TT(0, l, i) * C2(j, i) for i in range(nm)) - (CU(j, l) / 4 if l < 6 else 0) - (LAM(j) / 4 if l == j else 0)
assert all(psd(nm, lambda k, l: 2 * TT(e, k, l) - TRT(e, k, l) + (TOP(k, l) if e == 0 and k < 6 else 0) - 2 * XS(e, pa(k), pb(k), pa(l), pb(l))) for e in range(2))
@table(no, no)
def M1(p: Nat, q: Nat) -> Real:
    return sum(X2(p, q, u, v) for u in range(no) for v in range(no)) - PM(p, q) - (ka(p) * SFn(p, p) if q == p and p < 6 else 0)
E2B = -sum(X0(p, q, r, s) for p in range(no) for q in range(no) for r in range(no) for s in range(no)) - 2 * sum(PM(p, q) * SFn(p, q) for p in range(no) for q in range(no)) - sum(CST(j) for j in range(6)) / 2
assert -31.13492 < show(ENN - EK + 12 * (u1 - 14 * g0(0)) + E2B - EDI)

# ---- The one-body inequality, by the Green's function of the remaining kinetic energy.
@table(np, np)
def GP0(i: Nat, j: Nat) -> Real:
    r = PD(i, j)
    return 0 if i < j else sum(gv(4, k) * NN(pv(i) + pv(j) + gv(3, k), r) for k in range(gn(3)))
def GP(i: Nat, j: Nat) -> Real:
    return GP0(max(i, j), min(i, j))
@table(nb, nb)
def GB(a: Nat, b: Nat) -> Real:
    return sum(pc(bo(a) + i) * sum(pc(bo(b) + j) * GP(bo(a) + i, bo(b) + j) for j in range(bl(b))) for i in range(bl(a)))
@table(ng, nb)
def G1(f: Nat, b: Nat) -> Real:
    return sum(FC(f, a) * GB(b, LI(FS(f), a)) for a in range(FL(f)))
@table(ng, ng)
def GF(f: Nat, g: Nat) -> Real:
    return sum(FC(g, a) * G1(f, LI(FS(g), a)) for a in range(FL(g)))
@table(3, nbp, np, gn(3))
def PE(d: Nat, b: Nat, i: Nat, k: Nat) -> Real:
    return EB(pv(i) + gv(3, k), bp(d, b) - px(i, d))
def CP(b: Nat, i: Nat) -> Real:
    return sum(gv(4, k) * ((PE(0, hi(b, 0), i, k) - PE(0, lo(b, 0), i, k)) * (PE(1, hi(b, 1), i, k) - PE(1, lo(b, 1), i, k)) * (PE(2, hi(b, 2), i, k) - PE(2, lo(b, 2), i, k))) for k in range(gn(3)))
@table(nc, nb)
def CB(c: Nat, a: Nat) -> Real:
    return sum(pc(bo(a) + i) * CP(leaf(c), bo(a) + i) for i in range(bl(a)))
def CF(c: Nat, f: Nat) -> Real:
    return sum(FC(f, a) * CB(c, LI(FS(f), a)) for a in range(FL(f)))
@table(3, nbp, nbp, gn(3))
def FE(d: Nat, a: Nat, b: Nat, k: Nat) -> Real:
    return FB(gv(3, k), bp(d, b) - bp(d, a))
def CC(a: Nat, b: Nat) -> Real:
    return sum(gv(4, k) * ((FE(0, lo(a, 0), hi(b, 0), k) - FE(0, lo(a, 0), lo(b, 0), k) - FE(0, hi(a, 0), hi(b, 0), k) + FE(0, hi(a, 0), lo(b, 0), k)) * (FE(1, lo(a, 1), hi(b, 1), k) - FE(1, lo(a, 1), lo(b, 1), k) - FE(1, hi(a, 1), hi(b, 1), k) + FE(1, hi(a, 1), lo(b, 1), k)) * (FE(2, lo(a, 2), hi(b, 2), k) - FE(2, lo(a, 2), lo(b, 2), k) - FE(2, hi(a, 2), hi(b, 2), k) + FE(2, hi(a, 2), lo(b, 2), k))) for k in range(gn(3)))
nv = nB + na + nc
def GM(i: Nat, j: Nat) -> Real:
    return (GF(i, j) if i < ng else CF(i - ng, j) if j < ng else CC(leaf(i - ng), leaf(j - ng))) + (eps * (nB + nv) * (SFn(i, i) if i < ng else VOL(leaf(i - ng))) if i == j else 0)
def YY(a: Nat, b: Nat) -> Real: ...
@table(nv, nB)
def BM(i: Nat, a: Nat) -> Real:
    return GM(nB + i, a) - ((real(1) if i == a else 0) - SFn(a, tf(i)) if i < nB else 0)
@table(nB, nB)
def GY(c: Nat, b: Nat) -> Real:
    return sum(GM(max(c, d), min(c, d)) * YY(d, b) for d in range(nB))
assert psd(nB, lambda a, b: (0.9999999 if b == a else 0) - sum(YY(c, a) * GY(c, b) for c in range(nB)))
@table(nv, nB)
def YB(i: Nat, a: Nat) -> Real:
    return sum(YY(b, a) * BM(i, b) for b in range(nB))
@table(nv)
def YS(i: Nat) -> Real:
    return sqrt(sum(YB(i, a) ** 2 for a in range(nB))) / 130000000
@table(nv, nB)
def YI(i: Nat, a: Nat) -> Nat:
    return 0 if i < nB else qz(YB(i, a) / YS(i) + 134217728.4999, 28)
@table(nv)
def YT(i: Nat) -> Nat:
    return sum(YI(i, a) for a in range(nB))
@table(nv, nB)
def YQ(i: Nat, a: Nat) -> Real:
    return YB(i, a) if i < nB else YS(i) * (real(YI(i, a)) - 134217728)
def YP(i: Nat, j: Nat) -> Real:
    return sum(YQ(i, a) * YQ(j, a) for a in range(nB)) if j < nB else YS(i) * YS(j) * (real(sum(YI(i, a) * YI(j, a) for a in range(nB))) - real(134217728) * YT(i) - real(134217728) * YT(j) + real(nB) * 134217728 * 134217728)
def YE(i: Nat) -> Real:
    return real(10000001) * nv * sum((YQ(i, a) - YB(i, a)) ** 2 for a in range(nB))
def MX(i: Nat, j: Nat) -> Real:
    return (M1(i, j) if i < no else 0) + sum((ra(0, m, j) if i == no + 6 + m else 0) - (ra(1, m, j) if i == no + m else 0) for m in range(6)) if j < no else 0
def COL(i: Nat, j: Nat) -> Real:
    return -HF(i, tf(j)) - RG(i, j) / de - MX(i, j) if i < nB else -2 * SFn(nB + i, tf(j)) if i < nB + na else 0
def DG(i: Nat) -> Real:
    return 0 if i < nB else 1 if i < nB + na else 1 / cm(i - (nB + na))
assert psd(nv, lambda i, j: (0 if i < j else tw(i, j) * (YP(i, j) - GM(nB + i, nB + j))) + (COL(i, j) if j < nB else 0) + (DG(i) if j == i else 0) - (YE(i) if j == i else 0))

# ---- The upper bound: an antisymmetrized product of six strongly orthogonal geminals, with um orbitals each.
um = dim(21)
uo = 6 * um
ub0 = dim(22)
up0 = dim(23)
unm = dim(24)
def ylv(i: Nat) -> Real: ...
def yx(i: Nat, d: Nat) -> Real: ...
def yc(i: Nat) -> Real: ...
def yo(a: Nat) -> Nat: ...
def yl(a: Nat) -> Nat: ...
def ya(k: Nat) -> Nat: ...
def yb(k: Nat) -> Nat: ...
def yt(a: Nat, b: Nat) -> Nat: ...
def YX(p: Nat, a: Nat) -> Real: ...
def yg(A: Nat, p: Nat) -> Real: ...
assert all(ya(yt(a, b)) == max(a, b) and yb(yt(a, b)) == min(a, b) for a in range(ub0) for b in range(ub0))
def CG(v: Real, t: Real) -> Real:
    r = sqrt(t)
    return 2 / sqrt(PI * v) * boys(0, t / v) if t < 0.000000000001 else erf(r / sqrt(v)) / r
@table(up0)
def yv(i: Nat) -> Real:
    return exp(ylv(i))
def YD(i: Nat, j: Nat) -> Real:
    return D3(yx(i, 0) - yx(j, 0), yx(i, 1) - yx(j, 1), yx(i, 2) - yx(j, 2))
@table(up0, up0)
def zc(i: Nat, j: Nat) -> Real:
    return yc(i) * yc(j) * NN(yv(i) + yv(j), YD(i, j))
@table(up0, up0)
def zv(i: Nat, j: Nat) -> Real:
    return yv(i) * yv(j) / (yv(i) + yv(j))
@table(up0, up0, 3)
def zx(i: Nat, j: Nat, d: Nat) -> Real:
    return (yv(j) * yx(i, d) + yv(i) * yx(j, d)) / (yv(i) + yv(j))
def ZP(i: Nat, j: Nat, k: Nat, l: Nat) -> Real:
    return CG(zv(i, j) + zv(k, l), D3(zx(i, j, 0) - zx(k, l, 0), zx(i, j, 1) - zx(k, l, 1), zx(i, j, 2) - zx(k, l, 2)))
def ZR(a: Nat, b: Nat, c: Nat, d: Nat) -> Real:
    return sum(zc(yo(a) + i, yo(b) + j) * sum(zc(yo(c) + k, yo(d) + l) * ZP(yo(a) + i, yo(b) + j, yo(c) + k, yo(d) + l) for k in range(yl(c)) for l in range(yl(d))) for i in range(yl(a)) for j in range(yl(b)))
@table(unm, unm)
def Z0(k: Nat, l: Nat) -> Real:
    return 0 if k < l else ZR(ya(k), yb(k), ya(l), yb(l))
def Z4(a: Nat, b: Nat, c: Nat, d: Nat) -> Real:
    return Z0(max(yt(a, b), yt(c, d)), min(yt(a, b), yt(c, d)))
@table(ub0, ub0)
def ZS(a: Nat, b: Nat) -> Real:
    return sum(zc(yo(a) + i, yo(b) + j) for i in range(yl(a)) for j in range(yl(b)))
@table(ub0, ub0)
def ZH(a: Nat, b: Nat) -> Real:
    return -sum(yc(yo(a) + i) * sum(yc(yo(b) + j) * L1(yv(yo(a) + i) + yv(yo(b) + j), YD(yo(a) + i, yo(b) + j)) for j in range(yl(b))) for i in range(yl(a))) / 2 - sum(ZN(A) * sum(zc(yo(a) + i, yo(b) + j) * CG(zv(yo(a) + i, yo(b) + j), D3(zx(yo(a) + i, yo(b) + j, 0) - RX(A, 0), zx(yo(a) + i, yo(b) + j, 1) - RX(A, 1), zx(yo(a) + i, yo(b) + j, 2) - RX(A, 2))) for i in range(yl(a)) for j in range(yl(b))) for A in range(6))
@table(uo, uo)
def XO(p: Nat, q: Nat) -> Real:
    return sum(YX(p, a) * sum(YX(q, b) * ZS(a, b) for b in range(ub0)) for a in range(ub0))
# Gram-Schmidt makes the orbitals exactly orthonormal.
@table(uo, uo)
def GV(p: Nat, a: Nat) -> Real:
    return (real(1) if a == p else 0) - sum(sum(GV(q, b) * XO(p, b) for b in range(uo)) / sum(GV(q, b) * XO(q, b) for b in range(uo)) * GV(q, a) for q in range(p))
@table(uo)
def GN(p: Nat) -> Real:
    return sum(GV(p, b) * XO(p, b) for b in range(uo))
@table(uo, ub0)
def YW(p: Nat, a: Nat) -> Real:
    return sum(GV(p, q) * YX(q, a) for q in range(uo)) / sqrt(GN(p))
def YN(A: Nat) -> Real:
    return sum(yg(A, p) ** 2 for p in range(um))
assert all(0 < GN(p) for p in range(uo)) and all(0 < YN(A) for A in range(6))
@table(6, um)
def YC(A: Nat, p: Nat) -> Real:
    return yg(A, p) / sqrt(YN(A))
@table(3, 6, ub0, ub0)
def DM(e: Nat, A: Nat, a: Nat, b: Nat) -> Real:
    return sum(YC(A, p) ** e * YW(A * um + p, a) * YW(A * um + p, b) for p in range(um))
@table(6, ub0, ub0)
def JM(A: Nat, a: Nat, b: Nat) -> Real:
    return sum(DM(2, A, c, d) * Z4(a, b, c, d) for c in range(ub0) for d in range(ub0))
@table(2, 6, ub0, ub0)
def KM(e: Nat, A: Nat, a: Nat, b: Nat) -> Real:
    return sum(DM(e + 1, A, c, d) * Z4(a, c, b, d) for c in range(ub0) for d in range(ub0))
def EA(A: Nat, B: Nat) -> Real:
    return 2 * sum(DM(2, A, a, b) * ZH(a, b) for a in range(ub0) for b in range(ub0)) + sum(DM(1, A, a, b) * KM(0, A, a, b) for a in range(ub0) for b in range(ub0)) if A == B else 2 * sum(DM(2, A, a, b) * JM(B, a, b) for a in range(ub0) for b in range(ub0)) - sum(DM(2, A, a, b) * KM(1, B, a, b) for a in range(ub0) for b in range(ub0))
assert show(ENN + sum(EA(A, B) for A in range(6) for B in range(6))) < -30.76459
```

The certificate's arrays, by value or by size: ra: 2 × 6 × 66; rt: 2 × 6; rq = [[1.0, -1.0], [1.0, -1.0], [1.0, -1.0], [1.0, -1.0], [1.0, -1.0], [1.0, -1.0]]; rx: 6 × 2 × 3; gn = [26, 4, 12, 12]; g0 = [0.018747532275024785, 0.001, 3957.3463665864733]; gc: 6 × 32; glv: 6 × 32; knot: 3 × 280; bp: 3 × 304; node: 16239; place: 16239; aux: 16239; cm: 3833; cmx: 4140; ck: 4140; lo: 16239 × 3; hi: 16239 × 3; plv: 1924; px: 1924 × 3; pc: 1924; bo: 1950; bl: 1950; FC: 1048 × 1222; FS: 1048; FL: 1048; LO = [1156, 1256, 1356, 1456, 1556, 1616, 0, 1676]; LN = [166, 166, 166, 166, 126, 126]; AN = [112, 112, 112, 112, 72, 72]; tf: 200; pa: 2211; pb: 2211; ti: 66 × 66; un = [160, 160, 160, 160, 120, 120]; ua: 6 × 160; ub: 6 × 160; uc: 6 × 160; aa: 6 × 2211; ka = [1.3, 1.3, 1.3, 1.3, 0.01, 0.01]; la: 6; be: 6 × 112 × 166; bq: 6 × 112 × 166; tlo: 2 × 2445366; thi: 2 × 2445366; ttop: 6 × 2211; sn = [816, 1566, 1566, 750]; si: 4 × 66 × 66; swt: 4 × 66 × 66; so = [0, 333336, 1560297, 2787258, 3068883]; sb0: 3068883; sb1: 3068883; sb2: 3068883; gb: 66 × 66; PM: 66 × 66; YY: 200 × 200; ylv: 115; yx: 115 × 3; yc: 115; yo: 85; yl: 85; ya: 3655; yb: 3655; yt: 85 × 85; YX: 78 × 85; yg: 6 × 13; dim: 27; par: 8.

The calls to `show` printed:

```text
[1.999981975529369251596543 +/- 1.94e-25]
[1.999981719907536930809000 +/- 4.78e-25]
[1.999981408477846375240046 +/- 3.42e-25]
[1.999981427564708847536896 +/- 6.03e-25]
[1.999985677613565047403168 +/- 4.99e-25]
[1.999988432267730507509770 +/- 5.98e-25]
[1.659829040189188851230002e-16 +/- 8.72e-17]
[2.111585844871418772423570e-16 +/- 1.96e-17]
[2.201712773122135698290965e-16 +/- 4.55e-17]
[4.980532282110551270590166e-16 +/- 5.49e-17]
[1.056543298417086628167793e-17 +/- 2.80e-18]
[3.901245226227117162319081e-18 +/- 5.97e-19]
[0.0001717808681844750988650811 +/- 3.81e-21]
[-31.12939428688063284053676 +/- 3.82e-21]
[-30.76475710610635477388352 +/- 4.94e-17]
```

## Proof

Comments that start with `-->` or `/->` are Lean's own output: what is new in the first goal and its hypotheses before the next tactic, apart from very long entries. In them, … is a subterm that hasn't changed since that goal or hypothesis was last shown.

```lean
noncomputable section
namespace LB
open Finset Function
open scoped BoundedContinuousFunction

section Av
variable {ι X : Type} [Fintype ι] [DecidableEq ι] [MetricSpace X] [SecondCountableTopology X]
  [MeasurableSpace X] [BorelSpace X] (μ : ι → Measure X) [∀ i, IsProbabilityMeasure (μ i)]

def ex : ((ι → X) →ᵇ ℝ) →ₗ[ℝ] ℝ where
  toFun F := ∫ x, F x ∂Measure.pi μ
  map_add' F G := integral_add (F.integrable _) (G.integrable _)
  map_smul' c F := integral_const_mul c _

lemma ex_def (F : (ι → X) →ᵇ ℝ) : ex μ F = ∫ x, F x ∂Measure.pi μ := rfl

lemma ex_mono {F G : (ι → X) →ᵇ ℝ} (h : ∀ x, F x ≤ G x) : ex μ F ≤ ex μ G :=
  integral_mono (F.integrable _) (G.integrable _) h

lemma ex_sq (F : (ι → X) →ᵇ ℝ) : 0 ≤ ex μ (F * F) := integral_nonneg fun x => mul_self_nonneg (F x)

lemma int_upd (F : (ι → X) →ᵇ ℝ) (i : ι) (x : ι → X) : Integrable (fun y => F (update x i y)) (μ i) :=
  (F.compContinuous ⟨fun y => update x i y, by fun_prop⟩).integrable _

def av (i : ι) : ((ι → X) →ᵇ ℝ) →ₗ[ℝ] ((ι → X) →ᵇ ℝ) where
  toFun F := BoundedContinuousFunction.ofNormedAddCommGroup (fun x => ∫ y, F (update x i y) ∂μ i)
    (continuous_of_dominated (bound := fun _ => ‖F‖) (fun x => (int_upd μ F i x).1)
      (fun x => ae_of_all _ fun y => F.norm_coe_le_norm _) (integrable_const _) (ae_of_all _ fun y => by fun_prop))
    ‖F‖ fun x => by
      --> ⊢ ‖∫ (y : X), F (update x i y) ∂μ i‖ ≤ ‖F‖
      simpa using norm_integral_le_of_norm_le_const (μ := μ i) (ae_of_all _ fun y => F.norm_coe_le_norm (update x i y))
  map_add' F G := by ext x; /-> x : ι → X  ⊢ (BoundedContinuousFunction.ofNormedAddCommGroup (fun x => ∫ (y : X), (F + G) (update x i y) ∂μ i) ⋯ ‖F + G‖ ⋯) x = (BoundedContinuousFunction.ofNormedAddCommGroup (fun x => ∫ (y : X), F (update x i y) ∂μ i) ⋯ ‖F‖ ⋯ + BoundedContinuousFunction.ofNormedAddCommGroup (fun x => ∫ (y : X), G (update x i y) ∂μ i) ⋯ ‖G‖ ⋯) x -/ exact integral_add (int_upd μ F i x) (int_upd μ G i x)
  map_smul' c F := by ext x; /-> x : ι → X  ⊢ (BoundedContinuousFunction.ofNormedAddCommGroup (fun x => ∫ (y : X), (c • F) (update x i y) ∂μ i) ⋯ ‖c • F‖ ⋯) x = ((RingHom.id ℝ) c • BoundedContinuousFunction.ofNormedAddCommGroup (fun x => ∫ (y : X), F (update x i y) ∂μ i) ⋯ ‖F‖ ⋯) x -/ exact integral_const_mul c _

lemma av_apply (i : ι) (F : (ι → X) →ᵇ ℝ) (x) : av μ i F x = ∫ y, F (update x i y) ∂μ i := rfl

def Free (i : ι) (F : (ι → X) →ᵇ ℝ) : Prop := ∀ x y, F (update x i y) = F x

lemma Free.mul {i : ι} {F G : (ι → X) →ᵇ ℝ} (h : Free i F) (k : Free i G) : Free i (F * G) :=
  fun x y => by simp [h x y, k x y]

lemma free_av (i : ι) (F) : Free i (av μ i F) := fun x y => by simp [av_apply]

lemma Free.av {i : ι} {F} (h : Free i F) (j) : Free i (av μ j F) := by
  by_cases e : i = j
  --> e : i = j
  · subst e; /-> ⊢ Free i ((LB.av μ i) F) -/ exact free_av μ i F
  --> e : ¬i = j
  · intro x y; /-> x : ι → X;  y : X  ⊢ ((LB.av μ j) F) (update x i y) = ((LB.av μ j) F) x -/ simp only [av_apply, update_comm e, h _ _]

lemma mp_upd (i : ι) : MeasurePreserving (fun p : (ι → X) × X => update p.1 i p.2) ((Measure.pi μ).prod (μ i)) (Measure.pi μ) := …  -- left out, as it's much like another proof

lemma ex_av (i : ι) (F) : ex μ (av μ i F) = ex μ F := by
  have h := mp_upd μ i
  --> h : MeasurePreserving (fun p => update p.1 i p.2) ((Measure.pi μ).prod (μ i)) (Measure.pi μ)
  simp only [ex_def, av_apply]
  --> ⊢ ∫ (x : ι → X), ∫ (y : X), F (update x i y) ∂μ i ∂Measure.pi μ = ∫ (x : ι → X), F x ∂Measure.pi μ
  conv_rhs => rw [← h.map_eq, integral_map h.aemeasurable F.continuous.aestronglyMeasurable]
  --> ⊢ … = ∫ (x : (ι → X) × X), F (update x.1 i x.2) ∂(Measure.pi μ).prod (μ i)
  exact (integral_prod _ (h.integrable_comp_of_integrable (F.integrable _))).symm

lemma av_mul {i : ι} {F} (h : Free i F) (G) : av μ i (F * G) = F * av μ i G := by
  ext x; /-> x : ι → X  ⊢ ((av μ i) (F * G)) x = (F * (av μ i) G) x -/ simp [av_apply, h _ _, integral_const_mul]

lemma ex_mul_av {i : ι} {F} (h : Free i F) (G) : ex μ (F * av μ i G) = ex μ (F * G) := by
  rw [← av_mul μ h, ex_av]

lemma av_av (i j : ι) (F) (x) : av μ i (av μ j F) x = ∫ p : X × X, F (update (update x i p.1) j p.2) ∂(μ i).prod (μ j) :=
  (integral_prod _ ((F.compContinuous ⟨fun p : X × X => update (update x i p.1) j p.2, by fun_prop⟩).integrable _)).symm

lemma av_comm (i j : ι) (F) : av μ i (av μ j F) = av μ j (av μ i F) := by
  by_cases e : i = j
  --> e : i = j
  · rw [e]
  --> e : ¬i = j
  ext x; rw [av_av, av_av, ← integral_prod_swap]; simp only [update_comm e]; /-> x : ι → X  ⊢ ∫ (z : X × X), F (update (update x j z.swap.2) i z.swap.1) ∂(μ j).prod (μ i) = ∫ (p : X × X), F (update (update x j p.1) i p.2) ∂(μ j).prod (μ i) -/ rfl

lemma ex_var (i : ι) (F) : ex μ ((F - av μ i F) * (F - av μ i F)) = ex μ (F * F) - ex μ (av μ i F * av μ i F) := by
  have := ex_mul_av μ (free_av μ i F) F
  --> this : (ex μ) ((av μ i) F * (av μ i) F) = (ex μ) ((av μ i) F * F)
  simp only [sub_mul, mul_sub, map_sub, mul_comm F (av μ i F)]; /-> ⊢ (ex μ) (F * F) - (ex μ) ((av μ i) F * F) - ((ex μ) ((av μ i) F * F) - (ex μ) ((av μ i) F * (av μ i) F)) = … -/ linarith

lemma ex_var_av (i j : ι) (F) : ex μ (av μ j F * av μ j F) - ex μ (av μ i (av μ j F) * av μ i (av μ j F))
    ≤ ex μ (F * F) - ex μ (av μ i F * av μ i F) := by
  rw [← ex_var, ← ex_var, av_comm, ← map_sub]
  --> ⊢ (ex μ) ((av μ j) (F - (av μ i) F) * (av μ j) (F - (av μ i) F)) ≤ (ex μ) ((F - (av μ i) F) * (F - (av μ i) F))
  have := ex_var μ j (F - av μ i F) ▸ ex_sq μ _
  --> this : 0 ≤ (ex μ) ((F - (av μ i) F) * (F - (av μ i) F)) - (ex μ) ((av μ j) (F - (av μ i) F) * (av μ j) (F - (av μ i) F))
  linarith

def sl (i : ι) : (X →ᵇ ℝ) →ₗ[ℝ] ((ι → X) →ᵇ ℝ) where
  toFun u := u.compContinuous ⟨fun x => x i, by fun_prop⟩
  map_add' _ _ := rfl
  map_smul' _ _ := rfl

def sl2 (i j : ι) : (X × X →ᵇ ℝ) →ₗ[ℝ] ((ι → X) →ᵇ ℝ) where
  toFun u := u.compContinuous ⟨fun x => (x i, x j), by fun_prop⟩
  map_add' _ _ := rfl
  map_smul' _ _ := rfl

def sw (i j : ι) : ((ι → X) →ᵇ ℝ) →ₗ[ℝ] ((ι → X) →ᵇ ℝ) where
  toFun u := u.compContinuous ⟨fun x => x ∘ Equiv.swap i j, by fun_prop⟩
  map_add' _ _ := rfl
  map_smul' _ _ := rfl

@[simp] lemma sl_apply (i : ι) (u : X →ᵇ ℝ) (x) : sl i u x = u (x i) := rfl
@[simp] lemma sl2_apply (i j : ι) (u : X × X →ᵇ ℝ) (x) : sl2 i j u x = u (x i, x j) := rfl
lemma sw_apply (i j : ι) (u : (ι → X) →ᵇ ℝ) (x) : sw i j u x = u (x ∘ Equiv.swap i j) := rfl
lemma sw_mul (i j : ι) (F G : (ι → X) →ᵇ ℝ) : sw i j (F * G) = sw i j F * sw i j G := rfl
lemma sl_mul (i : ι) (u v : X →ᵇ ℝ) : sl i (u * v) = sl i u * sl i v := rfl
lemma sw_sl (i j k : ι) (u : X →ᵇ ℝ) : sw i j (sl k u) = sl (Equiv.swap i j k) u := rfl
lemma sw_comm (i j : ι) (F : (ι → X) →ᵇ ℝ) : sw i j F = sw j i F := by ext; /-> x✝ : ι → X  ⊢ ((sw i j) F) x✝ = ((sw j i) F) x✝ -/ simp [sw_apply, Equiv.swap_comm]
lemma sw_sw (i j : ι) (F : (ι → X) →ᵇ ℝ) : sw i j (sw i j F) = F := by ext; /-> x✝ : ι → X  ⊢ ((sw i j) ((sw i j) F)) x✝ = F x✝ -/ simp [sw_apply, comp_def]
lemma sw_conj (i j k l : ι) (F : (ι → X) →ᵇ ℝ) :
    sw i j (sw k l F) = sw (Equiv.swap i j k) (Equiv.swap i j l) (sw i j F) := by
  ext; /-> x✝ : ι → X  ⊢ ((sw i j) ((sw k l) F)) x✝ = ((sw ((Equiv.swap i j) k) ((Equiv.swap i j) l)) ((sw i j) F)) x✝ -/ simp [sw_apply, comp_def, Equiv.swap_apply_apply]
lemma free_sl {i j : ι} (h : j ≠ i) (u : X →ᵇ ℝ) : Free i (sl j u) := fun x y => by simp [h]
lemma Free.sw {i j : ι} {F : (ι → X) →ᵇ ℝ} (h : Free j F) : Free i (sw i j F) := fun x y => by
  --> ⊢ ((LB.sw i j) F) (update x i y) = ((LB.sw i j) F) x
  simp [sw_apply, update_comp_equiv, h _ _]
end Av

section Fermi
variable {ι X : Type} [Fintype ι] [DecidableEq ι] [MetricSpace X] [SecondCountableTopology X]
  [MeasurableSpace X] [BorelSpace X] (μ : Measure X) [IsProbabilityMeasure μ]

def ip : ((ι → X) →ᵇ ℝ) →ₗ[ℝ] ((ι → X) →ᵇ ℝ) →ₗ[ℝ] ℝ := (LinearMap.mul ℝ _).compr₂ (ex fun _ => μ)
lemma ip_def (F G : (ι → X) →ᵇ ℝ) : ip μ F G = ex (fun _ => μ) (F * G) := rfl
lemma ip_comm (F G : (ι → X) →ᵇ ℝ) : ip μ F G = ip μ G F := by simp only [ip_def, mul_comm]
lemma ip_nn (F : (ι → X) →ᵇ ℝ) : 0 ≤ ip μ F F := ex_sq _ F

def ov : (X →ᵇ ℝ) →ₗ[ℝ] (X →ᵇ ℝ) →ₗ[ℝ] ℝ := (LinearMap.mul ℝ _).compr₂
  { toFun := fun F => ∫ x, F x ∂μ
    map_add' := fun F G => integral_add (F.integrable _) (G.integrable _)
    map_smul' := fun c F => integral_const_mul c _ }
lemma ov_def (u v : X →ᵇ ℝ) : ov μ u v = ∫ x, u x * v x ∂μ := rfl
lemma ov_comm (u v : X →ᵇ ℝ) : ov μ u v = ov μ v u := by simp only [ov_def, mul_comm]

def an (i : ι) : (X →ᵇ ℝ) →ₗ[ℝ] ((ι → X) →ᵇ ℝ) →ₗ[ℝ] ((ι → X) →ᵇ ℝ) :=
  ((LinearMap.mul ℝ _).compr₂ (av (fun _ => μ) i)).comp (sl i)
lemma an_def (i : ι) (u F) : an μ i u F = av (fun _ => μ) i (sl i u * F) := rfl
lemma an_apply (i : ι) (u F x) : an μ i u F x = ∫ y, u y * F (update x i y) ∂μ := by simp [an_def, av_apply]
lemma free_an (i : ι) (u F) : Free i (an μ i u F) := free_av (fun _ => μ) i (sl i u * F)
lemma Free.an {i : ι} {F} (h : Free i F) (j u) : Free i (an μ j u F) := by
  by_cases e : j = i
  --> e : j = i
  · subst e; /-> h : Free j F  ⊢ Free j (((LB.an μ j) u) F) -/ exact free_an μ _ _ _
  --> e : ¬j = i
  · exact ((free_sl e u).mul h).av (fun _ => μ) j
lemma an_sl {i j : ι} (h : j ≠ i) (u v F) : an μ i u (sl j v * F) = sl j v * an μ i u F := by
  rw [an_def, mul_left_comm, av_mul _ (free_sl h v)]; /-> ⊢ (sl j) v * (av (fun x => μ) i) ((sl i) u * F) = (sl j) v * ((an μ i) u) F -/ rfl
lemma an_sl_self {i : ι} {F} (h : Free i F) (u v) : an μ i u (sl i v * F) = ov μ u v • F := by
  ext x; /-> x : ι → X  ⊢ (((an μ i) u) ((sl i) v * F)) x = (((ov μ) u) v • F) x -/ simp [an_apply, h _ _, ov_def, ← mul_assoc, integral_mul_const]
lemma an_comm {i j : ι} (h : i ≠ j) (u v F) : an μ i u (an μ j v F) = an μ j v (an μ i u F) := by
  rw [an_def μ i, ← an_sl μ h, an_def μ j v (an μ i u F), ← an_sl μ h.symm, an_def, an_def, av_comm, mul_left_comm]
lemma ip_sl {i : ι} {F} (h : Free i F) (u G) : ip μ (sl i u * F) G = ip μ F (an μ i u G) := by
  rw [ip_def, ip_def, an_def, ex_mul_av _ h]; congr 1; /-> ⊢ (sl i) u * F * G = F * ((sl i) u * G) -/ ring
lemma ip_sl_sl {i : ι} {F G} (h : Free i F) (k : Free i G) (u v) : ip μ (sl i u * F) (sl i v * G) = ov μ u v * ip μ F G := by
  rw [ip_sl μ h, an_sl_self μ k, map_smul]; /-> ⊢ ((ov μ) u) v • ((ip μ) F) G = ((ov μ) u) v * ((ip μ) F) G -/ rfl
lemma ip_sl_sl' {i j : ι} {F G} (e : j ≠ i) (h : Free i F) (k : Free j G) (u v) :
    ip μ (sl i u * F) (sl j v * G) = ip μ (an μ j v F) (an μ i u G) := by
  rw [ip_sl μ h, an_sl μ e, ip_comm, ip_sl μ (k.an μ _ _), ip_comm]
lemma ip_sw (i j : ι) (F G) : ip μ (sw i j F) (sw i j G) = ip μ F G := by
  have := (measurePreserving_piCongrLeft (fun _ : ι => μ) (Equiv.swap i j)).symm.integral_comp' (F * G)
  --> this : (∫ (x : ι → X), (F * G) ((MeasurableEquiv.piCongrLeft (fun x => X) (Equiv.swap i j)).symm x) ∂Measure.pi fun x => μ) = ∫ (y : ι → X), (F * G) y ∂Measure.pi fun i' => μ
  exact this
lemma an_sw (i j : ι) (u F) : an μ j u (sw i j F) = sw i j (an μ i u F) := by
  ext x; /-> x : ι → X  ⊢ (((an μ j) u) ((sw i j) F)) x = ((sw i j) (((an μ i) u) F)) x -/ simp [an_apply, sw_apply, update_comp_equiv]
lemma sw_free {i j : ι} {F : (ι → X) →ᵇ ℝ} (h : Free i F) (k : Free j F) : sw i j F = F := by
  ext x; /-> x : ι → X  ⊢ ((sw i j) F) x = F x -/ rw [sw_apply, Equiv.comp_swap_eq_update, h, k]

def Anti (s : Finset ι) (F : (ι → X) →ᵇ ℝ) : Prop := ∀ i ∈ s, ∀ j ∈ s, i ≠ j → sw i j F = -F

def cr (s : Finset ι) (j : ι) (F : (ι → X) →ᵇ ℝ) := F - ∑ i ∈ s, sw i j F

lemma Anti.sl {s : Finset ι} {F : (ι → X) →ᵇ ℝ} (h : Anti s F) {j} (hj : j ∉ s) (u) : Anti s (sl j u * F) := by
  intro a ha b hb e
  --> a : ι;  ha : a ∈ s;  b : ι;  hb : b ∈ s;  e : a ≠ b
  --> ⊢ (sw a b) ((LB.sl j) u * F) = -((LB.sl j) u * F)
  rw [sw_mul, sw_sl, h a ha b hb e, Equiv.swap_apply_of_ne_of_ne (by grind) (by grind)]; /-> ⊢ (LB.sl j) u * -F = -((LB.sl j) u * F) -/ ring

lemma Anti.an {s : Finset ι} {F : (ι → X) →ᵇ ℝ} (h : Anti s F) {j} (hj : j ∉ s) (u) : Anti s (an μ j u F) := by
  intro a ha b hb e
  --> a : ι;  ha : a ∈ s;  b : ι;  hb : b ∈ s;  e : a ≠ b
  --> ⊢ (sw a b) (((LB.an μ j) u) F) = -((LB.an μ j) u) F
  rw [← map_neg, ← h a ha b hb e]; ext x
  --> x : ι → X  ⊢ ((sw a b) (((LB.an μ j) u) F)) x = (((LB.an μ j) u) ((sw a b) F)) x
  simp [an_apply, sw_apply, update_comp_equiv, Equiv.swap_apply_of_ne_of_ne (show j ≠ a by grind) (show j ≠ b by grind)]

lemma Anti.cr' {s t : Finset ι} {F : (ι → X) →ᵇ ℝ} (h : Anti s F) {j} (hj : j ∉ s) (ht : ∀ i ∈ t, i ∉ s) : Anti s (cr t j F) := by
  intro a ha b hb e
  --> a : ι;  ha : a ∈ s;  b : ι;  hb : b ∈ s;  e : a ≠ b  ⊢ (sw a b) (cr t j F) = -cr t j F
  rw [cr, map_sub, map_sum, h a ha b hb e, neg_sub', ← sum_neg_distrib]
  --> ⊢ -F - ∑ x ∈ t, (sw a b) ((sw x j) F) = -F - ∑ x ∈ t, -(sw x j) F
  congr 1; refine sum_congr rfl fun i hi => ?_
  --> i : ι;  hi : i ∈ t  ⊢ (sw a b) ((sw i j) F) = -(sw i j) F
  rw [sw_conj, h a ha b hb e, Equiv.swap_apply_of_ne_of_ne (by grind) (by grind), Equiv.swap_apply_of_ne_of_ne (by grind) (by grind), map_neg]

lemma Anti.cr {s : Finset ι} {F : (ι → X) →ᵇ ℝ} (h : Anti s F) {j} (hj : j ∉ s) : Anti (insert j s) (cr s j F) := by
  have k : ∀ a ∈ s, sw a j (LB.cr s j F) = -LB.cr s j F := by
    intro a ha
    --> a : ι;  ha : a ∈ s
    have : ∑ i ∈ s.erase a, sw a j (sw i j F) = -∑ i ∈ s.erase a, sw i j F := by
      rw [← sum_neg_distrib]; refine sum_congr rfl fun i hi => ?_
      --> i : ι;  hi : i ∈ s.erase a  ⊢ (sw a j) ((sw i j) F) = -(sw i j) F
      rw [← map_neg, ← h a ha i (by grind) (by grind), sw_conj i j, Equiv.swap_apply_left, Equiv.swap_apply_of_ne_of_ne (by grind) (by grind)]
    rw [LB.cr, ← add_sum_erase _ _ ha, map_sub, map_add, map_sum, this, sw_sw]; /-> ⊢ (sw a j) F - (F + -∑ i ∈ s.erase a, (sw i j) F) = -(F - ((sw a j) F + ∑ x ∈ s.erase a, (sw x j) F)) -/ abel
  intro a ha b hb e
  --> a : ι;  ha : a ∈ insert j s;  b : ι;  hb : b ∈ insert j s;  e : a ≠ b
  --> ⊢ (sw a b) (LB.cr s j F) = -LB.cr s j F
  rw [mem_insert] at ha hb
  --> ha : a = j ∨ a ∈ s;  hb : b = j ∨ b ∈ s
  rcases ha with rfl | ha
  --> hj : a ∉ s;  k : ∀ a_1 ∈ s, (sw a_1 a) (LB.cr s a F) = -LB.cr s a F;  hb : b = a ∨ b ∈ s
  --> ⊢ (sw a b) (LB.cr s a F) = -LB.cr s a F
  · rw [sw_comm]; /-> ⊢ (sw b a) (LB.cr s a F) = -LB.cr s a F -/ exact k _ (by grind)
  --> ha : a ∈ s
  rcases hb with rfl | hb
  --> hj : b ∉ s;  k : ∀ a ∈ s, (sw a b) (LB.cr s b F) = -LB.cr s b F
  --> ⊢ (sw a b) (LB.cr s b F) = -LB.cr s b F
  · exact k _ ha
  --> hb : b ∈ s
  rw [LB.cr, map_sub, map_sum, h a ha b hb e, neg_sub', ← sum_neg_distrib]
  --> ⊢ -F - ∑ x ∈ s, (sw a b) ((sw x j) F) = -F - ∑ x ∈ s, -(sw x j) F
  congr 1; refine sum_equiv (Equiv.swap a b) (fun i => by grind) fun i hi => ?_
  --> i : ι;  hi : i ∈ s  ⊢ (sw a b) ((sw i j) F) = -(sw ((Equiv.swap a b) i) j) F
  rw [sw_conj, h a ha b hb e, Equiv.swap_apply_of_ne_of_ne (x := j) (by grind) (by grind), map_neg]

lemma ip_cr {s : Finset ι} {j} (hj : j ∉ s) {G} (h : Anti (insert j s) G) (F) :
    ip μ (cr s j F) G = (s.card + 1) * ip μ F G := by
  have : ∀ i ∈ s, ip μ (sw i j F) G = -ip μ F G := fun i hi => by
    --> i : ι;  hi : i ∈ s  ⊢ ((ip μ) ((sw i j) F)) G = -((ip μ) F) G
    rw [← ip_sw μ i j, sw_sw, h i (by simp [hi]) j (by simp) (by grind), map_neg]
  simp only [cr, map_sub, map_sum, LinearMap.sub_apply, LinearMap.sum_apply, sum_congr rfl this]; simp; /-> ⊢ ((ip μ) F) G + ↑(#s) * ((ip μ) F) G = (↑(#s) + 1) * ((ip μ) F) G -/ ring

def Ee (s : Finset ι) (u v : X →ᵇ ℝ) (F : (ι → X) →ᵇ ℝ) := ∑ i ∈ s, sl i u * an μ i v F

lemma an_cr {s : Finset ι} {j} (hj : j ∉ s) {F} (h : Free j F) (u v) :
    an μ j u (cr s j (sl j v * F)) = ov μ u v • F - Ee μ s v u F := by
  rw [cr, map_sub, map_sum, an_sl_self μ h]; congr 1; refine sum_congr rfl fun i hi => ?_
  --> i : ι;  hi : i ∈ s  ⊢ ((an μ j) u) ((sw i j) ((sl j) v * F)) = (sl i) v * ((an μ i) u) F
  rw [sw_mul, sw_sl, Equiv.swap_apply_right, an_sl μ (by grind), an_sw, sw_free (free_an μ _ _ _) (h.an μ _ _)]

lemma ip_Ee (s : Finset ι) (u v F G) : ip μ F (Ee μ s u v G) = ∑ i ∈ s, ip μ (an μ i u F) (an μ i v G) := by
  rw [Ee, map_sum]; refine sum_congr rfl fun i _ => ?_
  --> i : ι;  x✝ : i ∈ s
  --> ⊢ ((ip μ) F) ((sl i) u * ((an μ i) v) G) = ((ip μ) (((an μ i) u) F)) (((an μ i) v) G)
  rw [ip_comm, ip_sl μ (free_an μ _ _ _), ip_comm]

lemma ip_cr_cr {s : Finset ι} {j} (hj : j ∉ s) {F G} (hF : Free j F) (hG : Free j G) (h : Anti s G) (u v) :
    ip μ (cr s j (sl j u * F)) (cr s j (sl j v * G)) =
      (s.card + 1) * (ov μ u v * ip μ F G - ∑ i ∈ s, ip μ (an μ i v F) (an μ i u G)) := by
  rw [ip_cr μ hj ((h.sl hj v).cr hj), ip_sl μ hF, an_cr μ hj hG, map_sub, map_smul, ip_Ee]; /-> ⊢ (↑(#s) + 1) * (((ov μ) u) v • ((ip μ) F) G - …) = (↑(#s) + 1) * (((ov μ) u) v * ((ip μ) F) G - ∑ i ∈ s, ((ip μ) (((an μ i) v) F)) (((an μ i) u) G)) -/ rfl

/-- Positive kernels. -/
def PK {α : Type} (k : α → α → ℝ) : Prop :=
  ∀ (β : Type) (s : Finset β) (f : β → α) (x : β → ℝ), 0 ≤ ∑ i ∈ s, ∑ j ∈ s, x i * k (f i) (f j) * x j

lemma PK.congr {α : Type} {k l : α → α → ℝ} (h : PK k) (e : ∀ a b, k a b = l a b) : PK l := by
  rwa [← funext₂ e]
lemma PK.comp {α β : Type} {k : α → α → ℝ} (h : PK k) (g : β → α) : PK fun a b => k (g a) (g b) :=
  fun _ s f x => h _ s (g ∘ f) x
lemma PK.add {α : Type} {k l : α → α → ℝ} (h : PK k) (e : PK l) : PK fun a b => k a b + l a b := fun _ s f x => by
  simpa only [mul_add, add_mul, sum_add_distrib] using add_nonneg (h _ s f x) (e _ s f x)
lemma PK.smul {α : Type} {k : α → α → ℝ} (h : PK k) {c : ℝ} (e : 0 ≤ c) : PK fun a b => c * k a b := fun _ s f x => by
  refine (mul_nonneg e (h _ s f x)).trans_eq ?_
  simp only [mul_sum]; exact sum_congr rfl fun _ _ => sum_congr rfl fun _ _ => by ring
lemma PK.sum {α γ : Type} {k : γ → α → α → ℝ} (t : Finset γ) (h : ∀ i ∈ t, PK (k i)) : PK fun a b => ∑ i ∈ t, k i a b := by
  classical
  induction t using Finset.induction with
  | empty => intro _ _ _ _; simp
  | insert a t ha ih => simpa only [sum_insert ha] using (h a (by simp)).add (ih fun i hi => h i (by simp [hi]))
lemma PK.bil {V : Type} [AddCommGroup V] [Module ℝ V] (B : V →ₗ[ℝ] V →ₗ[ℝ] ℝ) (h : ∀ v, 0 ≤ B v v) : PK fun a b => B a b := fun _ s f x => by
  --> ⊢ 0 ≤ ∑ i ∈ s, ∑ j ∈ s, x i * (fun a b => (B a) b) (f i) (f j) * x j
  refine (h (∑ i ∈ s, x i • f i)).trans_eq ?_
  --> ⊢ (B (∑ i ∈ s, x i • f i)) (∑ i ∈ s, x i • f i) = ∑ i ∈ s, ∑ j ∈ s, x i * (fun a b => (B a) b) (f i) (f j) * x j
  rw [map_sum B, LinearMap.sum_apply]; simp only [map_sum, map_smul, LinearMap.smul_apply, smul_eq_mul]
  --> ⊢ ∑ x_1 ∈ s, ∑ x_2 ∈ s, x x_2 * (x x_1 * (B (f x_1)) (f x_2)) = ∑ x_1 ∈ s, ∑ x_2 ∈ s, x x_1 * (B (f x_1)) (f x_2) * x x_2
  exact sum_congr rfl fun _ _ => sum_congr rfl fun _ _ => by ring
lemma PK.diag {α : Type} {k : α → α → ℝ} (h : PK k) (a) : 0 ≤ k a a := by
  simpa using h Unit univ (fun _ => a) 1
lemma pk_ip {α : Type} (F : α → (ι → X) →ᵇ ℝ) : PK fun a b => ip μ (F a) (F b) := (PK.bil _ (ip_nn μ)).comp F

lemma pauliA {α : Type} {s : Finset ι} {j} (hj : j ∉ s) (u : α → X →ᵇ ℝ) (F : α → (ι → X) →ᵇ ℝ)
    (hF : ∀ a, Free j (F a)) (h : ∀ a, Anti s (F a)) :
    PK fun a b => ov μ (u a) (u b) * ip μ (F a) (F b) - ∑ i ∈ s, ip μ (an μ i (u b) (F a)) (an μ i (u a) (F b)) := by
  refine ((pk_ip μ fun a => cr s j (sl j (u a) * F a)).smul (c := (s.card + 1)⁻¹) (by positivity)).congr fun a b => ?_
  --> a b : α  ⊢ (↑(#s) + 1)⁻¹ * ((ip μ) (cr s j ((sl j) (u a) * F a))) (cr s j ((sl j) (u b) * F b)) = …
  rw [ip_cr_cr μ hj (hF a) (hF b) (h b), inv_mul_cancel_left₀ (by positivity)]

variable (ψ : (ι → X) →ᵇ ℝ)

def g1 (s : Finset ι) (u v : X →ᵇ ℝ) := ∑ i ∈ s, ip μ (an μ i u ψ) (an μ i v ψ)
def g2 (s t : Finset ι) (a b c d : X →ᵇ ℝ) :=
  ∑ i ∈ s, ∑ j ∈ t, if i = j then 0 else ip μ (an μ j b (an μ i a ψ)) (an μ j d (an μ i c ψ))

lemma g1_comm (s u v) : g1 μ ψ s u v = g1 μ ψ s v u := sum_congr rfl fun _ _ => ip_comm _ _ _
lemma g2_comm (s t a b c d) : g2 μ ψ s t a b c d = g2 μ ψ s t c d a b :=
  sum_congr rfl fun _ _ => sum_congr rfl fun _ _ => by rw [ip_comm]
lemma g2_flip (s t a b c d) : g2 μ ψ s t a b c d = g2 μ ψ t s b a d c := by
  rw [g2, sum_comm]; refine sum_congr rfl fun i _ => sum_congr rfl fun j _ => ?_
  --> i : ι;  x✝¹ : i ∈ t;  j : ι;  x✝ : j ∈ s
  --> ⊢ (if j = i then 0 else ((ip μ) (((an μ i) b) (((an μ j) a) ψ))) (((an μ i) d) (((an μ j) c) ψ))) = if i = j then 0 else ((ip μ) (((an μ j) a) (((an μ i) b) ψ))) (((an μ j) c) (((an μ i) d) ψ))
  by_cases e : i = j
  --> e : i = j
  · simp [e]
  --> e : ¬i = j
  · rw [if_neg e, if_neg (Ne.symm e), an_comm μ e, an_comm μ e]
lemma g2_disj {s t : Finset ι} (h : ∀ i ∈ s, i ∉ t) (a b c d) :
    g2 μ ψ s t a b c d = ∑ i ∈ s, ∑ j ∈ t, ip μ (an μ j b (an μ i a ψ)) (an μ j d (an μ i c ψ)) :=
  sum_congr rfl fun i hi => sum_congr rfl fun j hj => if_neg (by grind)
lemma g2_anti {s} (h : Anti s ψ) (a b c d) : g2 μ ψ s s a b c d = -g2 μ ψ s s a b d c := by
  simp only [g2, ← sum_neg_distrib]; refine sum_congr rfl fun i hi => sum_congr rfl fun j hj => ?_
  --> i : ι;  hi : i ∈ s;  j : ι;  hj : j ∈ s
  --> ⊢ (if i = j then 0 else ((ip μ) (((an μ j) b) (((an μ i) a) ψ))) (((an μ j) d) (((an μ i) c) ψ))) = -if i = j then 0 else ((ip μ) (((an μ j) b) (((an μ i) a) ψ))) (((an μ j) c) (((an μ i) d) ψ))
  split_ifs with e
  --> e : i = j  ⊢ 0 = -0
  · simp
  --> e : ¬i = j
  --> ⊢ ((ip μ) (((an μ j) b) (((an μ i) a) ψ))) (((an μ j) d) (((an μ i) c) ψ)) = -((ip μ) (((an μ j) b) (((an μ i) a) ψ))) (((an μ j) c) (((an μ i) d) ψ))
  rw [← map_neg, ← map_neg, ← map_neg, ← h j hj i hi (Ne.symm e), an_sw, sw_comm, an_sw,
    sw_free (free_an μ _ _ _) ((free_an μ _ _ _).an μ _ _), an_comm μ e]

lemma ip_EE (s t : Finset ι) (p q r u) : ip μ (Ee μ s p q ψ) (Ee μ t r u ψ) =
    ov μ p r * g1 μ ψ (s ∩ t) q u + g2 μ ψ s t q r p u := by
  rw [Ee, map_sum, LinearMap.sum_apply, g1, ← sum_ite_mem, mul_sum, g2, ← sum_add_distrib]
  --> ⊢ ∑ d ∈ s, ((ip μ) ((sl d) p * ((an μ d) q) ψ)) (Ee μ t r u ψ) = ∑ x ∈ s, ((((ov μ) p) r * if x ∈ t then ((ip μ) (((an μ x) q) ψ)) (((an μ x) u) ψ) else 0) + ∑ j ∈ t, if x = j then 0 else ((ip μ) (((an μ j) r) (((an μ x) q) ψ))) (((an μ j) u) (((an μ x) p) ψ)))
  refine sum_congr rfl fun i _ => ?_
  --> i : ι;  x✝ : i ∈ s
  --> ⊢ ((ip μ) ((sl i) p * ((an μ i) q) ψ)) (Ee μ t r u ψ) = (((ov μ) p) r * if i ∈ t then ((ip μ) (((an μ i) q) ψ)) (((an μ i) u) ψ) else 0) + ∑ j ∈ t, if i = j then 0 else ((ip μ) (((an μ j) r) (((an μ i) q) ψ))) (((an μ j) u) (((an μ i) p) ψ))
  rw [Ee, map_sum, ← sum_ite_eq t i fun _ => ip μ (an μ i q ψ) (an μ i u ψ), mul_sum, ← sum_add_distrib]
  --> ⊢ ∑ x ∈ t, … ((sl x) r * ((an μ x) u) ψ) = ∑ x ∈ t, ((((ov μ) p) r * if i = x then … else 0) + if i = x then 0 else ((ip μ) (((an μ x) r) (((an μ i) q) ψ))) (((an μ x) u) (((an μ i) p) ψ)))
  refine sum_congr rfl fun j _ => ?_
  --> j : ι;  x✝ : j ∈ t
  --> ⊢ … ((sl j) r * ((an μ j) u) ψ) = (((ov μ) p) r * if i = j then … else 0) + if i = j then 0 else ((ip μ) (((an μ j) r) (((an μ i) q) ψ))) (((an μ j) u) (((an μ i) p) ψ))
  split_ifs with e
  --> e : i = j  ⊢ … = ((ov μ) p) r * … + 0
  · subst e; /-> x✝ : i ∈ t  ⊢ … ((sl i) r * ((an μ i) u) ψ) = … -/ rw [ip_sl_sl μ (free_an μ _ _ _) (free_an μ _ _ _), add_zero]
  --> e : ¬i = j  ⊢ … = ((ov μ) p) r * 0 + …
  · rw [ip_sl_sl' μ (Ne.symm e) (free_an μ _ _ _) (free_an μ _ _ _), an_comm μ e]; /-> ⊢ … = ((ov μ) p) r * 0 + ((ip μ) (((an μ j) r) (((an μ i) q) ψ))) (((an μ j) u) (((an μ i) p) ψ)) -/ simp

variable {ψ} {s t : Finset ι} {j k : ι}

lemma pk_flip (hj : j ∉ s) (fj : Free j ψ) (h : Anti s ψ) (d : ∀ i ∈ t, i ∉ s) :
    PK fun a b : (X →ᵇ ℝ) × (X →ᵇ ℝ) => ov μ a.1 b.1 * g1 μ ψ t a.2 b.2 - g2 μ ψ t s a.2 b.1 b.2 a.1 := by
  refine (PK.sum t fun i hi => pauliA μ hj Prod.fst (fun a => an μ i a.2 ψ) (fun a => fj.an μ _ _)
    fun a => h.an μ (d i hi) _).congr fun a b => ?_
  --> a b : (X →ᵇ ℝ) × (X →ᵇ ℝ)
  --> ⊢ ∑ i ∈ t, (((ov μ) a.1) b.1 * ((ip μ) (((an μ i) a.2) ψ)) (((an μ i) b.2) ψ) - ∑ i_1 ∈ s, ((ip μ) (((an μ i_1) b.1) (((an μ i) a.2) ψ))) (((an μ i_1) a.1) (((an μ i) b.2) ψ))) = …
  rw [sum_sub_distrib, g2_disj μ ψ d, g1, mul_sum]

lemma free_cr (hk : k ∉ s) (e : j ≠ k) (fk : Free k ψ) (u) : Free k (cr s j (sl j u * ψ)) := by
  have := (free_sl e u).mul fk
  --> this : Free k ((sl j) u * ψ)
  intro x y
  --> x : ι → X;  y : X  ⊢ (cr s j ((sl j) u * ψ)) (update x k y) = (cr s j ((sl j) u * ψ)) x
  simp only [cr, BoundedContinuousFunction.sub_apply, BoundedContinuousFunction.sum_apply, this x y]
  --> ⊢ ((sl j) u * ψ) x - ∑ i ∈ s, ((sw i j) ((sl j) u * ψ)) (update x k y) = ((sl j) u * ψ) x - ∑ i ∈ s, ((sw i j) ((sl j) u * ψ)) x
  congr 1; refine sum_congr rfl fun i hi => ?_
  --> i : ι;  hi : i ∈ s  ⊢ ((sw i j) ((sl j) u * ψ)) (update x k y) = ((sw i j) ((sl j) u * ψ)) x
  rw [sw_apply, update_comp_equiv, Equiv.symm_swap, Equiv.swap_apply_of_ne_of_ne (by grind) e.symm, this]; /-> ⊢ ((sl j) u * ψ) (x ∘ ⇑(Equiv.swap i j)) = ((sw i j) ((sl j) u * ψ)) x -/ rfl

lemma pk_Qo (hj : j ∉ s) (hj' : j ∉ t) (hk : k ∉ s) (hk' : k ∉ t) (e : j ≠ k) (fj : Free j ψ) (fk : Free k ψ)
    (h : Anti s ψ) (h' : Anti t ψ) (d : ∀ i ∈ s, i ∉ t) :
    PK fun a b : (X →ᵇ ℝ) × (X →ᵇ ℝ) => ov μ a.1 b.1 * (ov μ a.2 b.2 * ip μ ψ ψ - g1 μ ψ t b.2 a.2)
      - (ov μ a.2 b.2 * g1 μ ψ s b.1 a.1 - g2 μ ψ s t b.1 b.2 a.1 a.2) := by
  refine ((pauliA μ hk Prod.fst (fun a => cr t j (sl j a.2 * ψ)) (fun a => free_cr hk' e fk _)
    fun a => (h.sl hj _).cr' hj (by grind)).smul (c := (t.card + 1)⁻¹) (by positivity)).congr fun a b => ?_
  --> a b : (X →ᵇ ℝ) × (X →ᵇ ℝ)
  --> ⊢ (↑(#t) + 1)⁻¹ * (((ov μ) a.1) b.1 * ((ip μ) (cr t j ((sl j) a.2 * ψ))) (cr t j ((sl j) b.2 * ψ)) - ∑ i ∈ s, ((ip μ) (((an μ i) b.1) (cr t j ((sl j) a.2 * ψ)))) (((an μ i) a.1) (cr t j ((sl j) b.2 * ψ)))) = …
  have c : ∀ i ∈ s, ∀ u v, an μ i u (cr t j (sl j v * ψ)) = cr t j (sl j v * an μ i u ψ) := by
    intro i hi u v
    --> i : ι;  hi : i ∈ s;  u v : X →ᵇ ℝ
    rw [← an_sl μ (by grind), cr, cr, map_sub, map_sum]; congr 1; refine sum_congr rfl fun l hl => ?_
    --> l : ι;  hl : l ∈ t  ⊢ ((an μ i) u) ((sw l j) ((sl j) v * ψ)) = (sw l j) (((an μ i) u) ((sl j) v * ψ))
    ext x
    --> x : ι → X  ⊢ (((an μ i) u) ((sw l j) ((sl j) v * ψ))) x = ((sw l j) (((an μ i) u) ((sl j) v * ψ))) x
    simp only [an_apply, sw_apply, update_comp_equiv, Equiv.symm_swap, Equiv.swap_apply_of_ne_of_ne (show i ≠ l by grind) (show i ≠ j by grind)]
  rw [ip_cr_cr μ hj' fj fj h', sum_congr rfl fun i (hi : i ∈ s) => by
    --> i : ι;  hi : i ∈ s
    --> ⊢ ((ip μ) (((an μ i) b.1) (cr t j ((sl j) a.2 * ψ)))) (((an μ i) a.1) (cr t j ((sl j) b.2 * ψ))) = ?m.453 i
    rw [c i hi, c i hi, ip_cr_cr μ hj' (fj.an μ _ _) (fj.an μ _ _) (h'.an μ (d i hi) _)]]
  --> ⊢ (↑(#t) + 1)⁻¹ * (((ov μ) a.1) b.1 * ((↑(#t) + 1) * (((ov μ) a.2) b.2 * ((ip μ) ψ) ψ - ∑ i ∈ t, ((ip μ) (((an μ i) b.2) ψ)) (((an μ i) a.2) ψ))) - ∑ i ∈ s, (↑(#t) + 1) * (((ov μ) a.2) b.2 * ((ip μ) (((an μ i) b.1) ψ)) (((an μ i) a.1) ψ) - ∑ i_1 ∈ t, ((ip μ) (((an μ i_1) b.2) (((an μ i) b.1) ψ))) (((an μ i_1) a.2) (((an μ i) a.1) ψ)))) = …
  rw [← mul_sum, sum_sub_distrib, ← mul_sum, g2_disj μ ψ d, g1, g1]; field_simp

lemma pk_Qs (hj : j ∉ s) (hk : k ∉ s) (e : j ≠ k) (fj : Free j ψ) (fk : Free k ψ) (h : Anti s ψ) :
    PK fun a b : (X →ᵇ ℝ) × (X →ᵇ ℝ) => ov μ a.1 b.1 * (ov μ a.2 b.2 * ip μ ψ ψ - g1 μ ψ s b.2 a.2)
      - (ov μ a.2 b.2 * g1 μ ψ s b.1 a.1 - g2 μ ψ s s b.1 b.2 a.1 a.2)
      - (ov μ b.1 a.2 * ov μ a.1 b.2 * ip μ ψ ψ - ov μ b.1 a.2 * g1 μ ψ s b.2 a.1 - ov μ a.1 b.2 * g1 μ ψ s a.2 b.1) := by
  have A := fun v => (h.sl hj v).cr hj
  --> A : ∀ (v : X →ᵇ ℝ), Anti (insert j s) (cr s j ((sl j) v * ψ))
  refine ((pauliA μ (show k ∉ insert j s by grind) Prod.fst (fun a => cr s j (sl j a.2 * ψ)) (fun a => free_cr hk e fk _)
    fun a => A _).smul (c := (s.card + 1)⁻¹) (by positivity)).congr fun a b => ?_
  --> a b : (X →ᵇ ℝ) × (X →ᵇ ℝ)
  --> ⊢ (↑(#s) + 1)⁻¹ * (((ov μ) a.1) b.1 * ((ip μ) (cr s j ((sl j) a.2 * ψ))) (cr s j ((sl j) b.2 * ψ)) - ∑ i ∈ insert j s, ((ip μ) (((an μ i) b.1) (cr s j ((sl j) a.2 * ψ)))) (((an μ i) a.1) (cr s j ((sl j) b.2 * ψ)))) = …
  have c : ∀ F G u v, Anti (insert j s) F → Anti (insert j s) G →
      ∑ i ∈ insert j s, ip μ (an μ i u F) (an μ i v G) = (s.card + 1) * ip μ (an μ j u F) (an μ j v G) := by
    intro F G u v hF hG
    --> F G : (ι → X) →ᵇ ℝ;  u v : X →ᵇ ℝ;  hF : Anti (insert j s) F;  hG : Anti (insert j s) G
    rw [sum_insert hj, sum_congr rfl fun i (hi : i ∈ s) => by
      --> i : ι;  hi : i ∈ s  ⊢ ((ip μ) (((an μ i) u) F)) (((an μ i) v) G) = ?m.495 i
      rw [← ip_sw μ i j, ← an_sw, ← an_sw, hF i (by grind) j (by simp) (by grind), hG i (by grind) j (by simp) (by grind)]]
    --> ⊢ … + ∑ i ∈ s, ((ip μ) (((an μ j) u) (-F))) (((an μ j) v) (-G)) = (↑(#s) + 1) * ((ip μ) (((an μ j) u) F)) (((an μ j) v) G)
    simp; /-> ⊢ … + ↑(#s) * … = (↑(#s) + 1) * ((ip μ) (((an μ j) u) F)) (((an μ j) v) G) -/ ring
  rw [ip_cr_cr μ hj fj fj h, c _ _ _ _ (A _) (A _), an_cr μ hj fj, an_cr μ hj fj]
  --> ⊢ (↑(#s) + 1)⁻¹ * (((ov μ) a.1) b.1 * ((↑(#s) + 1) * (((ov μ) a.2) b.2 * ((ip μ) ψ) ψ - ∑ i ∈ s, ((ip μ) (((an μ i) b.2) ψ)) (((an μ i) a.2) ψ))) - (↑(#s) + 1) * ((ip μ) (((ov μ) b.1) a.2 • ψ - Ee μ s a.2 b.1 ψ)) (((ov μ) a.1) b.2 • ψ - Ee μ s b.2 a.1 ψ)) = …
  simp only [map_sub, map_smul, LinearMap.sub_apply, LinearMap.smul_apply, smul_eq_mul]
  --> ⊢ (↑(#s) + 1)⁻¹ * (… - (↑(#s) + 1) * (((ov μ) a.1) b.2 * (((ov μ) b.1) a.2 * ((ip μ) ψ) ψ - ((ip μ) (Ee μ s a.2 b.1 ψ)) ψ) - (((ov μ) b.1) a.2 * ((ip μ) ψ) (Ee μ s b.2 a.1 ψ) - ((ip μ) (Ee μ s a.2 b.1 ψ)) (Ee μ s b.2 a.1 ψ)))) = …
  rw [ip_EE, ip_comm μ (Ee μ _ _ _ _) ψ, ip_Ee, ip_Ee, inter_self, g2_anti μ ψ h]
  --> ⊢ (↑(#s) + 1)⁻¹ * (… - (↑(#s) + 1) * (((ov μ) a.1) b.2 * (((ov μ) b.1) a.2 * ((ip μ) ψ) ψ - ∑ i ∈ s, ((ip μ) (((an μ i) a.2) ψ)) (((an μ i) b.1) ψ)) - (((ov μ) b.1) a.2 * ∑ i ∈ s, ((ip μ) (((an μ i) b.2) ψ)) (((an μ i) a.1) ψ) - (((ov μ) a.2) b.2 * g1 μ ψ s b.1 a.1 + -g2 μ ψ s s b.1 b.2 a.1 a.2)))) = …
  simp only [g1]; field_simp; ring

end Fermi
end LB
end

noncomputable section
namespace LB
open Finset Function
open scoped BoundedContinuousFunction

lemma PK.two {α : Type} {k : α → α → ℝ} (h : PK k) (a b) (x y : ℝ) :
    0 ≤ x * x * k a a + x * y * (k a b + k b a) + y * y * k b b := by
  have := h (Fin 2) univ ![a, b] ![x, y]
  simp at this; linarith

lemma PK.cs {α : Type} {k : α → α → ℝ} (h : PK k) (s : Finset α) (x y : α → ℝ) (hx : ∀ a, 0 ≤ x a) (hy : ∀ a, 0 ≤ y a)
    (e : ∀ a, k a a ≤ x a * y a) : ∑ a ∈ s, ∑ b ∈ s, k a b ≤ (∑ a ∈ s, x a) * ∑ a ∈ s, y a := by
  have : ∀ a b, k a b + k b a ≤ x a * y b + x b * y a := by
    intro a b
    --> a b : α
    have d := discrim_le_zero (a := k a a) (b := k a b + k b a) (c := k b b) fun t => by linarith [h.two a b t 1]
    --> d : discrim (k a a) (k a b + k b a) (k b b) ≤ 0
    have m := mul_le_mul (e a) (e b) (h.diag b) (mul_nonneg (hx a) (hy a))
    --> m : k a a * k b b ≤ x a * y a * (x b * y b)
    refine le_of_sq_le_sq ?_ (add_nonneg (mul_nonneg (hx _) (hy _)) (mul_nonneg (hx _) (hy _))) |> (le_abs_self _).trans
    --> ⊢ |k a b + k b a| ^ 2 ≤ (x a * y b + x b * y a) ^ 2
    rw [discrim] at d; /-> d : (k a b + k b a) ^ 2 - 4 * k a a * k b b ≤ 0 -/ nlinarith [sq_nonneg (x a * y b - x b * y a), sq_abs (k a b + k b a)]
  have := sum_le_sum fun a (_ : a ∈ s) => sum_le_sum fun b (_ : b ∈ s) => this a b
  --> this : ∑ i ∈ s, ∑ i_1 ∈ s, (k i i_1 + k i_1 i) ≤ ∑ i ∈ s, ∑ i_1 ∈ s, (x i * y i_1 + x i_1 * y i)
  simp only [sum_add_distrib] at this
  --> this : ∑ x ∈ s, ∑ x_1 ∈ s, k x x_1 + ∑ x ∈ s, ∑ x_1 ∈ s, k x_1 x ≤ ∑ x_1 ∈ s, ∑ x_2 ∈ s, x x_1 * y x_2 + ∑ x_1 ∈ s, ∑ x_2 ∈ s, x x_2 * y x_1
  rw [sum_comm (f := fun a b => k b a), sum_comm (f := fun a b => x b * y a)] at this
  --> this : ∑ x ∈ s, ∑ x_1 ∈ s, k x x_1 + ∑ y ∈ s, ∑ x ∈ s, k y x ≤ ∑ x_1 ∈ s, ∑ x_2 ∈ s, x x_1 * y x_2 + ∑ y_1 ∈ s, ∑ x_1 ∈ s, x y_1 * y x_1
  rw [sum_mul_sum]; /-> ⊢ ∑ a ∈ s, ∑ b ∈ s, k a b ≤ ∑ i ∈ s, ∑ j ∈ s, x i * y j -/ linarith

open scoped MatrixOrder in
lemma PK.pair {α : Type} {k l : α → α → ℝ} (h : PK k) (e : PK l) (sy : ∀ a b, l a b = l b a) (s : Finset α) :
    0 ≤ ∑ a ∈ s, ∑ b ∈ s, k a b * l a b := by
  classical
  have : (Matrix.of fun a b : s => l a b).PosSemidef := by
    refine Matrix.PosSemidef.of_dotProduct_mulVec_nonneg (by ext a b; simp [sy a b]) fun x => ?_
    --> x : ↥s → ℝ  ⊢ 0 ≤ star x ⬝ᵥ (Matrix.of fun a b => l ↑a ↑b).mulVec x
    simpa [dotProduct, Matrix.mulVec, mul_sum, mul_assoc] using e s univ Subtype.val x
  obtain ⟨B, hB⟩ := CStarAlgebra.nonneg_iff_eq_star_mul_self.mp this.nonneg
  --> B : Matrix ↥s ↥s ℝ;  hB : (Matrix.of fun a b => l ↑a ↑b) = star B * B
  have : ∀ a b : s, l a b = ∑ c, B c a * B c b := fun a b => by
    --> a b : ↥s  ⊢ l ↑a ↑b = ∑ c, B c a * B c b
    simpa [Matrix.mul_apply] using congrFun (congrFun hB a) b
  refine (sum_nonneg fun c (_ : c ∈ univ) => h s univ Subtype.val (B c)).trans_eq ?_
  --> ⊢ ∑ i, ∑ i_1, ∑ j, B i i_1 * k ↑i_1 ↑j * B i j = ∑ a ∈ s, ∑ b ∈ s, k a b * l a b
  rw [sum_comm, ← sum_coe_sort s]; refine sum_congr rfl fun a _ => ?_
  --> a : ↥s;  x✝ : a ∈ univ  ⊢ ∑ x, ∑ j, B x a * k ↑a ↑j * B x j = ∑ b ∈ s, k (↑a) b * l (↑a) b
  rw [sum_comm, ← sum_coe_sort s]; refine sum_congr rfl fun b _ => ?_
  --> b : ↥s;  x✝ : b ∈ univ  ⊢ ∑ x, B x a * k ↑a ↑b * B x b = k ↑a ↑b * l ↑a ↑b
  rw [this, mul_sum]; /-> ⊢ ∑ x, B x a * k ↑a ↑b * B x b = ∑ i, k ↑a ↑b * (B i a * B i b) -/ exact sum_congr rfl fun _ _ => by ring

section
variable {ι X : Type} [Fintype ι] [DecidableEq ι] [MetricSpace X] [SecondCountableTopology X]
  [MeasurableSpace X] [BorelSpace X] (μ : Measure X) [IsProbabilityMeasure μ]

def tp : (X →ᵇ ℝ) →ₗ[ℝ] (X →ᵇ ℝ) →ₗ[ℝ] (X × X →ᵇ ℝ) :=
  LinearMap.mk₂ ℝ (fun a b => a.compContinuous ⟨Prod.fst, continuous_fst⟩ * b.compContinuous ⟨Prod.snd, continuous_snd⟩)
    (by intros; ext; simp; ring) (by intros; ext; simp; ring) (by intros; ext; simp; ring) (by intros; ext; simp; /-> c✝ : ℝ;  m✝ n✝ : X →ᵇ ℝ;  x✝ : X × X  ⊢ m✝ x✝.1 * (c✝ * n✝ x✝.2) = c✝ * (m✝ x✝.1 * n✝ x✝.2) -/ ring)
@[simp] lemma tp_apply (a b : X →ᵇ ℝ) (x) : tp a b x = a x.1 * b x.2 := rfl

lemma ov_tp (a b c d : X →ᵇ ℝ) : ov (μ.prod μ) (tp a b) (tp c d) = ov μ a c * ov μ b d := by
  simp only [ov_def, ← integral_prod_mul, tp_apply]; congr 1; ext; /-> x✝ : X × X  ⊢ a x✝.1 * b x✝.2 * (c x✝.1 * d x✝.2) = a x✝.1 * c x✝.1 * (b x✝.2 * d x✝.2) -/ ring
lemma ov_nn (a) : 0 ≤ ov μ a a := integral_nonneg fun _ => mul_self_nonneg _

def an2 (F : (ι → X) →ᵇ ℝ) (i j : ι) : (X × X →ᵇ ℝ) →ₗ[ℝ] ((ι → X) →ᵇ ℝ) :=
  av (fun _ => μ) i ∘ₗ av (fun _ => μ) j ∘ₗ LinearMap.mulRight ℝ F ∘ₗ sl2 i j
lemma an2_def (F) (i j : ι) (Z) : an2 μ F i j Z = av (fun _ => μ) i (av (fun _ => μ) j (sl2 i j Z * F)) := rfl
lemma an2_tp (F) {i j : ι} (e : i ≠ j) (a b) : an2 μ F i j (tp a b) = an μ j b (an μ i a F) := by
  rw [← an_comm μ e, an_def, ← an_sl μ e, an_def, an2_def]; congr 2; ext; simp; /-> x✝ : ι → X  ⊢ a (x✝ i) * b (x✝ j) * F x✝ = b (x✝ j) * (a (x✝ i) * F x✝) -/ ring
lemma ip_an2 (F) {i j : ι} {H} (hi : Free i H) (hj : Free j H) (Z) : ip μ (an2 μ F i j Z) H = ip μ (sl2 i j Z * H) F := by
  rw [ip_comm, ip_def, an2_def, ex_mul_av _ hi, ex_mul_av _ hj, ip_def]; congr 1; /-> ⊢ H * ((sl2 i j) Z * F) = (sl2 i j) Z * H * F -/ ring

lemma bessel (F) {i j : ι} (e : i ≠ j) (r W : X × X →ᵇ ℝ) (hr : ∀ x, 0 < r x) (hW : ∀ x, W x = (r x)⁻¹)
    {α : Type} (s : Finset α) (Z Y : α → X × X →ᵇ ℝ) :
    2 * ∑ k ∈ s, ip μ (an2 μ F i j (Z k)) (an2 μ F i j (Y k))
      - ∑ k ∈ s, ∑ l ∈ s, ov (μ.prod μ) (r * Z k) (Z l) * ip μ (an2 μ F i j (Y k)) (an2 μ F i j (Y l))
      ≤ ip μ (sl2 i j W * F) F := by
  have fi : ∀ k, Free i (an2 μ F i j (Y k)) := fun k => by rw [an2_def]; /-> k : α  ⊢ Free i ((av (fun x => μ) i) ((av (fun x => μ) j) ((sl2 i j) (Y k) * F))) -/ exact free_av _ _ _
  have fj : ∀ k, Free j (an2 μ F i j (Y k)) := fun k => by rw [an2_def]; /-> k : α  ⊢ Free j ((av (fun x => μ) i) ((av (fun x => μ) j) ((sl2 i j) (Y k) * F))) -/ exact (free_av _ _ _).av _ _
  set z := ∑ k ∈ s, sl2 i j (Z k) * an2 μ F i j (Y k) with hz
  have h1 : ∑ k ∈ s, ip μ (an2 μ F i j (Z k)) (an2 μ F i j (Y k)) = ip μ z F := by
    rw [hz, map_sum, LinearMap.sum_apply]; /-> ⊢ … = ∑ d ∈ s, ((ip μ) ((sl2 i j) (Z d) * (an2 μ F i j) (Y d))) F -/ exact sum_congr rfl fun k _ => ip_an2 μ F (fi k) (fj k) _
  have h2 : ∑ k ∈ s, ∑ l ∈ s, ov (μ.prod μ) (r * Z k) (Z l) * ip μ (an2 μ F i j (Y k)) (an2 μ F i j (Y l)) = ip μ (sl2 i j r * z) z := by
    rw [hz, mul_sum, map_sum (ip μ), LinearMap.sum_apply]; refine sum_congr rfl fun k _ => ?_
    --> k : α;  x✝ : k ∈ s
    --> ⊢ … = ((ip μ) ((sl2 i j) r * ((sl2 i j) (Z k) * (an2 μ F i j) (Y k)))) (∑ k ∈ s, (sl2 i j) (Z k) * (an2 μ F i j) (Y k))
    rw [map_sum]; refine sum_congr rfl fun l _ => ?_
    --> l : α;  x✝ : l ∈ s  ⊢ … = … ((sl2 i j) (Z l) * (an2 μ F i j) (Y l))
    have := ip_an2 μ (sl2 i j (Z l)) ((fi k).mul (fi l)) ((fj k).mul (fj l)) (r * Z k)
    --> this : ((ip μ) ((an2 μ ((sl2 i j) (Z l)) i j) (r * Z k))) ((an2 μ F i j) (Y k) * (an2 μ F i j) (Y l)) = ((ip μ) ((sl2 i j) (r * Z k) * ((an2 μ F i j) (Y k) * (an2 μ F i j) (Y l)))) ((sl2 i j) (Z l))
    rw [show an2 μ (sl2 i j (Z l)) i j (r * Z k) = ov (μ.prod μ) (r * Z k) (Z l) • 1 by
      ext x; rw [an2_def, av_av]; simp [ov_def, e]] at this
    --> this : ((ip μ) (((ov (μ.prod μ)) (r * Z k)) (Z l) • 1)) … = …
    rw [map_smul, LinearMap.smul_apply, ip_def, one_mul] at this
    --> this : ((ov (μ.prod μ)) (r * Z k)) (Z l) • (ex fun x => μ) … = …
    refine this.trans ?_; simp only [ip_def]; congr 1; ext; simp; /-> x✝ : ι → X  ⊢ r (x✝ i, x✝ j) * (Z k) (x✝ i, x✝ j) * (((an2 μ F i j) (Y k)) x✝ * ((an2 μ F i j) (Y l)) x✝) * (Z l) (x✝ i, x✝ j) = r (x✝ i, x✝ j) * ((Z k) (x✝ i, x✝ j) * ((an2 μ F i j) (Y k)) x✝) * ((Z l) (x✝ i, x✝ j) * ((an2 μ F i j) (Y l)) x✝) -/ ring
  rw [h1, h2, two_mul]; simp only [ip_def, ← map_add, ← map_sub]
  --> ⊢ (ex fun x => μ) (z * F + z * F - (sl2 i j) r * z * z) ≤ (ex fun x => μ) ((sl2 i j) W * F * F)
  refine ex_mono _ fun x => ?_
  --> x : ι → X  ⊢ (z * F + z * F - (sl2 i j) r * z * z) x ≤ ((sl2 i j) W * F * F) x
  simp only [BoundedContinuousFunction.sub_apply, BoundedContinuousFunction.add_apply, BoundedContinuousFunction.mul_apply, sl2_apply, hW]
  --> ⊢ z x * F x + z x * F x - r (x i, x j) * z x * z x ≤ (r (x i, x j))⁻¹ * F x * F x
  have := hr (x i, x j); field_simp; /-> this : 0 < r (x i, x j)  ⊢ z x * r (x i, x j) * (F x * (1 + 1) - z x * r (x i, x j)) ≤ F x ^ 2 -/ nlinarith [sq_nonneg (r (x i, x j) * z x - F x)]

structure RDM where
  γ : (X →ᵇ ℝ) →ₗ[ℝ] (X →ᵇ ℝ) →ₗ[ℝ] ℝ
  Γ : (X × X →ᵇ ℝ) →ₗ[ℝ] (X × X →ᵇ ℝ) →ₗ[ℝ] ℝ
  ρ : (X × X →ᵇ ℝ) → ℝ
  γs : ∀ a b, γ a b = γ b a
  γp : ∀ a, 0 ≤ γ a a
  γq : ∀ a, γ a a ≤ 2 * ov μ a a
  Γs : ∀ a b, Γ a b = Γ b a
  Γp : ∀ a, 0 ≤ Γ a a
  Γf : ∀ a b c d, Γ (tp a b) (tp c d) = Γ (tp b a) (tp d c)
  Q : PK fun a b : (X →ᵇ ℝ) × (X →ᵇ ℝ) => 4 * ov μ a.1 b.1 * ov μ a.2 b.2 - 2 * ov μ a.1 b.2 * ov μ a.2 b.1
    - 2 * ov μ a.1 b.1 * γ a.2 b.2 - 2 * ov μ a.2 b.2 * γ a.1 b.1 + ov μ a.2 b.1 * γ a.1 b.2 + ov μ a.1 b.2 * γ a.2 b.1
    + Γ (tp a.1 a.2) (tp b.1 b.2)
  Gs : PK fun a b : ((X →ᵇ ℝ) × (X →ᵇ ℝ)) × ℝ => a.2 * b.2 - a.2 * γ b.1.1 b.1.2 - b.2 * γ a.1.1 a.1.2
    + ov μ a.1.1 b.1.1 * γ a.1.2 b.1.2 + Γ (tp a.1.2 b.1.1) (tp a.1.1 b.1.2)
  Gt : PK fun a b : (X →ᵇ ℝ) × (X →ᵇ ℝ) => 3 * ov μ a.1 b.1 * γ a.2 b.2 - 2 * Γ (tp a.2 b.1) (tp b.2 a.1) - Γ (tp a.2 b.1) (tp a.1 b.2)
  RR : ∀ (s : Finset ℕ) (a b : ℕ → X →ᵇ ℝ), ∑ k ∈ s, ∑ l ∈ s, Γ (tp (a k) (b k) + tp (b k) (a k)) (tp (a l) (b l) + tp (b l) (a l))
    ≤ 4 * (∑ k ∈ s, ov μ (b k) (b k)) * ∑ k ∈ s, γ (a k) (a k)
  bes : ∀ (r W : X × X →ᵇ ℝ), (∀ x, 0 < r x) → (∀ x, W x = (r x)⁻¹) → ∀ (α : Type) (s : Finset α) (Z Y : α → X × X →ᵇ ℝ),
    2 * ∑ k ∈ s, Γ (Z k) (Y k) - ∑ k ∈ s, ∑ l ∈ s, ov (μ.prod μ) (r * Z k) (Z l) * Γ (Y k) (Y l) ≤ ρ W

lemma sum_off (s : Finset ι) (f : ι × ι → ℝ) : ∑ p ∈ s.offDiag, f p = ∑ i ∈ s, ∑ j ∈ s, if i = j then 0 else f (i, j) := by
  rw [show s.offDiag = (s ×ˢ s).filter (fun p => ¬ p.1 = p.2) by ext; simp [and_assoc], sum_filter, sum_product]; /-> ⊢ (∑ x ∈ s, ∑ y ∈ s, if ¬(x, y).1 = (x, y).2 then f (x, y) else 0) = … -/ simp only [ite_not]

theorem mkRDM (ψ : (ι → X) →ᵇ ℝ) (s t : Finset ι) (j k : ι) (hj : j ∉ s) (hj' : j ∉ t) (hk : k ∉ s) (hk' : k ∉ t) (e : j ≠ k)
    (fj : Free j ψ) (fk : Free k ψ) (h : Anti s ψ) (h' : Anti t ψ) (d : Disjoint s t) (n : ip μ ψ ψ = 1) :
    ∃ D : RDM μ, (∀ a b c f, D.Γ (tp a b) (tp c f) = g2 μ ψ (s ∪ t) (s ∪ t) a b c f) ∧ (∀ a b, D.γ a b = g1 μ ψ (s ∪ t) a b) ∧ ∀ W, D.ρ W = ∑ p ∈ (s ∪ t).offDiag, ip μ (sl2 p.1 p.2 W * ψ) ψ := by
  obtain ⟨γ, hγ⟩ : ∃ γ : (X →ᵇ ℝ) →ₗ[ℝ] (X →ᵇ ℝ) →ₗ[ℝ] ℝ, ∀ a b, γ a b = g1 μ ψ (s ∪ t) a b :=
    ⟨∑ i ∈ s ∪ t, (ip μ).compl₁₂ ((an μ i).flip ψ) ((an μ i).flip ψ), fun a b => by simp only [LinearMap.sum_apply]; /-> a b : X →ᵇ ℝ  ⊢ ∑ d ∈ s ∪ t, (((ip μ).compl₁₂ ((an μ d).flip ψ) ((an μ d).flip ψ)) a) b = g1 μ ψ (s ∪ t) a b -/ rfl⟩
  obtain ⟨Γ, hΓ⟩ : ∃ Γ : (X × X →ᵇ ℝ) →ₗ[ℝ] (X × X →ᵇ ℝ) →ₗ[ℝ] ℝ, ∀ a b, Γ a b = ∑ p ∈ (s ∪ t).offDiag, ip μ (an2 μ ψ p.1 p.2 a) (an2 μ ψ p.1 p.2 b) :=
    ⟨∑ p ∈ (s ∪ t).offDiag, (ip μ).compl₁₂ (an2 μ ψ p.1 p.2) (an2 μ ψ p.1 p.2), fun a b => by simp only [LinearMap.sum_apply]; /-> a b : X × X →ᵇ ℝ  ⊢ ∑ d ∈ (s ∪ t).offDiag, (((ip μ).compl₁₂ (an2 μ ψ d.1 d.2) (an2 μ ψ d.1 d.2)) a) b = ∑ p ∈ (s ∪ t).offDiag, ((ip μ) ((an2 μ ψ p.1 p.2) a)) ((an2 μ ψ p.1 p.2) b) -/ rfl⟩
  have e1 : ∀ a b, γ a b = g1 μ ψ s a b + g1 μ ψ t a b := fun a b => by rw [hγ]; /-> a b : X →ᵇ ℝ  ⊢ g1 μ ψ (s ∪ t) a b = g1 μ ψ s a b + g1 μ ψ t a b -/ exact sum_union d
  have e2 : ∀ a b c f, Γ (tp a b) (tp c f) = g2 μ ψ (s ∪ t) (s ∪ t) a b c f := fun a b c f => by
    --> a b c f : X →ᵇ ℝ  ⊢ (Γ ((tp a) b)) ((tp c) f) = g2 μ ψ (s ∪ t) (s ∪ t) a b c f
    rw [hΓ, sum_off]; refine sum_congr rfl fun i _ => sum_congr rfl fun j _ => ?_
    --> hj : j✝ ∉ s;  hj' : j✝ ∉ t;  e : j✝ ≠ k;  fj : Free j✝ ψ;  i : ι;  x✝¹ : i ∈ s ∪ t;  x✝ : j ∈ s ∪ t
    --> ⊢ (if i = j then 0 else ((ip μ) ((an2 μ ψ (i, j).1 (i, j).2) ((tp a) b))) ((an2 μ ψ (i, j).1 (i, j).2) ((tp c) f))) = if i = j then 0 else ((ip μ) (((an μ j) b) (((an μ i) a) ψ))) (((an μ j) f) (((an μ i) c) ψ))
    split_ifs with e; rfl; /-> e : ¬i = j  ⊢ ((ip μ) ((an2 μ ψ (i, j).1 (i, j).2) ((tp a) b))) ((an2 μ ψ (i, j).1 (i, j).2) ((tp c) f)) = ((ip μ) (((an μ j) b) (((an μ i) a) ψ))) (((an μ j) f) (((an μ i) c) ψ)) -/ simp only [an2_tp μ ψ e]
  have e3 : ∀ a b c f, Γ (tp a b) (tp c f) = g2 μ ψ s s a b c f + g2 μ ψ t s a b c f + (g2 μ ψ s t a b c f + g2 μ ψ t t a b c f) := fun a b c f => by
    --> a b c f : X →ᵇ ℝ
    --> ⊢ (Γ ((tp a) b)) ((tp c) f) = g2 μ ψ s s a b c f + g2 μ ψ t s a b c f + (g2 μ ψ s t a b c f + g2 μ ψ t t a b c f)
    simp only [e2, g2, sum_union d, sum_add_distrib]; ring
  have d1 : ∀ i ∈ s, i ∉ t := fun i hi => disjoint_left.1 d hi
  have d2 : ∀ i ∈ t, i ∉ s := fun i hi => disjoint_right.1 d hi
  have gp : ∀ s a, 0 ≤ g1 μ ψ s a a := fun s a => sum_nonneg fun _ _ => ip_nn _ _
  refine ⟨⟨γ, Γ, fun W => ∑ p ∈ (s ∪ t).offDiag, ip μ (sl2 p.1 p.2 W * ψ) ψ, ?_, ?_, ?_, ?_, ?_, ?_, ?_, ?_, ?_, ?_, ?_⟩, e2, hγ, fun _ => rfl⟩
  --> ⊢ ∀ (a b : X →ᵇ ℝ), (γ a) b = (γ b) a
  · intro a b; /-> a b : X →ᵇ ℝ -/ rw [hγ, hγ, g1_comm]
  --> ⊢ ∀ (a : X →ᵇ ℝ), 0 ≤ (γ a) a
  · intro a; rw [hγ]; /-> a : X →ᵇ ℝ  ⊢ 0 ≤ g1 μ ψ (s ∪ t) a a -/ exact gp _ _
  --> ⊢ ∀ (a : X →ᵇ ℝ), (γ a) a ≤ 2 * ((ov μ) a) a
  · intro a
    --> a : X →ᵇ ℝ
    have h1 := (pauliA μ hj id (fun _ => ψ) (fun _ => fj) fun _ => h).diag a
    --> h1 : 0 ≤ ((ov μ) (id a)) (id a) * ((ip μ) ψ) ψ - ∑ i ∈ s, ((ip μ) (((an μ i) (id a)) ψ)) (((an μ i) (id a)) ψ)
    have h2 := (pauliA μ hj' id (fun _ => ψ) (fun _ => fj) fun _ => h').diag a
    --> h2 : 0 ≤ ((ov μ) (id a)) (id a) * ((ip μ) ψ) ψ - ∑ i ∈ t, ((ip μ) (((an μ i) (id a)) ψ)) (((an μ i) (id a)) ψ)
    simp only [id, n] at h1 h2; rw [e1, g1, g1]; /-> h1 : 0 ≤ ((ov μ) a) a * 1 - ∑ x ∈ s, ((ip μ) (((an μ x) a) ψ)) (((an μ x) a) ψ);  h2 : 0 ≤ ((ov μ) a) a * 1 - ∑ x ∈ t, ((ip μ) (((an μ x) a) ψ)) (((an μ x) a) ψ)  ⊢ ∑ i ∈ s, ((ip μ) (((an μ i) a) ψ)) (((an μ i) a) ψ) + ∑ i ∈ t, ((ip μ) (((an μ i) a) ψ)) (((an μ i) a) ψ) ≤ 2 * ((ov μ) a) a -/ linarith
  --> ⊢ ∀ (a b : X × X →ᵇ ℝ), (Γ a) b = (Γ b) a
  · intro a b; simp only [hΓ]; /-> a b : X × X →ᵇ ℝ  ⊢ ∑ p ∈ (s ∪ t).offDiag, ((ip μ) ((an2 μ ψ p.1 p.2) a)) ((an2 μ ψ p.1 p.2) b) = ∑ p ∈ (s ∪ t).offDiag, ((ip μ) ((an2 μ ψ p.1 p.2) b)) ((an2 μ ψ p.1 p.2) a) -/ exact sum_congr rfl fun _ _ => ip_comm _ _ _
  --> ⊢ ∀ (a : X × X →ᵇ ℝ), 0 ≤ (Γ a) a
  · intro a; rw [hΓ]; /-> a : X × X →ᵇ ℝ  ⊢ 0 ≤ ∑ p ∈ (s ∪ t).offDiag, ((ip μ) ((an2 μ ψ p.1 p.2) a)) ((an2 μ ψ p.1 p.2) a) -/ exact sum_nonneg fun _ _ => ip_nn _ _
  --> ⊢ ∀ (a b c d : X →ᵇ ℝ), (Γ ((tp a) b)) ((tp c) d) = (Γ ((tp b) a)) ((tp d) c)
  · intro a b c f; /-> a b c f : X →ᵇ ℝ  ⊢ (Γ ((tp a) b)) ((tp c) f) = (Γ ((tp b) a)) ((tp f) c) -/ rw [e2, e2, g2_flip]
  --> ⊢ PK fun a b => 4 * ((ov μ) a.1) b.1 * ((ov μ) a.2) b.2 - 2 * ((ov μ) a.1) b.2 * ((ov μ) a.2) b.1 - 2 * ((ov μ) a.1) b.1 * (γ a.2) b.2 - 2 * ((ov μ) a.2) b.2 * (γ a.1) b.1 + ((ov μ) a.2) b.1 * (γ a.1) b.2 + ((ov μ) a.1) b.2 * (γ a.2) b.1 + (Γ ((tp a.1) a.2)) ((tp b.1) b.2)
  · refine ((((pk_Qo μ hj hj' hk hk' e fj fk h h' d1).add (pk_Qo μ hj' hj hk' hk e fj fk h' h d2)).add
      (pk_Qs μ hj hk e fj fk h)).add (pk_Qs μ hj' hk' e fj fk h')).congr fun a b => ?_
    --> a b : (X →ᵇ ℝ) × (X →ᵇ ℝ)  ⊢ (long)
    simp only [e1, e3, n, g1_comm μ ψ _ b.1, g1_comm μ ψ _ b.2, g2_comm μ ψ _ _ b.1, ov_comm μ b.1]; ring
  --> ⊢ PK fun a b => a.2 * b.2 - a.2 * (γ b.1.1) b.1.2 - b.2 * (γ a.1.1) a.1.2 + ((ov μ) a.1.1) b.1.1 * (γ a.1.2) b.1.2 + (Γ ((tp a.1.2) b.1.1)) ((tp a.1.1) b.1.2)
  · refine (pk_ip μ fun a : ((X →ᵇ ℝ) × (X →ᵇ ℝ)) × ℝ => Ee μ (s ∪ t) a.1.1 a.1.2 ψ - a.2 • ψ).congr fun a b => ?_
    --> a b : ((X →ᵇ ℝ) × (X →ᵇ ℝ)) × ℝ
    --> ⊢ ((ip μ) (Ee μ (s ∪ t) a.1.1 a.1.2 ψ - a.2 • ψ)) (Ee μ (s ∪ t) b.1.1 b.1.2 ψ - b.2 • ψ) = …
    simp only [map_sub, map_smul, LinearMap.sub_apply, LinearMap.smul_apply, smul_eq_mul]
    --> ⊢ ((ip μ) (Ee μ (s ∪ t) a.1.1 a.1.2 ψ)) (Ee μ (s ∪ t) b.1.1 b.1.2 ψ) - a.2 * ((ip μ) ψ) (Ee μ (s ∪ t) b.1.1 b.1.2 ψ) - b.2 * (((ip μ) (Ee μ (s ∪ t) a.1.1 a.1.2 ψ)) ψ - a.2 * ((ip μ) ψ) ψ) = …
    rw [ip_EE, ip_comm μ (Ee μ _ _ _ _) ψ, ip_Ee, ip_Ee, inter_self]; simp only [hγ, e2, g1, n]; ring
  --> ⊢ PK fun a b => 3 * ((ov μ) a.1) b.1 * (γ a.2) b.2 - 2 * (Γ ((tp a.2) b.1)) ((tp b.2) a.1) - (Γ ((tp a.2) b.1)) ((tp a.1) b.2)
  · refine ((((pk_flip μ hj fj h d2).add (pk_flip μ hj' fj h' d1)).smul zero_le_two).add
      (pk_ip μ fun a : (X →ᵇ ℝ) × (X →ᵇ ℝ) => Ee μ s a.1 a.2 ψ - Ee μ t a.1 a.2 ψ)).congr fun a b => ?_
    --> a b : (X →ᵇ ℝ) × (X →ᵇ ℝ)
    --> ⊢ 2 * (((ov μ) a.1) b.1 * g1 μ ψ t a.2 b.2 - g2 μ ψ t s a.2 b.1 b.2 a.1 + (((ov μ) a.1) b.1 * g1 μ ψ s a.2 b.2 - g2 μ ψ s t a.2 b.1 b.2 a.1)) + ((ip μ) (Ee μ s a.1 a.2 ψ - Ee μ t a.1 a.2 ψ)) (Ee μ s b.1 b.2 ψ - Ee μ t b.1 b.2 ψ) = …
    have z : ∀ a b, g1 μ ψ ∅ a b = 0 := fun _ _ => sum_empty
    simp only [map_sub, LinearMap.sub_apply, ip_EE, inter_self, disjoint_iff_inter_eq_empty.1 d, disjoint_iff_inter_eq_empty.1 d.symm,
      e1, e3, z, g2_anti μ ψ h a.2 b.1 b.2, g2_anti μ ψ h' a.2 b.1 b.2]; ring
  --> ⊢ ∀ (s : Finset ℕ) (a b : ℕ → X →ᵇ ℝ), ∑ k ∈ s, ∑ l ∈ s, (Γ ((tp (a k)) (b k) + (tp (b k)) (a k))) ((tp (a l)) (b l) + (tp (b l)) (a l)) ≤ (4 * ∑ k ∈ s, ((ov μ) (b k)) (b k)) * ∑ k ∈ s, (γ (a k)) (a k)
  · intro u a b
    --> u : Finset ℕ;  a b : ℕ → X →ᵇ ℝ
    --> ⊢ ∑ k ∈ u, ∑ l ∈ u, … ≤ (4 * ∑ k ∈ u, ((ov μ) (b k)) (b k)) * ∑ k ∈ u, (γ (a k)) (a k)
    have pk : ∀ s t : Finset ι, (∀ i ∈ s, i ∉ t) → PK fun a b : (X →ᵇ ℝ) × (X →ᵇ ℝ) => g2 μ ψ s t a.1 a.2 b.1 b.2 := fun s t d => by
      --> hj : j ∉ s✝;  hj' : j ∉ t✝;  hk : k ∉ s✝;  hk' : k ∉ t✝;  h : Anti s✝ ψ;  h' : Anti t✝ ψ
      --> d✝ : Disjoint s✝ t✝;  hγ : ∀ (a b : X →ᵇ ℝ), (γ a) b = g1 μ ψ (s✝ ∪ t✝) a b
      --> hΓ : ∀ (a b : X × X →ᵇ ℝ), (Γ a) b = ∑ p ∈ (s✝ ∪ t✝).offDiag, ((ip μ) ((an2 μ ψ p.1 p.2) a)) ((an2 μ ψ p.1 p.2) b)
      --> e1 : ∀ (a b : X →ᵇ ℝ), (γ a) b = g1 μ ψ s✝ a b + g1 μ ψ t✝ a b
      --> e2 : ∀ (a b c f : X →ᵇ ℝ), (Γ ((tp a) b)) ((tp c) f) = g2 μ ψ (s✝ ∪ t✝) (s✝ ∪ t✝) a b c f
      --> e3 : ∀ (a b c f : X →ᵇ ℝ), (Γ ((tp a) b)) ((tp c) f) = g2 μ ψ s✝ s✝ a b c f + g2 μ ψ t✝ s✝ a b c f + (g2 μ ψ s✝ t✝ a b c f + g2 μ ψ t✝ t✝ a b c f)
      --> d1 : ∀ i ∈ s✝, i ∉ t✝;  d2 : ∀ i ∈ t✝, i ∉ s✝;  d : ∀ i ∈ s, i ∉ t
      --> ⊢ PK fun a b => g2 μ ψ s t a.1 a.2 b.1 b.2
      simp only [g2_disj μ ψ d]; /-> ⊢ PK fun a b => ∑ i ∈ s, ∑ j ∈ t, ((ip μ) (((an μ j) a.2) (((an μ i) a.1) ψ))) (((an μ j) b.2) (((an μ i) b.1) ψ)) -/ exact PK.sum _ fun i _ => PK.sum _ fun j _ => pk_ip μ _
    have cs : ∀ s t : Finset ι, j ∉ t → Anti t ψ → (∀ i ∈ s, i ∉ t) → ∑ k ∈ u, ∑ l ∈ u, g2 μ ψ s t (a k) (b k) (a l) (b l) ≤
        (∑ k ∈ u, ov μ (b k) (b k)) * ∑ k ∈ u, g1 μ ψ s (a k) (a k) := fun s t hj h d =>
      ((pk s t d).comp fun k => (a k, b k)).cs u _ _ (fun _ => ov_nn _ _) (fun _ => gp _ _)
        fun k => sub_nonneg.1 ((pk_flip μ hj fj h d).diag (b k, a k))
    have c1 := cs s t hj' h' d1
    --> c1 : ∑ k ∈ u, ∑ l ∈ u, g2 μ ψ s t (a k) (b k) (a l) (b l) ≤ (∑ k ∈ u, ((ov μ) (b k)) (b k)) * ∑ k ∈ u, g1 μ ψ s (a k) (a k)
    have c2 := cs t s hj h d2
    --> c2 : ∑ k ∈ u, ∑ l ∈ u, g2 μ ψ t s (a k) (b k) (a l) (b l) ≤ (∑ k ∈ u, ((ov μ) (b k)) (b k)) * ∑ k ∈ u, g1 μ ψ t (a k) (a k)
    have c3 := pk s t d1 (ℕ × Bool) (u ×ˢ univ) (fun p => if p.2 then (a p.1, b p.1) else (b p.1, a p.1)) (fun p => if p.2 then 1 else -1)
    --> c3 : 0 ≤ ∑ i ∈ u ×ˢ univ, ∑ j ∈ u ×ˢ univ, (if i.2 = true then 1 else -1) * (fun a b => g2 μ ψ s t a.1 a.2 b.1 b.2) (if i.2 = true then (a i.1, b i.1) else (b i.1, a i.1)) (if j.2 = true then (a j.1, b j.1) else (b j.1, a j.1)) * if j.2 = true then 1 else -1
    simp [sum_product, sum_add_distrib, g2_flip μ ψ s t (b _) (a _) (b _)] at c3
    --> c3 : 0 ≤ ∑ x ∈ u, ∑ x_1 ∈ u, g2 μ ψ s t (a x) (b x) (a x_1) (b x_1) + -∑ x ∈ u, ∑ x_1 ∈ u, g2 μ ψ s t (b x) (a x) (a x_1) (b x_1) + (∑ x ∈ u, ∑ x_1 ∈ u, g2 μ ψ t s (a x) (b x) (a x_1) (b x_1) + -∑ x ∈ u, ∑ x_1 ∈ u, g2 μ ψ s t (a x) (b x) (b x_1) (a x_1))
    have : ∀ k l, Γ (tp (a k) (b k) + tp (b k) (a k)) (tp (a l) (b l) + tp (b l) (a l)) = 2 * (g2 μ ψ s t (a k) (b k) (a l) (b l)
        + g2 μ ψ t s (a k) (b k) (a l) (b l) + g2 μ ψ s t (a k) (b k) (b l) (a l) + g2 μ ψ s t (b k) (a k) (a l) (b l)) := fun k l => by
      --> hk : k✝ ∉ s;  hk' : k✝ ∉ t;  e : j ≠ k✝;  fk : Free k✝ ψ;  k l : ℕ
      --> ⊢ … = 2 * (g2 μ ψ s t (a k) (b k) (a l) (b l) + g2 μ ψ t s (a k) (b k) (a l) (b l) + g2 μ ψ s t (a k) (b k) (b l) (a l) + g2 μ ψ s t (b k) (a k) (a l) (b l))
      simp only [map_add, LinearMap.add_apply, e3, g2_anti μ ψ h _ _ (b l), g2_anti μ ψ h' _ _ (b l)]
      linarith [g2_flip μ ψ s t (a k) (b k) (a l) (b l), g2_flip μ ψ s t (a k) (b k) (b l) (a l), g2_flip μ ψ s t (b k) (a k) (a l) (b l), g2_flip μ ψ s t (b k) (a k) (b l) (a l)]
    simp only [this, e1, ← mul_sum, sum_add_distrib]; /-> ⊢ 2 * (∑ x ∈ u, ∑ x_1 ∈ u, g2 μ ψ s t (a x) (b x) (a x_1) (b x_1) + ∑ x ∈ u, ∑ x_1 ∈ u, g2 μ ψ t s (a x) (b x) (a x_1) (b x_1) + ∑ x ∈ u, ∑ x_1 ∈ u, g2 μ ψ s t (a x) (b x) (b x_1) (a x_1) + ∑ x ∈ u, ∑ x_1 ∈ u, g2 μ ψ s t (b x) (a x) (a x_1) (b x_1)) ≤ (4 * ∑ k ∈ u, ((ov μ) (b k)) (b k)) * (∑ x ∈ u, g1 μ ψ s (a x) (a x) + ∑ x ∈ u, g1 μ ψ t (a x) (a x)) -/ linarith
  --> ⊢ ∀ (r W : X × X →ᵇ ℝ), (∀ (x : X × X), 0 < r x) → (∀ (x : X × X), W x = (r x)⁻¹) → ∀ (α : Type) (s_1 : Finset α) (Z Y : α → X × X →ᵇ ℝ), 2 * ∑ k ∈ s_1, (Γ (Z k)) (Y k) - ∑ k ∈ s_1, ∑ l ∈ s_1, ((ov (μ.prod μ)) (r * Z k)) (Z l) * (Γ (Y k)) (Y l) ≤ …
  · intro r W hr hW α u Z Y
    --> r W : X × X →ᵇ ℝ;  hr : ∀ (x : X × X), 0 < r x;  hW : ∀ (x : X × X), W x = (r x)⁻¹;  α : Type
    --> u : Finset α;  Z Y : α → X × X →ᵇ ℝ  ⊢ 2 * ∑ k ∈ u, (Γ (Z k)) (Y k) - ∑ k ∈ u, ∑ l ∈ u, … ≤ …
    refine le_trans (le_of_eq ?_) (sum_le_sum fun p hp => bessel μ ψ (mem_offDiag.1 hp).2.2 r W hr hW u Z Y)
    --> ⊢ … = ∑ i ∈ (s ∪ t).offDiag, (2 * ∑ k ∈ u, ((ip μ) ((an2 μ ψ i.1 i.2) (Z k))) ((an2 μ ψ i.1 i.2) (Y k)) - ∑ k ∈ u, ∑ l ∈ u, ((ov (μ.prod μ)) (r * Z k)) (Z l) * ((ip μ) ((an2 μ ψ i.1 i.2) (Y k))) ((an2 μ ψ i.1 i.2) (Y l)))
    simp only [hΓ, mul_sum, sum_sub_distrib]
    rw [sum_comm]; congr 1
    --> ⊢ ∑ x ∈ u, ∑ x_1 ∈ u, ∑ i ∈ (s ∪ t).offDiag, ((ov (μ.prod μ)) (r * Z x)) (Z x_1) * ((ip μ) ((an2 μ ψ i.1 i.2) (Y x))) ((an2 μ ψ i.1 i.2) (Y x_1)) = ∑ x ∈ (s ∪ t).offDiag, ∑ k ∈ u, ∑ l ∈ u, ((ov (μ.prod μ)) (r * Z k)) (Z l) * ((ip μ) ((an2 μ ψ x.1 x.2) (Y k))) ((an2 μ ψ x.1 x.2) (Y l))
    rw [sum_comm (s := (s ∪ t).offDiag)]; /-> ⊢ … = ∑ y ∈ u, ∑ x ∈ (s ∪ t).offDiag, ∑ l ∈ u, ((ov (μ.prod μ)) (r * Z y)) (Z l) * ((ip μ) ((an2 μ ψ x.1 x.2) (Y y))) ((an2 μ ψ x.1 x.2) (Y l)) -/ exact sum_congr rfl fun _ _ => sum_comm
end

lemma anti_sum (s : Finset ℕ) {A B : ℕ → ℕ → ℝ} (a : ∀ p q, A p q = -A q p) (b : ∀ p q, B p q = B q p) : ∑ p ∈ s, ∑ q ∈ s, A p q * B p q = 0 := by
  have : ∑ p ∈ s, ∑ q ∈ s, A p q * B p q = -∑ p ∈ s, ∑ q ∈ s, A p q * B p q := by
    simp only [← sum_neg_distrib]; rw [sum_comm]; /-> ⊢ ∑ y ∈ s, ∑ x ∈ s, A x y * B x y = ∑ x ∈ s, ∑ x_1 ∈ s, -(A x x_1 * B x x_1) -/ exact sum_congr rfl fun p _ => sum_congr rfl fun q _ => by rw [a, b]; /-> p : ℕ;  x✝¹ : p ∈ s;  q : ℕ;  x✝ : q ∈ s  ⊢ -A p q * B p q = -(A p q * B p q) -/ ring
  linarith

lemma rpa {ι X : Type} [Fintype ι] [DecidableEq ι] [MetricSpace X] [SecondCountableTopology X] [MeasurableSpace X] [BorelSpace X]
    (μ : Measure X) [IsProbabilityMeasure μ] (ψ O : (ι → X) →ᵇ ℝ) (u : Finset ι) (r s : Finset ℕ) (V f : ℕ → X →ᵇ ℝ) (k : ℕ → ℝ) (K : ℕ → ℕ → ℝ)
    (A : ℕ → ℕ → ℕ → ℝ) (hA : ∀ m p q, A m p q = -A m q p)
    (h : ∀ x (o : ℕ → ℝ), 2 * ∑ m ∈ r, (∑ i ∈ u, V m (x i) - k m) * ψ x * o m ≤ O x * ψ x + ∑ m ∈ r, ∑ n ∈ r, K m n * (o m * o n)) :
    2 * ∑ m ∈ r, ∑ p ∈ s, ∑ q ∈ s, A m p q * g1 μ ψ u (V m * f p) (f q) ≤ ip μ O ψ + ∑ m ∈ r, ∑ n ∈ r, K m n *
      ∑ p ∈ s, ∑ q ∈ s, A m p q * ∑ a ∈ s, ∑ b ∈ s, A n a b * (ov μ (f p) (f a) * g1 μ ψ u (f q) (f b) + g2 μ ψ u u (f q) (f a) (f p) (f b)) := by
  obtain ⟨o, ho⟩ : ∃ o : ℕ → (ι → X) →ᵇ ℝ, ∀ m G, ip μ G (o m) = ∑ p ∈ s, ∑ q ∈ s, A m p q * ip μ G (Ee μ u (f p) (f q) ψ) :=
    ⟨fun m => ∑ p ∈ s, ∑ q ∈ s, A m p q • Ee μ u (f p) (f q) ψ, fun m G => by simp only [map_sum, map_smul, smul_eq_mul]⟩
  have H := ex_mono (fun _ => μ) (F := (2 : ℝ) • ∑ m ∈ r, (∑ i ∈ u, sl i (V m) * ψ - k m • ψ) * o m) (G := O * ψ + ∑ m ∈ r, ∑ n ∈ r, K m n • (o m * o n)) fun x => by
    --> x : ι → X
    --> ⊢ (2 • ∑ m ∈ r, (∑ i ∈ u, (sl i) (V m) * ψ - k m • ψ) * o m) x ≤ (O * ψ + ∑ m ∈ r, ∑ n ∈ r, K m n • (o m * o n)) x
    simpa only [BoundedContinuousFunction.add_apply, BoundedContinuousFunction.sub_apply, BoundedContinuousFunction.sum_apply, BoundedContinuousFunction.smul_apply,
      BoundedContinuousFunction.mul_apply, smul_eq_mul, sl_apply, sub_mul, sum_mul] using h x fun m => o m x
  --> H : (ex fun x => μ) (2 • ∑ m ∈ r, (∑ i ∈ u, (sl i) (V m) * ψ - k m • ψ) * o m) ≤ (ex fun x => μ) (O * ψ + ∑ m ∈ r, ∑ n ∈ r, K m n • (o m * o n))
  simp only [map_add, map_sum, map_smul, ← ip_def, smul_eq_mul] at H
  --> H : 2 * ∑ x ∈ r, ((ip μ) (∑ i ∈ u, (sl i) (V x) * ψ - k x • ψ)) (o x) ≤ ((ip μ) O) ψ + ∑ x ∈ r, ∑ x_1 ∈ r, K x x_1 * ((ip μ) (o x)) (o x_1)
  have a : ∀ m, ip μ (∑ i ∈ u, sl i (V m) * ψ - k m • ψ) (o m) = ∑ p ∈ s, ∑ q ∈ s, A m p q * g1 μ ψ u (V m * f p) (f q) := fun m => by
    --> m : ℕ
    --> ⊢ ((ip μ) (∑ i ∈ u, (sl i) (V m) * ψ - k m • ψ)) (o m) = ∑ p ∈ s, ∑ q ∈ s, A m p q * g1 μ ψ u (V m * f p) (f q)
    rw [ho, ← sub_eq_zero]; simp only [← sum_sub_distrib, ← mul_sub]; refine anti_sum s (hA m) fun p q => ?_
    --> p q : ℕ
    --> ⊢ … (Ee μ u (f p) (f q) ψ) - g1 μ ψ u (V m * f p) (f q) = ((ip μ) (∑ i ∈ u, (sl i) (V m) * ψ - k m • ψ)) (Ee μ u (f q) (f p) ψ) - g1 μ ψ u (V m * f q) (f p)
    simp only [ip_Ee, g1, ← sum_sub_distrib]; refine sum_congr rfl fun i hi => ?_
    --> i : ι;  hi : i ∈ u
    --> ⊢ ((ip μ) (((an μ i) (f p)) …)) (((an μ i) (f q)) ψ) - ((ip μ) (((an μ i) (V m * f p)) ψ)) (((an μ i) (f q)) ψ) = ((ip μ) (((an μ i) (f q)) …)) (((an μ i) (f p)) ψ) - ((ip μ) (((an μ i) (V m * f q)) ψ)) (((an μ i) (f p)) ψ)
    have e : ∀ a b, ip μ (an μ i a (∑ i ∈ u, sl i (V m) * ψ - k m • ψ)) (an μ i b ψ) - ip μ (an μ i (V m * a) ψ) (an μ i b ψ)
        = ∑ j ∈ u.erase i, ip μ (sl j (V m) * an μ i a ψ) (an μ i b ψ) - k m * ip μ (an μ i a ψ) (an μ i b ψ) := fun a b => by
      --> a b : X →ᵇ ℝ
      --> ⊢ ((ip μ) (((an μ i) a) …)) (((an μ i) b) ψ) - ((ip μ) (((an μ i) (V m * a)) ψ)) (((an μ i) b) ψ) = ∑ j ∈ u.erase i, ((ip μ) ((sl j) (V m) * ((an μ i) a) ψ)) (((an μ i) b) ψ) - k m * ((ip μ) (((an μ i) a) ψ)) (((an μ i) b) ψ)
      simp only [map_sub, map_sum, map_smul, LinearMap.sub_apply, LinearMap.sum_apply, LinearMap.smul_apply, smul_eq_mul]
      --> ⊢ ∑ d ∈ u, ((ip μ) (((an μ i) a) ((sl d) (V m) * ψ))) (((an μ i) b) ψ) - … - ((ip μ) (((an μ i) (V m * a)) ψ)) (((an μ i) b) ψ) = ∑ j ∈ u.erase i, ((ip μ) ((sl j) (V m) * ((an μ i) a) ψ)) (((an μ i) b) ψ) - k m * ((ip μ) (((an μ i) a) ψ)) (((an μ i) b) ψ)
      rw [← add_sum_erase _ _ hi, sum_congr rfl fun j hj => by rw [an_sl μ (ne_of_mem_erase hj)],
        show an μ i a (sl i (V m) * ψ) = an μ i (V m * a) ψ by rw [an_def, an_def, sl_mul]; congr 1; ring]; /-> ⊢ … + … - … - ((ip μ) (((an μ i) (V m * a)) ψ)) (((an μ i) b) ψ) = ∑ j ∈ u.erase i, ((ip μ) ((sl j) (V m) * ((an μ i) a) ψ)) (((an μ i) b) ψ) - k m * ((ip μ) (((an μ i) a) ψ)) (((an μ i) b) ψ) -/ ring
    rw [e, e, ip_comm μ (an μ i (f p) ψ)]; /-> ⊢ ∑ j ∈ u.erase i, ((ip μ) ((sl j) (V m) * ((an μ i) (f p)) ψ)) (((an μ i) (f q)) ψ) - k m * ((ip μ) (((an μ i) (f q)) ψ)) (((an μ i) (f p)) ψ) = ∑ j ∈ u.erase i, ((ip μ) ((sl j) (V m) * ((an μ i) (f q)) ψ)) (((an μ i) (f p)) ψ) - k m * ((ip μ) (((an μ i) (f q)) ψ)) (((an μ i) (f p)) ψ) -/ simp only [ip_def, mul_right_comm _ (an μ i (f p) ψ)]
  have b : ∀ m n, ip μ (o m) (o n) = ∑ p ∈ s, ∑ q ∈ s, A m p q * ip μ (Ee μ u (f p) (f q) ψ) (o n) := fun m n => by rw [ip_comm, ho]; /-> m n : ℕ  ⊢ ∑ p ∈ s, ∑ q ∈ s, A m p q * ((ip μ) (o n)) (Ee μ u (f p) (f q) ψ) = ∑ p ∈ s, ∑ q ∈ s, A m p q * ((ip μ) (Ee μ u (f p) (f q) ψ)) (o n) -/ simp only [ip_comm μ (o n)]
  simp only [a, b] at H; /-> H : 2 * ∑ x ∈ r, ∑ p ∈ s, ∑ q ∈ s, A x p q * g1 μ ψ u (V x * f p) (f q) ≤ ((ip μ) O) ψ + ∑ x ∈ r, ∑ x_1 ∈ r, K x x_1 * ∑ p ∈ s, ∑ q ∈ s, A x p q * ((ip μ) (Ee μ u (f p) (f q) ψ)) (o x_1) -/ simpa only [ho, ip_EE, inter_self] using H

abbrev SF := SchwartzMap Space ℝ
abbrev Cf := Fin 12 → Space

lemma ex_wt : ∃ c : ℝ, 0 < c ∧ ∫ x : Space, (c / (1 + ‖x‖) ^ 2) ^ 2 = 1 := by
  have i : Integrable fun x : Space => (1 / (1 + ‖x‖) ^ 2) ^ 2 := by
    refine (integrable_one_add_norm (E := Space) (μ := volume) (r := 4) (by simp; norm_num)).congr (ae_of_all _ fun x => ?_)
    --> x : Space  ⊢ (fun x => (1 + ‖x‖) ^ (-4)) x = (fun x => (1 / (1 + ‖x‖) ^ 2) ^ 2) x
    dsimp only; rw [Real.rpow_neg (by positivity)]; norm_cast; /-> ⊢ ((1 + ‖x‖) ^ 4)⁻¹ = (1 / (1 + ‖x‖) ^ 2) ^ 2 -/ field_simp
  have p : 0 < ∫ x : Space, (1 / (1 + ‖x‖) ^ 2) ^ 2 :=
    integral_pos_of_integrable_nonneg_nonzero (x := 0) (by fun_prop (disch := intro x; positivity)) i (fun x => sq_nonneg _) (by simp)
  refine ⟨√(∫ x : Space, (1 / (1 + ‖x‖) ^ 2) ^ 2)⁻¹, by positivity, ?_⟩
  --> ⊢ ∫ (x : Space), (√(∫ (x : Space), (1 / (1 + ‖x‖) ^ 2) ^ 2)⁻¹ / (1 + ‖x‖) ^ 2) ^ 2 = 1
  simp_rw [div_eq_mul_one_div (√_), mul_pow]
  --> ⊢ ∫ (x : Space), √(∫ (x : Space), (1 / (1 + ‖x‖) ^ 2) ^ 2)⁻¹ ^ 2 * (1 / (1 + ‖x‖) ^ 2) ^ 2 = 1
  rw [integral_const_mul, Real.sq_sqrt (by positivity), inv_mul_cancel₀ p.ne']

def wt (x : Space) : ℝ := ex_wt.choose / (1 + ‖x‖) ^ 2
lemma wt_pos (x) : 0 < wt x := div_pos ex_wt.choose_spec.1 (by positivity)
@[fun_prop] lemma wt_cont : Continuous wt := by unfold wt; /-> ⊢ Continuous fun x => ex_wt.choose / (1 + ‖x‖) ^ 2 -/ fun_prop (disch := intro x; /-> x : Space  ⊢ (1 + ‖x‖) ^ 2 ≠ 0 -/ positivity)
lemma wt_int : ∫ x, wt x ^ 2 = 1 := ex_wt.choose_spec.2
lemma wt_ible : Integrable fun x => wt x ^ 2 := integrable_of_integral_eq_one wt_int
def mu : Measure Space := volume.withDensity fun x => ENNReal.ofReal (wt x ^ 2)
lemma mu_apply {s} (hs : MeasurableSet s) : mu s = ENNReal.ofReal (∫ x in s, wt x ^ 2) := by
  rw [mu, withDensity_apply _ hs, ofReal_integral_eq_lintegral_ofReal wt_ible.restrict (ae_of_all _ fun _ => sq_nonneg _)]
instance : IsProbabilityMeasure mu := ⟨by simp [mu_apply, wt_int]⟩
lemma int_mu (f : Space → ℝ) : ∫ x, f x ∂mu = ∫ x, wt x ^ 2 * f x := …  -- left out, as it's much like another proof

lemma int_mus (f : Cf → ℝ) : ∫ x : Fin 12 ⊕ Bool → Space, f (x ∘ Sum.inl) ∂(Measure.pi fun _ => mu) = ∫ x, (∏ i, wt (x i)) ^ 2 * f x := by
  have h := (measurePreserving_sumPiEquivProdPi fun _ : Fin 12 ⊕ Bool => mu).integral_comp' fun p => f p.1
  --> h : (∫ (x : Fin 12 ⊕ Bool → Space), f ((MeasurableEquiv.sumPiEquivProdPi fun x => Space) x).1 ∂Measure.pi fun x => mu) = ∫ (y : (Fin 12 → Space) × (Bool → Space)), f y.1 ∂(Measure.pi fun i => mu).prod (Measure.pi fun i => mu)
  refine h.trans ?_
  --> ⊢ ∫ (y : (Fin 12 → Space) × (Bool → Space)), f y.1 ∂(Measure.pi fun i => mu).prod (Measure.pi fun i => mu) = …
  rw [integral_fun_fst]; simp only [probReal_univ, one_smul]
  --> ⊢ (∫ (x : Fin 12 → Space), f x ∂Measure.pi fun i => mu) = ∫ (x : Cf), (∏ i, wt (x i)) ^ 2 * f x
  have : (Measure.pi fun _ : Fin 12 => mu) = volume.withDensity fun x : Cf => ENNReal.ofReal ((∏ i, wt (x i)) ^ 2) := by
    refine Measure.pi_eq fun s hs => ?_
    --> s : Fin 12 → Set Space;  hs : ∀ (i : Fin 12), MeasurableSet (s i)
    --> ⊢ (volume.withDensity fun x => ENNReal.ofReal ((∏ i, wt (x i)) ^ 2)) (Set.univ.pi s) = ∏ i, mu (s i)
    simp only [← prod_pow]
    --> ⊢ (volume.withDensity fun x => ENNReal.ofReal (∏ x_1, wt (x x_1) ^ 2)) (Set.univ.pi s) = ∏ i, mu (s i)
    rw [withDensity_apply _ (MeasurableSet.univ_pi hs), volume_pi, Measure.restrict_pi_pi, ← ofReal_integral_eq_lintegral_ofReal
      (Integrable.fintype_prod (f := fun _ x => wt x ^ 2) fun _ => wt_ible.restrict) (ae_of_all _ fun _ => prod_nonneg fun _ _ => sq_nonneg _),
      integral_fintype_prod_eq_prod (fun _ x => wt x ^ 2), ENNReal.ofReal_prod_of_nonneg fun _ _ => integral_nonneg fun _ => sq_nonneg _]
    --> ⊢ ∏ i, ENNReal.ofReal (∫ (x : Space) in s i, wt x ^ 2 ∂volume) = ∏ i, mu (s i)
    simp only [mu_apply (hs _)]
  --> this : (Measure.pi fun x => mu) = volume.withDensity fun x => ENNReal.ofReal ((∏ i, wt (x i)) ^ 2)
  rw [this, integral_withDensity_eq_integral_toReal_smul (by fun_prop) (ae_of_all _ fun _ => ENNReal.ofReal_lt_top)]
  --> ⊢ ∫ (x : Fin 12 → Space), (ENNReal.ofReal ((∏ i, wt (x i)) ^ 2)).toReal • f x ∂volume = …
  simp only [ENNReal.toReal_ofReal (sq_nonneg _), smul_eq_mul]

def tb : SF →ₗ[ℝ] (Space →ᵇ ℝ) where
  toFun f := BoundedContinuousFunction.ofNormedAddCommGroup (fun x => f x / wt x) (f.continuous.div wt_cont fun x => (wt_pos x).ne')
    (2 ^ 2 * (Iic (2, 0)).sup (fun m => SchwartzMap.seminorm ℝ m.1 m.2) f / ex_wt.choose) fun x => by
      --> ⊢ ‖f x / wt x‖ ≤ 2 ^ 2 * ((Iic (2, 0)).sup fun m => SchwartzMap.seminorm ℝ m.1 m.2) f / ex_wt.choose
      have := SchwartzMap.one_add_le_sup_seminorm_apply (𝕜 := ℝ) (m := (2, 0)) le_rfl le_rfl f x
      --> this : (1 + ‖x‖) ^ (2, 0).1 * ‖iteratedFDeriv ℝ (2, 0).2 (⇑f) x‖ ≤ 2 ^ (2, 0).1 * ((Iic (2, 0)).sup fun m => SchwartzMap.seminorm ℝ m.1 m.2) f
      rw [norm_iteratedFDeriv_zero] at this
      --> this : (1 + ‖x‖) ^ (2, 0).1 * ‖f x‖ ≤ 2 ^ (2, 0).1 * ((Iic (2, 0)).sup fun m => SchwartzMap.seminorm ℝ m.1 m.2) f
      rw [norm_div, Real.norm_of_nonneg (wt_pos x).le, wt, div_div_eq_mul_div, mul_comm]
      --> ⊢ (1 + ‖x‖) ^ 2 * ‖f x‖ / ex_wt.choose ≤ …
      exact div_le_div_of_nonneg_right this ex_wt.choose_spec.1.le
  map_add' f g := by ext; /-> x✝ : Space  ⊢ (long) -/ simp [add_div]
  map_smul' c f := by ext; /-> x✝ : Space  ⊢ (BoundedContinuousFunction.ofNormedAddCommGroup (fun x => (c • f) x / wt x) ⋯ (2 ^ 2 * ((Iic (2, 0)).sup fun m => SchwartzMap.seminorm ℝ m.1 m.2) (c • f) / ex_wt.choose) ⋯) x✝ = ((RingHom.id ℝ) c • BoundedContinuousFunction.ofNormedAddCommGroup (fun x => f x / wt x) ⋯ (2 ^ 2 * ((Iic (2, 0)).sup fun m => SchwartzMap.seminorm ℝ m.1 m.2) f / ex_wt.choose) ⋯) x✝ -/ simp [mul_div_assoc]
lemma tb_apply (f x) : tb f x = f x / wt x := rfl

def So : SF →ₗ[ℝ] SF →ₗ[ℝ] ℝ := (ov mu).compl₁₂ tb tb
lemma ov_tb (f g) : ov mu (tb f) (tb g) = So f g := rfl
lemma So_def (f g) : So f g = ∫ x, f x * g x := by
  rw [← ov_tb, ov_def, int_mu]; congr 1; ext x; have := wt_pos x; simp only [tb_apply]; /-> x : Space;  this : 0 < wt x  ⊢ wt x ^ 2 * (f x / wt x * (g x / wt x)) = f x * g x -/ field_simp
lemma So_comm (f g) : So f g = So g f := ov_comm _ _ _
lemma So_nn (f) : 0 ≤ So f f := ov_nn _ _

def dd (k : Fin 3) : SF →ₗ[ℝ] SF := (LineDeriv.lineDerivOpCLM ℝ SF (EuclideanSpace.single k (1 : ℝ))).toLinearMap
lemma dd_apply (k f x) : dd k f x = fderiv ℝ f x (EuclideanSpace.single k 1) := rfl
def Kin (f : SF) : ℝ := ∑ k, So (dd k f) (dd k f)
def pd (ψ : Cf → ℝ) (i : Fin 12) (k : Fin 3) (x : Cf) : ℝ := fderiv ℝ ψ x (Pi.single i (EuclideanSpace.single k 1))

lemma ex_lift {f : Cf → ℝ} (c : Continuous f) (h : HasCompactSupport f) :
    ∃ F : (Fin 12 ⊕ Bool → Space) →ᵇ ℝ, ∀ x, F x = f (x ∘ Sum.inl) / ∏ i, wt ((x ∘ Sum.inl) i) := by
  have c' : Continuous fun x : Cf => f x / ∏ i, wt (x i) := c.div (by fun_prop) fun x => (prod_pos fun _ _ => wt_pos _).ne'
  obtain ⟨C, hC⟩ := c'.bounded_above_of_compact_support (h.mul_right)
  --> C : ℝ;  hC : ∀ (x : Cf), ‖f x / ∏ i, wt (x i)‖ ≤ C
  exact ⟨(BoundedContinuousFunction.ofNormedAddCommGroup _ c' C hC).compContinuous ⟨fun x => x ∘ Sum.inl, by fun_prop⟩, fun _ => rfl⟩

lemma pd_cont {ψ : Cf → ℝ} (c : ContDiff ℝ (⊤ : ℕ∞) ψ) (i k) : Continuous (pd ψ i k) :=
  (c.continuous_fderiv (by simp)).clm_apply continuous_const

def RPA (ψ : Cf → ℝ) (D : RDM mu) := ∀ O : Cf → ℝ, Continuous O → ∀ (r s : Finset ℕ) (V f : ℕ → Space →ᵇ ℝ) (k : ℕ → ℝ) (K : ℕ → ℕ → ℝ)
    (A : ℕ → ℕ → ℕ → ℝ), (∀ m p q, A m p q = -A m q p) →
    (∀ (x : Cf) (t : ℝ) (o : ℕ → ℝ), 2 * ∑ m ∈ r, (∑ i, V m (x i) - k m) * t * o m ≤ O x * t * t + ∑ m ∈ r, ∑ n ∈ r, K m n * (o m * o n)) →
    2 * ∑ m ∈ r, ∑ p ∈ s, ∑ q ∈ s, A m p q * D.γ (V m * f p) (f q) ≤ (∫ x, O x * ψ x ^ 2) + ∑ m ∈ r, ∑ n ∈ r, K m n *
      ∑ p ∈ s, ∑ q ∈ s, A m p q * ∑ a ∈ s, ∑ b ∈ s, A n a b * (ov mu (f p) (f a) * D.γ (f q) (f b) + D.Γ (tp (f q) (f a)) (tp (f p) (f b)))

theorem stateRDM {ψ : Cf → ℝ} (c : ContDiff ℝ (⊤ : ℕ∞) ψ) (h : HasCompactSupport ψ) (p : Pauli 6 ψ) (n : ∫ x, ψ x ^ 2 = 1) :
    ∃ D : RDM mu, RPA ψ D ∧ (∀ W, D.ρ W = ∑ i, ∑ j, if i = j then 0 else ∫ x, W (x i, x j) * ψ x ^ 2) ∧
      ∀ (θ : ℝ) (V : Space →ᵇ ℝ) (s : Finset ℕ) (f : ℕ → SF) (M : ℕ → ℕ → ℝ),
      (∀ φ : SF, ∑ a ∈ s, ∑ b ∈ s, M a b * (So (f a) φ * So (f b) φ) + ∫ y, V y * φ y ^ 2 ≤ θ * Kin φ) →
      ∑ a ∈ s, ∑ b ∈ s, M a b * D.γ (tb (f a)) (tb (f b)) + ∑ i, ∫ x, V (x i) * ψ x ^ 2 ≤ θ * ∑ i, ∑ k, ∫ x, pd ψ i k x ^ 2 := by
  obtain ⟨Ψ, hΨ⟩ := ex_lift c.continuous h
  --> Ψ : (Fin 12 ⊕ Bool → Space) →ᵇ ℝ
  --> hΨ : ∀ (x : Fin 12 ⊕ Bool → Space), Ψ x = ψ (x ∘ Sum.inl) / ∏ i, wt ((x ∘ Sum.inl) i)
  choose P hP using fun i k => ex_lift (pd_cont c i k) (h.fderiv_apply ℝ _)
  --> P : Fin 12 → Fin 3 → (Fin 12 ⊕ Bool → Space) →ᵇ ℝ
  --> hP : ∀ (i : Fin 12) (k : Fin 3) (x : Fin 12 ⊕ Bool → Space), (P i k) x = pd ψ i k (x ∘ Sum.inl) / ∏ i, wt ((x ∘ Sum.inl) i)
  have key : ∀ (f V : Cf → ℝ) (F G : (Fin 12 ⊕ Bool → Space) →ᵇ ℝ), (∀ x, F x = f (x ∘ Sum.inl) / ∏ i, wt ((x ∘ Sum.inl) i)) →
      (∀ x, G x = V (x ∘ Sum.inl) * F x) → ip mu G F = ∫ x, V x * f x ^ 2 := by
    intro f V F G hF hG
    --> f V : Cf → ℝ;  F G : (Fin 12 ⊕ Bool → Space) →ᵇ ℝ
    --> hF : ∀ (x : Fin 12 ⊕ Bool → Space), F x = f (x ∘ Sum.inl) / ∏ i, wt ((x ∘ Sum.inl) i)
    --> hG : ∀ (x : Fin 12 ⊕ Bool → Space), G x = V (x ∘ Sum.inl) * F x
    simp only [ip_def, ex_def, BoundedContinuousFunction.mul_apply, hG, hF]
    --> ⊢ (∫ (x : Fin 12 ⊕ Bool → Space), V (x ∘ Sum.inl) * (f (x ∘ Sum.inl) / ∏ i, wt ((x ∘ Sum.inl) i)) * (f (x ∘ Sum.inl) / ∏ i, wt ((x ∘ Sum.inl) i)) ∂Measure.pi fun x => mu) = ∫ (x : Cf), V x * f x ^ 2
    rw [int_mus fun x => V x * (f x / ∏ i, wt (x i)) * (f x / ∏ i, wt (x i))]; congr 1; ext x
    --> x : Cf  ⊢ (∏ i, wt (x i)) ^ 2 * (V x * (f x / ∏ i, wt (x i)) * (f x / ∏ i, wt (x i))) = V x * f x ^ 2
    have : 0 < ∏ i, wt (x i) := prod_pos fun _ _ => wt_pos _
    field_simp
  have an' : ∀ s : Finset (Fin 12), (∀ i ∈ s, ∀ j ∈ s, (i.val < 6 ↔ j.val < 6)) → Anti (s.map Embedding.inl) Ψ := by
    intro s hs a ha b hb e
    --> s : Finset (Fin 12);  hs : ∀ i ∈ s, ∀ j ∈ s, ↑i < 6 ↔ ↑j < 6;  a : Fin 12 ⊕ Bool
    --> ha : a ∈ map Embedding.inl s;  b : Fin 12 ⊕ Bool;  hb : b ∈ map Embedding.inl s;  e : a ≠ b
    --> ⊢ (sw a b) Ψ = -Ψ
    obtain ⟨i, hi, rfl⟩ := mem_map.1 ha
    --> i : Fin 12;  hi : i ∈ s;  ha : Embedding.inl i ∈ map Embedding.inl s;  e : Embedding.inl i ≠ b
    --> ⊢ (sw (Embedding.inl i) b) Ψ = -Ψ
    obtain ⟨j, hj, rfl⟩ := mem_map.1 hb
    --> j : Fin 12;  hj : j ∈ s;  hb : Embedding.inl j ∈ map Embedding.inl s
    --> e : Embedding.inl i ≠ Embedding.inl j  ⊢ (sw (Embedding.inl i) (Embedding.inl j)) Ψ = -Ψ
    ext x
    --> x : Fin 12 ⊕ Bool → Space  ⊢ ((sw (Embedding.inl i) (Embedding.inl j)) Ψ) x = (-Ψ) x
    have : (x ∘ Equiv.swap (Embedding.inl i) (Embedding.inl j)) ∘ Sum.inl = (x ∘ Sum.inl) ∘ Equiv.swap i j := by
      funext l; /-> l : Fin 12  ⊢ ((x ∘ ⇑(Equiv.swap (Embedding.inl i) (Embedding.inl j))) ∘ Sum.inl) l = ((x ∘ Sum.inl) ∘ ⇑(Equiv.swap i j)) l -/ exact congrArg x (Sum.inl_injective.swap_apply i j l)
    rw [sw_apply, BoundedContinuousFunction.neg_apply, hΨ, hΨ, this, p i j (fun h => e (h ▸ rfl)) (hs i hi j hj), neg_div]
    --> ⊢ -(ψ (x ∘ Sum.inl) / ∏ i_1, wt (((x ∘ Sum.inl) ∘ ⇑(Equiv.swap i j)) i_1)) = -(ψ (x ∘ Sum.inl) / ∏ i, wt ((x ∘ Sum.inl) i))
    congr 2; /-> ⊢ ∏ i_1, wt (((x ∘ Sum.inl) ∘ ⇑(Equiv.swap i j)) i_1) = ∏ i, wt ((x ∘ Sum.inl) i) -/ exact Equiv.prod_comp (Equiv.swap i j) fun l => wt ((x ∘ Sum.inl) l)
  have fr : ∀ b, Free (Sum.inr b) Ψ := fun b x y => by simp only [hΨ, Sum.update_inr_comp_inl]
  obtain ⟨D, h0, h1, h2⟩ := mkRDM mu Ψ ((univ.filter fun i : Fin 12 => i.val < 6).map .inl) ((univ.filter fun i : Fin 12 => ¬ i.val < 6).map .inl)
    (.inr true) (.inr false) (by simp) (by simp) (by simp) (by simp) (by simp) (fr _) (fr _) (an' _ (by simp +contextual)) (an' _ (by decide))
    (by decide) (by rw [key ψ 1 Ψ Ψ hΨ (by simp)]; /-> ⊢ ∫ (x : Cf), 1 x * ψ x ^ 2 = 1 -/ simpa using n)
  --> D : RDM mu
  --> h0 : ∀ (a b c f : Space →ᵇ ℝ), (D.Γ ((tp a) b)) ((tp c) f) = g2 mu Ψ (map Embedding.inl {i | ↑i < 6} ∪ map Embedding.inl {i | ¬↑i < 6}) (map Embedding.inl {i | ↑i < 6} ∪ map Embedding.inl {i | ¬↑i < 6}) a b c f
  --> h1 : ∀ (a b : Space →ᵇ ℝ), (D.γ a) b = g1 mu Ψ (map Embedding.inl {i | ↑i < 6} ∪ map Embedding.inl {i | ¬↑i < 6}) a b
  --> h2 : ∀ (W : Space × Space →ᵇ ℝ), D.ρ W = ∑ p ∈ (map Embedding.inl {i | ↑i < 6} ∪ map Embedding.inl {i | ¬↑i < 6}).offDiag, ((ip mu) ((sl2 p.1 p.2) W * Ψ)) Ψ
  rw [← map_union, filter_union_filter_not_eq] at h0 h1 h2
  --> h0 : ∀ (a b c f : Space →ᵇ ℝ), (D.Γ ((tp a) b)) ((tp c) f) = g2 mu Ψ (map Embedding.inl univ) (map Embedding.inl univ) a b c f
  --> h1 : ∀ (a b : Space →ᵇ ℝ), (D.γ a) b = g1 mu Ψ (map Embedding.inl univ) a b
  --> h2 : ∀ (W : Space × Space →ᵇ ℝ), D.ρ W = ∑ p ∈ (map Embedding.inl univ).offDiag, ((ip mu) ((sl2 p.1 p.2) W * Ψ)) Ψ
  refine ⟨D, fun O cO r s V f k K A hA H => ?_, fun W => ?_, fun θ V s f M H => ?_⟩
  --> O : Cf → ℝ;  cO : Continuous O;  r s : Finset ℕ;  V f : ℕ → Space →ᵇ ℝ;  k : ℕ → ℝ;  K : ℕ → ℕ → ℝ
  --> A : ℕ → ℕ → ℕ → ℝ;  hA : ∀ (m p q : ℕ), A m p q = -A m q p
  --> H : ∀ (x : Cf) (t : ℝ) (o : ℕ → ℝ), 2 * ∑ m ∈ r, (∑ i, (V m) (x i) - k m) * t * o m ≤ O x * t * t + ∑ m ∈ r, ∑ n ∈ r, K m n * (o m * o n)
  --> ⊢ 2 * ∑ m ∈ r, ∑ p ∈ s, ∑ q ∈ s, A m p q * (D.γ (V m * f p)) (f q) ≤ (∫ (x : Cf), O x * ψ x ^ 2) + ∑ m ∈ r, ∑ n ∈ r, K m n * ∑ p ∈ s, ∑ q ∈ s, A m p q * ∑ a ∈ s, ∑ b ∈ s, A n a b * (((ov mu) (f p)) (f a) * (D.γ (f q)) (f b) + (D.Γ ((tp (f q)) (f a))) ((tp (f p)) (f b)))
  · obtain ⟨G, hG⟩ := ex_lift (f := fun x => O x * ψ x) (cO.mul c.continuous) (h.mono fun x hx e => hx (by simp [e]))
    --> G : (Fin 12 ⊕ Bool → Space) →ᵇ ℝ
    --> hG : ∀ (x : Fin 12 ⊕ Bool → Space), G x = O (x ∘ Sum.inl) * ψ (x ∘ Sum.inl) / ∏ i, wt ((x ∘ Sum.inl) i)
    have e : ∀ x, G x = O (x ∘ Sum.inl) * Ψ x := fun x => by rw [hG, hΨ, mul_div_assoc]
    simp only [h0, h1]; rw [← key ψ O Ψ G hΨ e]
    --> ⊢ 2 * ∑ x ∈ r, ∑ x_1 ∈ s, ∑ x_2 ∈ s, A x x_1 x_2 * g1 mu Ψ (map Embedding.inl univ) (V x * f x_1) (f x_2) ≤ ((ip mu) G) Ψ + ∑ x ∈ r, ∑ x_1 ∈ r, K x x_1 * ∑ x_2 ∈ s, ∑ x_3 ∈ s, A x x_2 x_3 * ∑ x ∈ s, ∑ x_4 ∈ s, A x_1 x x_4 * (((ov mu) (f x_2)) (f x) * g1 mu Ψ (map Embedding.inl univ) (f x_3) (f x_4) + g2 mu Ψ (map Embedding.inl univ) (map Embedding.inl univ) (f x_3) (f x) (f x_2) (f x_4))
    exact rpa mu Ψ G _ r s V f k K A hA fun x o => by simp only [sum_map, e]; /-> x : Fin 12 ⊕ Bool → Space;  o : ℕ → ℝ  ⊢ 2 * ∑ x_1 ∈ r, (∑ x_2, (V x_1) (x (Embedding.inl x_2)) - k x_1) * Ψ x * o x_1 ≤ O (x ∘ Sum.inl) * Ψ x * Ψ x + ∑ m ∈ r, ∑ n ∈ r, K m n * (o m * o n) -/ exact H (x ∘ Sum.inl) (Ψ x) o
  --> W : Space × Space →ᵇ ℝ  ⊢ D.ρ W = ∑ i, ∑ j, if i = j then 0 else ∫ (x : Cf), W (x i, x j) * ψ x ^ 2
  · rw [h2, sum_off]; simp only [sum_map, Embedding.inl_apply, Sum.inl.injEq]
    --> ⊢ (∑ x, ∑ x_1, if x = x_1 then 0 else ((ip mu) ((sl2 (Sum.inl x) (Sum.inl x_1)) W * Ψ)) Ψ) = …
    refine sum_congr rfl fun i _ => sum_congr rfl fun j _ => ?_
    --> i : Fin 12;  x✝¹ : i ∈ univ;  j : Fin 12;  x✝ : j ∈ univ
    --> ⊢ (if i = j then 0 else ((ip mu) ((sl2 (Sum.inl i) (Sum.inl j)) W * Ψ)) Ψ) = …
    rw [key ψ (fun x => W (x i, x j)) Ψ _ hΨ (fun _ => rfl)]
  --> θ : ℝ;  V : Space →ᵇ ℝ;  s : Finset ℕ;  f : ℕ → SF;  M : ℕ → ℕ → ℝ
  --> H : ∀ (φ : SF), ∑ a ∈ s, ∑ b ∈ s, M a b * ((So (f a)) φ * (So (f b)) φ) + ∫ (y : Space), V y * φ y ^ 2 ≤ θ * Kin φ
  have : ∀ i, ∑ a ∈ s, ∑ b ∈ s, M a b * ip mu (an mu (.inl i) (tb (f a)) Ψ) (an mu (.inl i) (tb (f b)) Ψ) + ∫ x, V (x i) * ψ x ^ 2
      ≤ θ * ∑ k, ∫ x, pd ψ i k x ^ 2 := by
    intro i
    --> i : Fin 12
    have := ex_mono (fun _ => mu) (F := ∑ a ∈ s, ∑ b ∈ s, M a b • (an mu (.inl i) (tb (f a)) Ψ * an mu (.inl i) (tb (f b)) Ψ)
      + av (fun _ => mu) (.inl i) (sl (.inl i) V * Ψ * Ψ)) (G := θ • ∑ k, av (fun _ => mu) (.inl i) (P i k * P i k)) fun x => by
      --> x : Fin 12 ⊕ Bool → Space
      --> ⊢ (∑ a ∈ s, ∑ b ∈ s, M a b • (((an mu (Sum.inl i)) (tb (f a))) Ψ * ((an mu (Sum.inl i)) (tb (f b))) Ψ) + (av (fun x => mu) (Sum.inl i)) ((sl (Sum.inl i)) V * Ψ * Ψ)) x ≤ (θ • ∑ k, (av (fun x => mu) (Sum.inl i)) (P i k * P i k)) x
      set z := x ∘ Sum.inl
      set w := ∏ l ∈ univ.erase i, wt (z l)
      have wp : 0 < w := prod_pos fun _ _ => wt_pos _
      have hw : ∀ y, ∏ l, wt (update z i y l) = wt y * w := fun y => by
        --> y : Space  ⊢ ∏ l, wt (update z i y l) = wt y * w
        rw [← mul_prod_erase _ _ (mem_univ i), update_self]; congr 1
        --> ⊢ ∏ x ∈ univ.erase i, wt (update z i y x) = w
        exact prod_congr rfl fun l hl => by rw [update_of_ne (ne_of_mem_erase hl)]
      let φ : SF := (h.comp_isClosedEmbedding (isClosedEmbedding_update z i)).toSchwartzMap (c.comp (contDiff_update _ z i))
      have e0 : ∀ y, φ y = ψ (update z i y) := fun _ => rfl
      have e1 : ∀ k y, dd k φ y = pd ψ i k (update z i y) := fun k y => by
        --> k : Fin 3;  y : Space  ⊢ ((dd k) φ) y = pd ψ i k (update z i y)
        rw [dd_apply, show (φ : Space → ℝ) = ψ ∘ update z i from rfl,
          ((c.differentiable (by simp) _).hasFDerivAt.comp y (hasFDerivAt_update z y)).fderiv, pd, ContinuousLinearMap.comp_apply]
        --> ⊢ (fderiv ℝ ψ (update z i y)) ((ContinuousLinearMap.pi (Pi.single i (ContinuousLinearMap.id ℝ Space))) (EuclideanSpace.single k 1)) = (fderiv ℝ ψ (update z i y)) (Pi.single i (EuclideanSpace.single k 1))
        congr 1; funext l; by_cases e : l = i
        --> l : Fin 12;  e : l = i  ⊢ … (EuclideanSpace.single k 1) l = Pi.single i (EuclideanSpace.single k 1) l
        · subst e; /-> hw : ∀ (y : Space), ∏ l_1, wt (update z l y l_1) = wt y * w;  e0 : ∀ (y : Space), φ y = ψ (update z l y)  ⊢ (ContinuousLinearMap.pi (Pi.single l (ContinuousLinearMap.id ℝ Space))) (EuclideanSpace.single k 1) l = Pi.single l (EuclideanSpace.single k 1) l -/ simp
        --> l : Fin 12;  e : ¬l = i
        --> ⊢ … (EuclideanSpace.single k 1) l = Pi.single i (EuclideanSpace.single k 1) l
        · simp [e]
      have := H (w⁻¹ • φ)
      --> this : ∑ a ∈ s, ∑ b ∈ s, M a b * ((So (f a)) (w⁻¹ • φ) * (So (f b)) (w⁻¹ • φ)) + ∫ (y : Space), V y * (w⁻¹ • φ) y ^ 2 ≤ θ * Kin (w⁻¹ • φ)
      simp only [BoundedContinuousFunction.add_apply, BoundedContinuousFunction.sum_apply, BoundedContinuousFunction.smul_apply,
        BoundedContinuousFunction.mul_apply, an_apply, av_apply, int_mu, hΨ, hP, Sum.update_inl_comp_inl, smul_eq_mul, sl_apply, update_self]
      simp only [Kin, So_def] at this
      --> this : ∑ x ∈ s, ∑ x_1 ∈ s, M x x_1 * ((∫ (x_2 : Space), (f x) x_2 * (w⁻¹ • φ) x_2) * ∫ (x : Space), (f x_1) x * (w⁻¹ • φ) x) + … ≤ θ * ∑ x, ∫ (x_1 : Space), ((dd x) (w⁻¹ • φ)) x_1 * ((dd x) (w⁻¹ • φ)) x_1
      --> ⊢ (long)
      have q1 : ∀ y a b, wt y ^ 2 * (a / wt y * (b / (wt y * w))) = a * (w⁻¹ * b) := fun y a b => by have := wt_pos y; /-> y : Space;  a b : ℝ;  this : 0 < wt y  ⊢ wt y ^ 2 * (a / wt y * (b / (wt y * w))) = a * (w⁻¹ * b) -/ field_simp
      have q2 : ∀ y a b, wt y ^ 2 * (a * (b / (wt y * w)) * (b / (wt y * w))) = a * (w⁻¹ * b) ^ 2 := fun y a b => by have := wt_pos y; /-> y : Space;  a b : ℝ;  this : 0 < wt y  ⊢ wt y ^ 2 * (a * (b / (wt y * w)) * (b / (wt y * w))) = a * (w⁻¹ * b) ^ 2 -/ field_simp
      have q3 : ∀ y b, wt y ^ 2 * ((b / (wt y * w)) * (b / (wt y * w))) = (w⁻¹ * b) * (w⁻¹ * b) := fun y b => by have := wt_pos y; /-> y : Space;  b : ℝ;  this : 0 < wt y  ⊢ wt y ^ 2 * (b / (wt y * w) * (b / (wt y * w))) = w⁻¹ * b * (w⁻¹ * b) -/ field_simp
      simp only [show x ∘ Sum.inl = z from rfl, hw, tb_apply, q1, q2, q3]
      --> ⊢ ∑ x ∈ s, ∑ x_1 ∈ s, M x x_1 * ((∫ (x_2 : Space), (f x) x_2 * (w⁻¹ * ψ (update z i x_2))) * ∫ (x : Space), (f x_1) x * (w⁻¹ * ψ (update z i x))) + ∫ (x : Space), V x * (w⁻¹ * ψ (update z i x)) ^ 2 ≤ θ * ∑ x, ∫ (x_1 : Space), w⁻¹ * pd ψ i x (update z i x_1) * (w⁻¹ * pd ψ i x (update z i x_1))
      simpa only [map_smul, _root_.smul_apply, smul_eq_mul, e0, e1] using this
    --> this : (ex fun x => mu) (∑ a ∈ s, ∑ b ∈ s, M a b • (((an mu (Sum.inl i)) (tb (f a))) Ψ * ((an mu (Sum.inl i)) (tb (f b))) Ψ) + (av (fun x => mu) (Sum.inl i)) ((sl (Sum.inl i)) V * Ψ * Ψ)) ≤ (ex fun x => mu) (θ • ∑ k, (av (fun x => mu) (Sum.inl i)) (P i k * P i k))
    simp only [map_add, map_sum, map_smul, ex_av, ← ip_def, smul_eq_mul] at this
    --> this : ∑ x ∈ s, ∑ x_1 ∈ s, M x x_1 * ((ip mu) (((an mu (Sum.inl i)) (tb (f x))) Ψ)) (((an mu (Sum.inl i)) (tb (f x_1))) Ψ) + ((ip mu) ((sl (Sum.inl i)) V * Ψ)) Ψ ≤ θ * ∑ x, ((ip mu) (P i x)) (P i x)
    rw [key ψ (fun x => V (x i)) Ψ _ hΨ (fun _ => rfl)] at this
    --> this : … + ∫ (x : Cf), V (x i) * ψ x ^ 2 ≤ θ * ∑ x, ((ip mu) (P i x)) (P i x)
    simpa [fun k => key _ 1 _ (P i k) (hP i k) (by simp)] using this
  have := sum_le_sum fun i (_ : i ∈ univ) => this i
  --> this : ∑ i, (… + ∫ (x : Cf), V (x i) * ψ x ^ 2) ≤ ∑ i, θ * ∑ k, ∫ (x : Cf), pd ψ i k x ^ 2
  rw [sum_add_distrib, ← mul_sum, sum_comm] at this
  --> this : ∑ y ∈ s, ∑ x, ∑ b ∈ s, M y b * ((ip mu) (((an mu (Sum.inl x)) (tb (f y))) Ψ)) (((an mu (Sum.inl x)) (tb (f b))) Ψ) + ∑ x, ∫ (x_1 : Cf), V (x_1 x) * ψ x_1 ^ 2 ≤ θ * ∑ i, ∑ k, ∫ (x : Cf), pd ψ i k x ^ 2
  refine le_trans (le_of_eq ?_) this
  --> ⊢ … = ∑ y ∈ s, ∑ x, ∑ b ∈ s, M y b * ((ip mu) (((an mu (Sum.inl x)) (tb (f y))) Ψ)) (((an mu (Sum.inl x)) (tb (f b))) Ψ) + ∑ x, ∫ (x_1 : Cf), V (x_1 x) * ψ x_1 ^ 2
  congr 1; refine sum_congr rfl fun a _ => ?_
  --> a : ℕ;  x✝ : a ∈ s  ⊢ … = ∑ x, ∑ b ∈ s, M a b * ((ip mu) (((an mu (Sum.inl x)) (tb (f a))) Ψ)) …
  simp only [h1, g1, sum_map, mul_sum]; /-> ⊢ ∑ x ∈ s, ∑ i, M a x * ((ip mu) (((an mu (Embedding.inl i)) (tb (f a))) Ψ)) (((an mu (Embedding.inl i)) (tb (f x))) Ψ) = ∑ x, ∑ x_1 ∈ s, M a x_1 * … (((an mu (Sum.inl x)) (tb (f x_1))) Ψ) -/ exact sum_comm

end LB
end

noncomputable section
namespace LB
open Finset Function
open scoped BoundedContinuousFunction
open Real

def n1 (v x : ℝ) : ℝ := exp (-x ^ 2 / v) / √(π * v)
def N3 (v r : ℝ) : ℝ := exp (-r / v) / (π * v * √(π * v))
def ds (a b : Fin 3 → ℝ) : ℝ := ∑ d, (a d - b d) ^ 2
lemma ds_comm (a b) : ds a b = ds b a := sum_congr rfl fun _ _ => by ring
lemma ds_nn (a b) : 0 ≤ ds a b := sum_nonneg fun _ _ => sq_nonneg _
lemma ds_norm (a b : Space) : ds a b = ‖a - b‖ ^ 2 := by simp [ds, EuclideanSpace.norm_sq_eq]
lemma n1_nn (v x) : 0 ≤ n1 v x := by unfold n1; positivity
lemma N3_pos {v} (h : 0 < v) (x) : 0 < N3 v x := by unfold N3; positivity
lemma n1_comm (v x y) : n1 v (x - y) = n1 v (y - x) := by unfold n1; congr 2; /-> ⊢ -(x - y) ^ 2 / v = -(y - x) ^ 2 / v -/ ring
@[fun_prop] lemma n1_cont (v) : Continuous (n1 v) := by unfold n1; fun_prop
lemma N3_prod {v} (h : 0 < v) (a b) : N3 v (ds a b) = ∏ d, n1 v (a d - b d) := by
  simp only [n1, prod_div_distrib, ← exp_sum, ← sum_div, sum_neg_distrib, N3, ds]
  --> ⊢ rexp ((-∑ d, (a d - b d) ^ 2) / v) / (π * v * √(π * v)) = rexp ((-∑ d, (a d - b d) ^ 2) / v) / ∏ x, √(π * v)
  rw [Fin.prod_univ_three, mul_self_sqrt (by positivity)]

lemma n1_mul {v w : ℝ} (hv : 0 < v) (hw : 0 < w) (a b x) :
    n1 v (x - a) * n1 w (x - b) = n1 (v + w) (a - b) * n1 (v * w / (v + w)) (x - (w * a + v * b) / (v + w)) := by
  simp only [n1, div_mul_div_comm, ← exp_add]
  rw [← sqrt_mul (by positivity), ← sqrt_mul (by positivity)]
  congr 2 <;> field_simp; ring

lemma n1_der {v : ℝ} (x) : HasDerivAt (n1 v) (-2 * x / v * n1 v x) x := by
  refine (((hasDerivAt_pow 2 x).fun_neg.div_const v).exp.div_const (√(π * v))).congr_deriv ?_
  simp [n1]; ring

lemma n1_ip {v : ℝ} (hv : 0 < v) (k : ℕ) : Integrable fun x => x ^ k * n1 v x := by
  refine ((integrable_rpow_mul_exp_neg_mul_sq (inv_pos.2 hv) (s := k) (by linarith [k.cast_nonneg (α := ℝ)])).div_const (√(π * v))).congr
    (ae_of_all _ fun x => ?_)
  --> x : ℝ  ⊢ (fun x => x ^ ↑k * rexp (-v⁻¹ * x ^ 2) / √(π * v)) x = (fun x => x ^ k * n1 v x) x
  simp only [n1, rpow_natCast, mul_div_assoc]; congr 3; /-> ⊢ -v⁻¹ * x ^ 2 = -x ^ 2 / v -/ ring
lemma n1_ible {v : ℝ} (hv : 0 < v) : Integrable (n1 v) := by simpa using n1_ip hv 0
lemma n1_int {v : ℝ} (hv : 0 < v) : ∫ x, n1 v x = 1 := by
  simp_rw [n1, show ∀ x : ℝ, -x ^ 2 / v = -v⁻¹ * x ^ 2 from fun x => by ring]
  --> ⊢ ∫ (x : ℝ), rexp (-v⁻¹ * x ^ 2) / √(π * v) = 1
  rw [integral_div, integral_gaussian, div_inv_eq_mul, div_self (by positivity)]

lemma n1_poly {v : ℝ} (hv : 0 < v) (a b c d e : ℝ) :
    ∫ x, (a + b * x + c * x ^ 2 + d * x ^ 3 + e * x ^ 4) * n1 v x = a + c * v / 2 + 3 * e * v ^ 2 / 4 := by
  have I : ∀ a b c d e : ℝ, Integrable fun x => (a + b * x + c * x ^ 2 + d * x ^ 3 + e * x ^ 4) * n1 v x := fun a b c d e =>
    ((((((n1_ip hv 0).const_mul a).add ((n1_ip hv 1).const_mul b)).add ((n1_ip hv 2).const_mul c)).add ((n1_ip hv 3).const_mul d)).add
      ((n1_ip hv 4).const_mul e)).congr (ae_of_all _ fun x => by simp; /-> x : ℝ  ⊢ a * n1 v x + b * (x * n1 v x) + c * (x ^ 2 * n1 v x) + d * (x ^ 3 * n1 v x) + e * (x ^ 4 * n1 v x) = … -/ ring)
  have := integral_eq_zero_of_hasDerivAt_of_integrable (fun x => ?_) (I (-(c * v / 2 + 3 * e * v ^ 2 / 4)) b c d e)
    (I (-v / 2 * (b + d * v)) (-(c * v / 2 + 3 * e * v ^ 2 / 4)) (-d * v / 2) (-e * v / 2) 0)
  --> this : ∫ (x : ℝ), (-(c * v / 2 + 3 * e * v ^ 2 / 4) + b * x + c * x ^ 2 + d * x ^ 3 + e * x ^ 4) * n1 v x = 0
  · have k := integral_add (I (-(c * v / 2 + 3 * e * v ^ 2 / 4)) b c d e) ((n1_ible hv).const_mul (a + c * v / 2 + 3 * e * v ^ 2 / 4))
    --> k : ∫ (a_1 : ℝ), (-(c * v / 2 + 3 * e * v ^ 2 / 4) + b * a_1 + c * a_1 ^ 2 + d * a_1 ^ 3 + e * a_1 ^ 4) * n1 v a_1 + (a + c * v / 2 + 3 * e * v ^ 2 / 4) * n1 v a_1 ∂volume = ∫ (a : ℝ), (-(c * v / 2 + 3 * e * v ^ 2 / 4) + b * a + c * a ^ 2 + d * a ^ 3 + e * a ^ 4) * n1 v a ∂volume + ∫ (a_1 : ℝ), (a + c * v / 2 + 3 * e * v ^ 2 / 4) * n1 v a_1 ∂volume
    rw [this, integral_const_mul, n1_int hv, zero_add, mul_one] at k
    --> k : … = a + c * v / 2 + 3 * e * v ^ 2 / 4
    refine Eq.trans ?_ k; congr 1; ext; /-> ⊢ (a + b * x✝ + c * x✝ ^ 2 + d * x✝ ^ 3 + e * x✝ ^ 4) * n1 v x✝ = (-(c * v / 2 + 3 * e * v ^ 2 / 4) + b * x✝ + c * x✝ ^ 2 + d * x✝ ^ 3 + e * x✝ ^ 4) * n1 v x✝ + (a + c * v / 2 + 3 * e * v ^ 2 / 4) * n1 v x✝ -/ ring
  --> x : ℝ
  --> ⊢ HasDerivAt (fun x => (-v / 2 * (b + d * v) + -(c * v / 2 + 3 * e * v ^ 2 / 4) * x + -d * v / 2 * x ^ 2 + -e * v / 2 * x ^ 3 + 0 * x ^ 4) * n1 v x) ((-(c * v / 2 + 3 * e * v ^ 2 / 4) + b * x + c * x ^ 2 + d * x ^ 3 + e * x ^ 4) * n1 v x) x
  · refine (((((((hasDerivAt_id' x).const_mul _).const_add _).fun_add ((hasDerivAt_pow 2 x).const_mul _)).fun_add
      ((hasDerivAt_pow 3 x).const_mul _)).fun_add ((hasDerivAt_pow 4 x).const_mul _)).fun_mul (n1_der x)).congr_deriv ?_
    --> ⊢ (-(c * v / 2 + 3 * e * v ^ 2 / 4) * 1 + -d * v / 2 * (↑2 * x ^ (2 - 1)) + -e * v / 2 * (↑3 * x ^ (3 - 1)) + 0 * (↑4 * x ^ (4 - 1))) * n1 v x + … * (-2 * x / v * n1 v x) = … * n1 v x
    simp; field_simp; /-> ⊢ n1 v x * (v * (-(3 * e * v * 2) + -(4 * c) + -(4 * 2 * d * x) + -(3 * e * 4 * x ^ 2)) + -(2 * x * (-(4 * (b + v * d)) + (-(3 * e * v * 2) + -(4 * c)) * x + -(4 * d * x ^ 2) + -(e * 4 * x ^ 3)))) = n1 v x * (v * (-(3 * e * v * 2) + -(4 * c)) + 4 * 2 * x * b + 4 * c * 2 * x ^ 2 + 4 * 2 * d * x ^ 3 + e * 4 * 2 * x ^ 4) -/ ring

def h1 (t v x : ℝ) := (1 - t + t * (4 * x ^ 2 / v ^ 2 - 2 / v)) * n1 v x
lemma h1_int {v w : ℝ} (hv : 0 < v) (hw : 0 < w) (s t a b : ℝ) : ∫ x, h1 s v (x - a) * h1 t w (x - b) =
    ((1 - s) * (1 - t) + (s * (1 - t) + t * (1 - s)) * (4 * (a - b) ^ 2 / (v + w) ^ 2 - 2 / (v + w))
      + s * t * (16 * (a - b) ^ 4 / (v + w) ^ 4 - 48 * (a - b) ^ 2 / (v + w) ^ 3 + 12 / (v + w) ^ 2)) * n1 (v + w) (a - b) := by
  set m := (w * a + v * b) / (v + w) with hm
  have k : ∀ a0 a1 a2 b0 b1 b2 : ℝ, ∫ x, (a0 + a1 * (x - m) + a2 * (x - m) ^ 2) * (b0 + b1 * (x - m) + b2 * (x - m) ^ 2) * (n1 v (x - a) * n1 w (x - b))
      = (a0 * b0 + (a0 * b2 + a1 * b1 + a2 * b0) * (v * w / (v + w)) / 2 + 3 * (a2 * b2) * (v * w / (v + w)) ^ 2 / 4) * n1 (v + w) (a - b) := by
    intro a0 a1 a2 b0 b1 b2
    --> a0 a1 a2 b0 b1 b2 : ℝ
    rw [← n1_poly (by positivity) _ (a0 * b1 + a1 * b0) _ (a1 * b2 + a2 * b1), ← integral_mul_const]
    --> ⊢ … = ∫ (a_1 : ℝ), (a0 * b0 + (a0 * b1 + a1 * b0) * a_1 + (a0 * b2 + a1 * b1 + a2 * b0) * a_1 ^ 2 + (a1 * b2 + a2 * b1) * a_1 ^ 3 + a2 * b2 * a_1 ^ 4) * n1 (v * w / (v + w)) a_1 * n1 (v + w) (a - b)
    conv_rhs => rw [← integral_sub_right_eq_self _ m]
    --> ⊢ … = ∫ (x : ℝ), (a0 * b0 + (a0 * b1 + a1 * b0) * (x - m) + (a0 * b2 + a1 * b1 + a2 * b0) * (x - m) ^ 2 + (a1 * b2 + a2 * b1) * (x - m) ^ 3 + a2 * b2 * (x - m) ^ 4) * n1 (v * w / (v + w)) (x - m) * n1 (v + w) (a - b) ∂volume
    congr 1; ext x; rw [n1_mul hv hw, ← hm]; /-> x : ℝ  ⊢ … * (n1 (v + w) (a - b) * n1 (v * w / (v + w)) (x - m)) = … -/ ring
  refine Eq.trans ?_ ((k (1 - s + s * (4 * (m - a) ^ 2 / v ^ 2 - 2 / v)) (8 * s * (m - a) / v ^ 2) (4 * s / v ^ 2)
    (1 - t + t * (4 * (m - b) ^ 2 / w ^ 2 - 2 / w)) (8 * t * (m - b) / w ^ 2) (4 * t / w ^ 2)).trans ?_)
  --> ⊢ … = ∫ (x : ℝ), (1 - s + s * (4 * (m - a) ^ 2 / v ^ 2 - 2 / v) + 8 * s * (m - a) / v ^ 2 * (x - m) + 4 * s / v ^ 2 * (x - m) ^ 2) * (1 - t + t * (4 * (m - b) ^ 2 / w ^ 2 - 2 / w) + 8 * t * (m - b) / w ^ 2 * (x - m) + 4 * t / w ^ 2 * (x - m) ^ 2) * (n1 v (x - a) * n1 w (x - b))
  · congr 1; ext x; unfold h1; /-> x : ℝ  ⊢ (1 - s + s * (4 * (x - a) ^ 2 / v ^ 2 - 2 / v)) * n1 v (x - a) * ((1 - t + t * (4 * (x - b) ^ 2 / w ^ 2 - 2 / w)) * n1 w (x - b)) = … -/ ring
  --> ⊢ ((1 - s + s * (4 * (m - a) ^ 2 / v ^ 2 - 2 / v)) * (1 - t + t * (4 * (m - b) ^ 2 / w ^ 2 - 2 / w)) + ((1 - s + s * (4 * (m - a) ^ 2 / v ^ 2 - 2 / v)) * (4 * t / w ^ 2) + 8 * s * (m - a) / v ^ 2 * (8 * t * (m - b) / w ^ 2) + 4 * s / v ^ 2 * (1 - t + t * (4 * (m - b) ^ 2 / w ^ 2 - 2 / w))) * (v * w / (v + w)) / 2 + 3 * (4 * s / v ^ 2 * (4 * t / w ^ 2)) * (v * w / (v + w)) ^ 2 / 4) * n1 (v + w) (a - b) = …
  · congr 1
    rw [show m - a = -v * (a - b) / (v + w) by rw [hm]; field_simp; ring, show m - b = w * (a - b) / (v + w) by rw [hm]; field_simp; /-> ⊢ w * a + v * b - b * (v + w) = w * (a - b) -/ ring]
    generalize a - b = X; field_simp; /-> X : ℝ  ⊢ (long) -/ ring

lemma int_sep (f : Fin 3 → ℝ → ℝ) : ∫ x : Space, ∏ d, f d (x d) = ∏ d, ∫ x, f d x := by
  rw [← (PiLp.volume_preserving_toLp (Fin 3)).integral_comp (MeasurableEquiv.toLp 2 _).measurableEmbedding]
  exact integral_fintype_prod_volume_eq_prod f

lemma ex_gauss {a : ℝ} (ha : 0 < a) : ∃ f : SF, ∀ x, f x = exp (-a * ‖x‖ ^ 2) := …  -- left out, as it's proved elsewhere

lemma ex_G (v : ℝ) (c : Fin 3 → ℝ) : ∃ f : SF, 0 < v → ∀ x : Space, f x = N3 v (ds x c) := by
  by_cases h : 0 < v
  --> h : 0 < v
  · obtain ⟨f, hf⟩ := ex_gauss (inv_pos.2 h)
    --> f : SF;  hf : ∀ (x : Space), f x = rexp (-v⁻¹ * ‖x‖ ^ 2)
    refine ⟨(π * v * √(π * v))⁻¹ • SchwartzMap.compSubConstCLM ℝ (WithLp.toLp 2 c) f, fun _ x => ?_⟩
    --> x : Space
    --> ⊢ ((π * v * √(π * v))⁻¹ • (SchwartzMap.compSubConstCLM ℝ (WithLp.toLp 2 c)) f) x = N3 v (ds x.ofLp c)
    rw [_root_.smul_apply, SchwartzMap.compSubConstCLM_apply, hf, ← ds_norm, N3, smul_eq_mul, inv_mul_eq_div]; congr 2; simp; /-> ⊢ -(v⁻¹ * ds x.ofLp c) = -ds x.ofLp c / v -/ ring
  --> h : ¬0 < v
  · exact ⟨0, fun k => (h k).elim⟩
def G (v : ℝ) (c : Fin 3 → ℝ) : SF := (ex_G v c).choose
lemma G_apply {v} (h : 0 < v) (c) (x : Space) : G v c x = N3 v (ds x c) := (ex_G v c).choose_spec h x
lemma G_prod {v} (h : 0 < v) (c) (x : Space) : G v c x = ∏ d, n1 v (x d - c d) := by rw [G_apply h, N3_prod h]

def ml : SF →ₗ[ℝ] SF →ₗ[ℝ] SF := LinearMap.mk₂ ℝ (fun f g => SchwartzMap.pairing (ContinuousLinearMap.mul ℝ ℝ) f g)
  (by intros; ext; simp [add_mul]) (by intros; ext; simp [mul_assoc]) (by intros; ext; simp [mul_add]) (by intros; ext; simp)
@[simp] lemma ml_apply (f g x) : ml f g x = f x * g x := rfl
lemma ml_comm (f g) : ml f g = ml g f := by ext; simp [mul_comm]

lemma G_mul {v w : ℝ} (hv : 0 < v) (hw : 0 < w) (a b) :
    ml (G v a) (G w b) = N3 (v + w) (ds a b) • G (v * w / (v + w)) fun d => (w * a d + v * b d) / (v + w) := by
  ext x
  --> x : Space  ⊢ ((ml (G v a)) (G w b)) x = (N3 (v + w) (ds a b) • …) x
  rw [ml_apply, _root_.smul_apply, G_prod hv, G_prod hw, G_prod (by positivity), N3_prod (by positivity), smul_eq_mul]
  --> ⊢ (∏ d, n1 v (x.ofLp d - a d)) * ∏ d, n1 w (x.ofLp d - b d) = (∏ d, n1 (v + w) (a d - b d)) * ∏ d, n1 (v * w / (v + w)) (x.ofLp d - (w * a d + v * b d) / (v + w))
  simp only [← prod_mul_distrib, n1_mul hv hw]

lemma So_GG {v w : ℝ} (hv : 0 < v) (hw : 0 < w) (a b) : So (G v a) (G w b) = N3 (v + w) (ds a b) := by
  simp only [So_def, G_prod hv, G_prod hw, ← prod_mul_distrib]
  --> ⊢ ∫ (x : Space), ∏ x_1, n1 v (x.ofLp x_1 - a x_1) * n1 w (x.ofLp x_1 - b x_1) = N3 (v + w) (ds a b)
  rw [int_sep fun d x => n1 v (x - a d) * n1 w (x - b d), N3_prod (by positivity)]
  --> ⊢ ∏ d, ∫ (x : ℝ), n1 v (x - a d) * n1 w (x - b d) = ∏ d, n1 (v + w) (a d - b d)
  exact prod_congr rfl fun d _ => by simpa [h1] using h1_int hv hw 0 0 (a d) (b d)

def Lap : SF →ₗ[ℝ] SF := ∑ k, dd k ∘ₗ dd k
lemma Lap_def (f) : Lap f = ∑ k, dd k (dd k f) := by simp [Lap]
lemma So_dd (k f g) : So f (dd k g) = -So (dd k f) g := by
  simp only [So_def]; /-> ⊢ ∫ (x : Space), f x * ((dd k) g) x = -∫ (x : Space), ((dd k) f) x * g x -/ exact SchwartzMap.integral_mul_lineDerivOp_right_eq_neg_left f g _

lemma dd_line (k) (f : SF) (x : Fin 3 → ℝ) (t : ℝ) :
    HasDerivAt (fun t => f (WithLp.toLp 2 (update x k t))) (dd k f (WithLp.toLp 2 (update x k t))) t :=
  (f.hasFDerivAt _).comp_hasDerivAt t ((EuclideanSpace.equiv (Fin 3) ℝ).symm.hasFDerivAt.comp_hasDerivAt t (hasDerivAt_update x k t))

lemma dd_sep (k) (f : SF) (g g' : ℝ → ℝ) (u : Fin 3 → ℝ → ℝ) (hg : ∀ t, HasDerivAt g (g' t) t)
    (h : ∀ x : Space, f x = g (x k) * ∏ d ∈ univ.erase k, u d (x d)) (x : Space) : dd k f x = g' (x k) * ∏ d ∈ univ.erase k, u d (x d) := by
  have := dd_line k f x (x k)
  --> this : HasDerivAt (fun t => f (WithLp.toLp 2 (update x.ofLp k t))) (((dd k) f) (WithLp.toLp 2 (update x.ofLp k (x.ofLp k)))) (x.ofLp k)
  have e : ∀ t, ∏ d ∈ univ.erase k, u d (update x.ofLp k t d) = ∏ d ∈ univ.erase k, u d (x d) := fun t =>
    prod_congr rfl fun l hl => by rw [update_of_ne (ne_of_mem_erase hl)]
  simp only [h, update_self, e, update_eq_self] at this
  --> this : HasDerivAt (fun t => g t * ∏ x_1 ∈ univ.erase k, u x_1 (x.ofLp x_1)) (((dd k) f) (WithLp.toLp 2 x.ofLp)) (x.ofLp k)
  exact this.unique ((hg _).mul_const _)

lemma ddG {v} (h : 0 < v) (k c) (x : Space) : dd k (dd k (G v c)) x = ∏ d, h1 (if d = k then 1 else 0) v (x d - c d) := by
  have d1 := fun t => (n1_der (v := v) (t - c k)).comp_sub_const t (c k)
  --> d1 : ∀ (t : ℝ), HasDerivAt (fun x => n1 v (x - c k)) (-2 * (t - c k) / v * n1 v (t - c k)) t
  rw [dd_sep k _ _ _ (fun d t => n1 v (t - c d)) (fun t => ((((hasDerivAt_id' t).sub_const (c k)).const_mul (-2)).div_const v).fun_mul (d1 t))
    (dd_sep k (G v c) _ _ (fun d t => n1 v (t - c d)) d1 fun x => by rw [G_prod h, ← mul_prod_erase _ _ (mem_univ k)]), ← mul_prod_erase _ _ (mem_univ k)]
  --> ⊢ (-2 * 1 / v * n1 v (x.ofLp k - c k) + -2 * (x.ofLp k - c k) / v * (-2 * (x.ofLp k - c k) / v * n1 v (x.ofLp k - c k))) * ∏ d ∈ univ.erase k, n1 v (x.ofLp d - c d) = h1 (if k = k then 1 else 0) v (x.ofLp k - c k) * ∏ x_1 ∈ univ.erase k, h1 (if x_1 = k then 1 else 0) v (x.ofLp x_1 - c x_1)
  congr 1
  --> ⊢ -2 * 1 / v * n1 v (x.ofLp k - c k) + … = …
  · simp [h1]; /-> ⊢ -2 / v * n1 v (x.ofLp k - c k) + -(2 * (x.ofLp k - c k)) / v * (-(2 * (x.ofLp k - c k)) / v * n1 v (x.ofLp k - c k)) = (4 * (x.ofLp k - c k) ^ 2 / v ^ 2 - 2 / v) * n1 v (x.ofLp k - c k) -/ ring
  --> ⊢ ∏ d ∈ univ.erase k, n1 v (x.ofLp d - c d) = ∏ x_1 ∈ univ.erase k, h1 (if x_1 = k then 1 else 0) v (x.ofLp x_1 - c x_1)
  · exact prod_congr rfl fun l hl => by simp [h1, ne_of_mem_erase hl]

lemma So_LG {v w : ℝ} (hv : 0 < v) (hw : 0 < w) (a b) :
    So (Lap (G v a)) (G w b) = N3 (v + w) (ds a b) * (4 * ds a b / (v + w) ^ 2 - 6 / (v + w)) := by
  have e : ∀ x : Space, G w b x = ∏ d, h1 0 w (x d - b d) := fun x => by simp [G_prod hw, h1]
  simp only [Lap_def, map_sum, LinearMap.sum_apply]
  --> ⊢ ∑ d, (So ((dd d) ((dd d) (G v a)))) (G w b) = N3 (v + w) (ds a b) * (4 * ds a b / (v + w) ^ 2 - 6 / (v + w))
  simp only [So_def, ddG hv, e, ← prod_mul_distrib, fun k => int_sep fun d x => h1 (if d = k then 1 else 0) v (x - a d) * h1 0 w (x - b d),
    h1_int hv hw, N3_prod (add_pos hv hw)]
  --> ⊢ ∑ x, ∏ x_1, ((1 - if x_1 = x then 1 else 0) * (1 - 0) + ((if x_1 = x then 1 else 0) * (1 - 0) + 0 * (1 - if x_1 = x then 1 else 0)) * (4 * (a x_1 - b x_1) ^ 2 / (v + w) ^ 2 - 2 / (v + w)) + (if x_1 = x then 1 else 0) * 0 * (16 * (a x_1 - b x_1) ^ 4 / (v + w) ^ 4 - 48 * (a x_1 - b x_1) ^ 2 / (v + w) ^ 3 + 12 / (v + w) ^ 2)) * n1 (v + w) (a x_1 - b x_1) = (∏ d, n1 (v + w) (a d - b d)) * …
  generalize v + w = V
  --> V : ℝ
  --> ⊢ ∑ x, ∏ x_1, (… + … * (4 * (a x_1 - b x_1) ^ 2 / V ^ 2 - 2 / V) + (if x_1 = x then 1 else 0) * 0 * (16 * (a x_1 - b x_1) ^ 4 / V ^ 4 - 48 * (a x_1 - b x_1) ^ 2 / V ^ 3 + 12 / V ^ 2)) * n1 V (a x_1 - b x_1) = (∏ d, n1 V (a d - b d)) * (4 * ds a b / V ^ 2 - 6 / V)
  simp [Fin.sum_univ_three, Fin.prod_univ_three, ds]; ring

lemma So_LL {v w : ℝ} (hv : 0 < v) (hw : 0 < w) (a b) : So (Lap (G v a)) (Lap (G w b)) =
    N3 (v + w) (ds a b) * (16 * ds a b ^ 2 / (v + w) ^ 4 - 80 * ds a b / (v + w) ^ 3 + 60 / (v + w) ^ 2) := by
  simp only [Lap_def, map_sum, LinearMap.sum_apply]
  --> ⊢ ∑ x, ∑ d, (So ((dd d) ((dd d) (G v a)))) ((dd x) ((dd x) (G w b))) = …
  simp only [So_def, ddG hv, ddG hw, ← prod_mul_distrib,
    fun k l => int_sep fun d x => h1 (if d = k then 1 else 0) v (x - a d) * h1 (if d = l then 1 else 0) w (x - b d),
    h1_int hv hw, N3_prod (add_pos hv hw)]
  generalize v + w = V
  --> V : ℝ  ⊢ (long)
  simp only [Fin.sum_univ_three, Fin.prod_univ_three, ds]; simp; ring

def Eb (v x : ℝ) := Numerics.erf (x / √v) / 2
lemma Eb_der {v : ℝ} (hv : 0 < v) (x) : HasDerivAt (Eb v) (n1 v x) x := by
  have := ((Continuous.integral_hasStrictDerivAt (f := fun t : ℝ => exp (-t ^ 2)) (by fun_prop) 0 (x / √v)).hasDerivAt.comp x
    ((hasDerivAt_id' x).div_const (√v)))
  refine ((this.const_mul (2 / √π)).div_const 2).congr_deriv ?_
  rw [n1, div_pow, sq_sqrt hv.le, sqrt_mul pi_pos.le, neg_div]; ring
lemma Eb_int {v : ℝ} (hv : 0 < v) (c l u) : ∫ x in l..u, n1 v (x - c) = Eb v (u - c) - Eb v (l - c) :=
  intervalIntegral.integral_eq_sub_of_hasDerivAt (f := fun x => Eb v (x - c)) (fun x _ => (Eb_der hv _).comp_sub_const x c)
    (Continuous.intervalIntegrable (by fun_prop) _ _)
def Fb (v x : ℝ) := x * Eb v x + v / 2 * n1 v x
lemma Fb_int {v : ℝ} (hv : 0 < v) (a b l u) : ∫ x in l..u, (Eb v (b - x) - Eb v (a - x)) =
    Fb v (b - l) - Fb v (a - l) - Fb v (b - u) + Fb v (a - u) := by
  have d : ∀ x, HasDerivAt (Fb v) (Eb v x) x := fun x =>
    (((hasDerivAt_id' x).fun_mul (Eb_der hv x)).fun_add ((n1_der x).const_mul (v / 2))).congr_deriv (by field_simp; /-> x : ℝ  ⊢ Eb v x + x * n1 v x + -(x * n1 v x) = Eb v x -/ ring)
  have c : Continuous (Eb v) := continuous_iff_continuousAt.2 fun x => (Eb_der hv x).continuousAt
  rw [intervalIntegral.integral_eq_sub_of_hasDerivAt (f := fun x => Fb v (a - x) - Fb v (b - x))
    (fun x _ => (((d _).comp_const_sub a x).fun_sub ((d _).comp_const_sub b x)).congr_deriv (by ring))
    (Continuous.intervalIntegrable (by fun_prop) _ _)]; /-> ⊢ Fb v (a - u) - Fb v (b - u) - (Fb v (a - l) - Fb v (b - l)) = … -/ ring

/-- Sums of Gaussians in one variable. -/
def gsum (n : ℕ) (c v : ℕ → ℝ) (t : ℝ) := ∑ k ∈ range n, c k * N3 (v k) t
def glo (n : ℕ) (c v : ℕ → ℝ) (a b : ℝ) := ∑ k ∈ range n, c k * N3 (v k) 0 * exp (-(if c k < 0 then a else b) / v k)
lemma N3_eq (v t) : N3 v t = N3 v 0 * exp (-t / v) := by simp [N3]; ring
lemma N3_anti {v} (h : 0 < v) {a b} (e : a ≤ b) : N3 v b ≤ N3 v a := by unfold N3; /-> ⊢ rexp (-b / v) / (π * v * √(π * v)) ≤ rexp (-a / v) / (π * v * √(π * v)) -/ gcongr
lemma glo_le (n c) {v : ℕ → ℝ} (hv : ∀ k, 0 < v k) {a b t} (h1 : a ≤ t) (h2 : t ≤ b) :
    glo n c v a b ≤ gsum n c v t ∧ gsum n c v t ≤ glo n c v b a := by
  constructor <;> refine sum_le_sum fun k _ => ?_ <;> rw [mul_assoc, ← N3_eq] <;> split_ifs <;>
    nlinarith [N3_anti (hv k) h1, N3_anti (hv k) h2]
def gabs (n : ℕ) (c v : ℕ → ℝ) (t : ℝ) := ∑ k ∈ range n, |c k| * N3 (v k) t
lemma gabs_le (n c) {v : ℕ → ℝ} (hv : ∀ k, 0 < v k) {a t} (h1 : a ≤ t) : |gsum n c v t| ≤ gabs n c v a :=
  (abs_sum_le_sum_abs _ _).trans (sum_le_sum fun k _ => by
    --> ⊢ |c k * N3 (v k) t| ≤ |c k| * N3 (v k) a
    rw [abs_mul, abs_of_pos (N3_pos (hv k) _)]; /-> ⊢ |c k| * N3 (v k) t ≤ |c k| * N3 (v k) a -/ exact mul_le_mul_of_nonneg_left (N3_anti (hv k) h1) (abs_nonneg _))
@[fun_prop] lemma N3_cont (v) : Continuous (N3 v) := by unfold N3; /-> ⊢ Continuous fun r => rexp (-r / v) / (π * v * √(π * v)) -/ fun_prop
@[fun_prop] lemma gsum_cont (n c v) : Continuous (gsum n c v) := by unfold gsum; /-> ⊢ Continuous fun t => ∑ k ∈ range n, c k * N3 (v k) t -/ fun_prop
lemma cover (g : ℕ → ℝ) (n : ℕ) {r} (h : g 0 ≤ r) : g n ≤ r ∨ ∃ i < n, g i ≤ r ∧ r ≤ g (i + 1) := by
  induction n with
  | zero => exact .inl h
  | succ n ih => grind

/-- The heat form. -/
def Ht (s : ℝ) (f g : Space → ℝ) := ∫ p : Space × Space, N3 s (‖p.1 - p.2‖ ^ 2) * (f p.1 * g p.2)
lemma Ht_ible {s} (hs : 0 < s) {f g : Space → ℝ} (hf : Integrable f) (hg : Integrable g) :
    Integrable fun p : Space × Space => N3 s (‖p.1 - p.2‖ ^ 2) * (f p.1 * g p.2) :=
  (hf.mul_prod hg).bdd_mul (c := N3 s 0) (Continuous.aestronglyMeasurable (by fun_prop)) (ae_of_all _ fun p => by
    --> ⊢ ‖N3 s (‖p.1 - p.2‖ ^ 2)‖ ≤ N3 s 0
    rw [norm_of_nonneg (N3_pos hs _).le]; /-> ⊢ N3 s (‖p.1 - p.2‖ ^ 2) ≤ N3 s 0 -/ exact N3_anti hs (sq_nonneg _))
lemma Ht_comm (s f g) : Ht s f g = Ht s g f := by
  unfold Ht; rw [Measure.volume_eq_prod, ← integral_prod_swap]; congr 1; ext p; /-> p : Space × Space  ⊢ N3 s (‖p.swap.1 - p.swap.2‖ ^ 2) * (f p.swap.1 * g p.swap.2) = N3 s (‖p.1 - p.2‖ ^ 2) * (g p.1 * f p.2) -/ simp [norm_sub_rev, mul_comm]
lemma Ht_iter {s} (hs : 0 < s) {f g : Space → ℝ} (hf : Integrable f) (hg : Integrable g) :
    Ht s f g = ∫ x : Space, f x * ∫ y, g y * G s x y := by
  rw [Ht, Measure.volume_eq_prod, integral_prod _ (Ht_ible hs hf hg)]; congr 1; ext x
  --> x : Space  ⊢ ∫ (y : Space), N3 s (‖(x, y).1 - (x, y).2‖ ^ 2) * (f (x, y).1 * g (x, y).2) = …
  rw [← integral_const_mul]; congr 1; ext y; rw [G_apply hs, ds_comm, ds_norm]; /-> y : Space  ⊢ N3 s (‖(x, y).1 - (x, y).2‖ ^ 2) * (f (x, y).1 * g (x, y).2) = f x * (g y * N3 s (‖x - y‖ ^ 2)) -/ ring
lemma Ht_G {s v} (hs : 0 < s) (hv : 0 < v) {f : Space → ℝ} (hf : Integrable f) (c) :
    Ht s f (G v c) = ∫ x, f x * G (v + s) c x := by
  rw [Ht_iter hs hf (G v c).integrable]; congr 1; ext x
  --> x : Space  ⊢ f x * ∫ (y : Space), (G v c) y * (G s x.ofLp) y = f x * (G (v + s) c) x
  rw [← So_def, So_GG hv hs, G_apply (add_pos hv hs), ds_comm]
lemma Ht_GG {s v w} (hs : 0 < s) (hv : 0 < v) (hw : 0 < w) (a b) : Ht s (G v a) (G w b) = N3 (v + w + s) (ds a b) := by
  rw [Ht_G hs hw (G v a).integrable, ← So_def, So_GG hv (add_pos hw hs), add_assoc]
def HtL {s : ℝ} (hs : 0 < s) {f : Space → ℝ} (hf : Integrable f) : SF →ₗ[ℝ] ℝ where
  toFun g := Ht s f g
  map_add' g h := by
    --> ⊢ Ht s f ⇑(g + h) = Ht s f ⇑g + Ht s f ⇑h
    simp only [Ht, _root_.add_apply, mul_add]; /-> ⊢ ∫ (p : Space × Space), N3 s (‖p.1 - p.2‖ ^ 2) * (f p.1 * g p.2) + N3 s (‖p.1 - p.2‖ ^ 2) * (f p.1 * h p.2) = (∫ (p : Space × Space), N3 s (‖p.1 - p.2‖ ^ 2) * (f p.1 * g p.2)) + ∫ (p : Space × Space), N3 s (‖p.1 - p.2‖ ^ 2) * (f p.1 * h p.2) -/ exact integral_add (Ht_ible hs hf g.integrable) (Ht_ible hs hf h.integrable)
  map_smul' c g := by simp only [Ht, RingHom.id_apply, smul_eq_mul, ← integral_const_mul, _root_.smul_apply]; congr 1; ext; /-> x✝ : Space × Space  ⊢ N3 s (‖x✝.1 - x✝.2‖ ^ 2) * (f x✝.1 * (c * g x✝.2)) = c * (N3 s (‖x✝.1 - x✝.2‖ ^ 2) * (f x✝.1 * g x✝.2)) -/ ring
def HtB {s : ℝ} (hs : 0 < s) : SF →ₗ[ℝ] SF →ₗ[ℝ] ℝ := LinearMap.mk₂ ℝ (fun f g => Ht s f g)
  (fun f g h => by simp only [Ht_comm s _ h]; /-> ⊢ Ht s ⇑h ⇑(f + g) = Ht s ⇑h ⇑f + Ht s ⇑h ⇑g -/ exact (HtL hs h.integrable).map_add f g)
  (fun c g h => by simp only [Ht_comm s _ h]; /-> ⊢ Ht s ⇑h ⇑(c • g) = c • Ht s ⇑h ⇑g -/ exact (HtL hs h.integrable).map_smul c g)
  (fun h f g => (HtL hs h.integrable).map_add f g) (fun c h g => (HtL hs h.integrable).map_smul c g)
lemma HtB_apply {s} (hs : 0 < s) (f g : SF) : HtB hs f g = Ht s f g := rfl
lemma HtL_apply {s} (hs : 0 < s) {f} (hf : Integrable f) (g : SF) : HtL hs hf g = Ht s f g := rfl

def It : SF →ₗ[ℝ] ℝ := (SchwartzMap.integralCLM ℝ volume).toLinearMap
lemma It_def (f) : It f = ∫ x, f x := SchwartzMap.integralCLM_apply (𝕜 := ℝ) f
lemma It_G {v} (hv : 0 < v) (c) : It (G v c) = 1 := by
  simp only [It_def, G_prod hv]; rw [int_sep fun d x => n1 v (x - c d)]; /-> ⊢ ∏ d, ∫ (x : ℝ), n1 v (x - c d) = 1 -/ simp [integral_sub_right_eq_self (n1 v), n1_int hv]

end LB
end

noncomputable section
namespace LB
open Finset Function
open scoped BoundedContinuousFunction
open Real
open scoped FourierTransform

def gerr (n : ℕ) (c v : ℕ → ℝ) (a b : ℝ) :=
  (b - a) * |∑ k ∈ range n, c k * N3 (v k) a / v k| + (b - a) ^ 2 * ∑ k ∈ range n, |c k| * N3 (v k) a / v k ^ 2
lemma gerr_le (n c) {v : ℕ → ℝ} (hv : ∀ k, 0 < v k) {a b t} (h1 : a ≤ t) (h2 : t ≤ b) :
    |gsum n c v t - gsum n c v a| ≤ gerr n c v a b := by
  have e : gsum n c v t - gsum n c v a = ∑ k ∈ range n, c k * N3 (v k) a * (exp (-((t - a) / v k)) - 1 + (t - a) / v k)
      - (t - a) * ∑ k ∈ range n, c k * N3 (v k) a / v k := by
    simp only [gsum, mul_sum, ← sum_sub_distrib]; refine sum_congr rfl fun k _ => ?_
    --> k : ℕ;  x✝ : k ∈ range n
    --> ⊢ c k * N3 (v k) t - c k * N3 (v k) a = … - (t - a) * (c k * N3 (v k) a / v k)
    rw [N3_eq _ t, N3_eq _ a, show -t / v k = -a / v k + -((t - a) / v k) by ring, exp_add]; /-> ⊢ c k * (N3 (v k) 0 * (rexp (-a / v k) * rexp (-((t - a) / v k)))) - c k * (N3 (v k) 0 * rexp (-a / v k)) = c k * (N3 (v k) 0 * rexp (-a / v k)) * … - (t - a) * (c k * (N3 (v k) 0 * rexp (-a / v k)) / v k) -/ ring
  have q : ∀ x : ℝ, 0 ≤ x → |exp (-x) - 1 + x| ≤ x ^ 2 := fun x hx => by
    --> x : ℝ;  hx : 0 ≤ x  ⊢ |rexp (-x) - 1 + x| ≤ x ^ 2
    have h3 := add_one_le_exp (-x); have h4 := add_one_le_exp x
    --> h3 : -x + 1 ≤ rexp (-x);  h4 : x + 1 ≤ rexp x
    have h5 : exp (-x) * exp x = 1 := by rw [← exp_add]; /-> ⊢ rexp (-x + x) = 1 -/ simp
    rw [abs_of_nonneg (by linarith)]; /-> ⊢ rexp (-x) - 1 + x ≤ x ^ 2 -/ nlinarith [exp_pos (-x)]
  have h0 := sub_nonneg.2 h1
  --> h0 : 0 ≤ t - a
  rw [e, abs_sub_comm]; refine (abs_sub _ _).trans (add_le_add ?_ ?_)
  --> ⊢ |(t - a) * ∑ k ∈ range n, c k * N3 (v k) a / v k| ≤ (b - a) * |∑ k ∈ range n, c k * N3 (v k) a / v k|
  · rw [abs_mul, abs_of_nonneg h0]; /-> ⊢ (t - a) * |∑ k ∈ range n, c k * N3 (v k) a / v k| ≤ (b - a) * |∑ k ∈ range n, c k * N3 (v k) a / v k| -/ gcongr
  --> ⊢ |∑ k ∈ range n, c k * N3 (v k) a * (rexp (-((t - a) / v k)) - 1 + (t - a) / v k)| ≤ (b - a) ^ 2 * ∑ k ∈ range n, |c k| * N3 (v k) a / v k ^ 2
  · rw [mul_sum]; refine (abs_sum_le_sum_abs _ _).trans (sum_le_sum fun k _ => ?_)
    --> k : ℕ;  x✝ : k ∈ range n  ⊢ |…| ≤ (b - a) ^ 2 * (|c k| * N3 (v k) a / v k ^ 2)
    have := hv k; have p := N3_pos this a
    --> this : 0 < v k;  p : 0 < N3 (v k) a
    rw [abs_mul, abs_mul, abs_of_pos p]
    --> ⊢ |c k| * N3 (v k) a * |rexp (-((t - a) / v k)) - 1 + (t - a) / v k| ≤ …
    calc _ ≤ |c k| * N3 (v k) a * ((b - a) / v k) ^ 2 := by gcongr; refine (q _ (by positivity)).trans ?_; /-> ⊢ ((t - a) / v k) ^ 2 ≤ ((b - a) / v k) ^ 2 -/ gcongr
      _ = _ := by ring

def FT (f : Space → ℝ) : Space → ℂ := 𝓕 fun x => (f x : ℂ)
def cx (f : SF) : SchwartzMap Space ℂ := SchwartzMap.postcompCLM (𝕜 := ℝ) Complex.ofRealCLM f
lemma FT_cx (f : SF) : FT f = ⇑(𝓕 (cx f) : SchwartzMap Space ℂ) := rfl
lemma FT_def (f p) : FT f p = ∫ v, Complex.exp ((↑(-2 * π * inner ℝ v p) * Complex.I)) * f v := fourier_eq' _ _
lemma FT_sq (f : SF) : Integrable (fun p => ‖FT f p‖ ^ 2) ∧ ∫ p, ‖FT f p‖ ^ 2 = So f f := by
  rw [FT_cx]; refine ⟨((𝓕 (cx f)).memLp 2).integrable_norm_pow two_ne_zero, ?_⟩
  --> ⊢ ∫ (p : Space), ‖(𝓕 (cx f)) p‖ ^ 2 = (So f) f
  rw [SchwartzMap.integral_norm_sq_fourier, So_def]; /-> ⊢ ∫ (x : Space), ‖(cx f) x‖ ^ 2 = ∫ (x : Space), f x * f x -/ simp [cx, sq]
lemma FT_dd (f : SF) (p : Space) : ∑ k, ‖FT (dd k f) p‖ ^ 2 = 4 * (π ^ 2 * ‖p‖ ^ 2) * ‖FT f p‖ ^ 2 := by
  rw [EuclideanSpace.norm_sq_eq p, mul_sum, mul_sum, sum_mul]; refine sum_congr rfl fun k _ => ?_
  --> k : Fin 3;  x✝ : k ∈ univ
  --> ⊢ ‖FT (⇑((dd k) f)) p‖ ^ 2 = 4 * (π ^ 2 * ‖p.ofLp k‖ ^ 2) * ‖FT (⇑f) p‖ ^ 2
  have : cx (dd k f) = LineDeriv.lineDerivOp (EuclideanSpace.single k (1 : ℝ)) (cx f) := by
    ext x; rw [SchwartzMap.lineDerivOp_apply_eq_fderiv, show ⇑(cx f) = Complex.ofRealCLM ∘ f from rfl,
      (Complex.ofRealCLM.hasFDerivAt.comp x (f.hasFDerivAt x)).fderiv]; /-> x : Space  ⊢ (cx ((dd k) f)) x = (Complex.ofRealCLM ∘SL fderiv ℝ (⇑f) x) (EuclideanSpace.single k 1) -/ rfl
  rw [FT_cx, FT_cx, this, SchwartzMap.fourier_lineDerivOp_eq, _root_.smul_apply, SchwartzMap.smulLeftCLM_apply_apply (by fun_prop)]
  --> ⊢ ‖(2 * ↑π * Complex.I) • inner ℝ p (EuclideanSpace.single k 1) • (𝓕 (cx f)) p‖ ^ 2 = 4 * (π ^ 2 * ‖p.ofLp k‖ ^ 2) * ‖(𝓕 (cx f)) p‖ ^ 2
  simp [EuclideanSpace.inner_single_right, mul_pow]; /-> ⊢ 2 ^ 2 * π ^ 2 * (p.ofLp k ^ 2 * ‖(𝓕 (cx f)) p‖ ^ 2) = 4 * (π ^ 2 * p.ofLp k ^ 2) * ‖(𝓕 (cx f)) p‖ ^ 2 -/ ring

lemma FT_pair {w : Space → ℝ} (hw : Integrable w) (f : SF) :
    Integrable (fun p => ‖FT w p‖ * ‖FT f p‖) ∧ ∫ x, w x * f x ≤ ∫ p, ‖FT w p‖ * ‖FT f p‖ := by
  have hc : Integrable fun x => (w x : ℂ) := hw.ofReal
  constructor
  --> ⊢ Integrable (fun p => ‖FT w p‖ * ‖FT (⇑f) p‖) volume
  · exact (𝓕 (cx f)).integrable.norm.bdd_mul (c := ∫ x, ‖(w x : ℂ)‖)
      (VectorFourier.fourierIntegral_continuous continuous_fourierChar (by exact continuous_inner) hc).norm.aestronglyMeasurable
      (ae_of_all _ fun p => by rw [norm_norm]; /-> p : Space  ⊢ ‖FT w p‖ ≤ ∫ (x : Space), ‖↑(w x)‖ -/ exact VectorFourier.norm_fourierIntegral_le_integral_norm _ _ _ _ _)
  --> ⊢ ∫ (x : Space), w x * f x ≤ ∫ (p : Space), ‖FT w p‖ * ‖FT (⇑f) p‖
  · have := VectorFourier.integral_sesq_fourierIntegral_eq_neg_flip (innerSL ℂ) (L := innerₗ Space) continuous_fourierChar continuous_inner hc
      ((𝓕 (cx f)).integrable (μ := volume))
    --> this : ∫ (ξ : Space), ((innerSL ℂ) (VectorFourier.fourierIntegral 𝐞 volume (innerₗ Space) (fun x => ↑(w x)) ξ)) ((𝓕 (cx f)) ξ) ∂volume = ∫ (x : Space), ((innerSL ℂ) ↑(w x)) (VectorFourier.fourierIntegral 𝐞 volume (-(innerₗ Space).flip) (⇑(𝓕 (cx f))) x) ∂volume
    rw [flip_innerₗ] at this
    --> this : … = ∫ (x : Space), ((innerSL ℂ) ↑(w x)) (VectorFourier.fourierIntegral 𝐞 volume (-innerₗ Space) (⇑(𝓕 (cx f))) x) ∂volume
    change ∫ p, inner ℂ (FT w p) (FT f p) = ∫ x, inner ℂ (w x : ℂ) (𝓕⁻ (⇑(𝓕 (cx f) : SchwartzMap Space ℂ)) x) at this
    rw [← SchwartzMap.fourierInv_coe, FourierTransform.fourierInv_fourier_eq] at this
    --> this : ∫ (p : Space), inner ℂ (FT w p) (FT (⇑f) p) = ∫ (x : Space), inner ℂ (↑(w x)) ((cx f) x)
    have e : ∫ x, inner ℂ (w x : ℂ) (cx f x) = ((∫ x, w x * f x : ℝ) : ℂ) := by
      rw [← integral_complex_ofReal]; /-> ⊢ ∫ (x : Space), inner ℂ (↑(w x)) ((cx f) x) = ∫ (x : Space), ↑(w x * f x) -/ simp [cx, mul_comm]
    have k := norm_integral_le_integral_norm (μ := volume) fun p => inner ℂ (FT w p) (FT f p)
    --> k : ‖∫ (a : Space), inner ℂ (FT w a) (FT (⇑f) a)‖ ≤ ∫ (a : Space), ‖inner ℂ (FT w a) (FT (⇑f) a)‖
    rw [this, e] at k
    --> k : ‖↑(∫ (x : Space), w x * f x)‖ ≤ ∫ (a : Space), ‖inner ℂ (FT w a) (FT (⇑f) a)‖
    refine (le_abs_self _).trans ?_; /-> ⊢ |∫ (x : Space), w x * f x| ≤ ∫ (p : Space), ‖FT w p‖ * ‖FT (⇑f) p‖ -/ simpa [mul_comm] using k

lemma FT_heat {w : Space → ℝ} (hw : Integrable w) {s : ℝ} (hs : 0 < s) :
    Integrable (fun p => exp (-s * (π ^ 2 * ‖p‖ ^ 2)) * ‖FT w p‖ ^ 2) ∧ ∫ p, exp (-s * (π ^ 2 * ‖p‖ ^ 2)) * ‖FT w p‖ ^ 2 = Ht s w w := by
  obtain ⟨g, hg⟩ := ex_gauss (a := s * π ^ 2) (by positivity)
  --> g : SF;  hg : ∀ (x : Space), g x = rexp (-(s * π ^ 2) * ‖x‖ ^ 2)
  let K : Space → Space × Space → ℂ := fun p z => Complex.exp (↑(-2 * π * inner ℝ p (z.1 - z.2)) * Complex.I) * ((g p * (w z.1 * w z.2) : ℝ) : ℂ)
  have I : Integrable (uncurry K) (volume.prod volume) :=
    (g.integrable.mul_prod (hw.mul_prod hw)).ofReal.bdd_mul (c := 1) (Continuous.aestronglyMeasurable (by fun_prop))
      (ae_of_all _ fun p => (Complex.norm_exp_ofReal_mul_I _).le)
  have e1 : ∀ p, ∫ z, K p z = ((exp (-s * (π ^ 2 * ‖p‖ ^ 2)) * ‖FT w p‖ ^ 2 : ℝ) : ℂ) := fun p => by
    --> p : Space  ⊢ ∫ (z : Space × Space), K p z = ↑(rexp (-s * (π ^ 2 * ‖p‖ ^ 2)) * ‖FT w p‖ ^ 2)
    rw [Complex.ofReal_mul, Complex.ofReal_pow, ← Complex.mul_conj', FT_def, ← integral_conj, ← integral_prod_mul, ← integral_const_mul,
      show -s * (π ^ 2 * ‖p‖ ^ 2) = -(s * π ^ 2) * ‖p‖ ^ 2 by ring, ← hg]
    --> ⊢ ∫ (z : Space × Space), K p z = ∫ (a : Space × Space), ↑(g p) * (Complex.exp (↑(-2 * π * inner ℝ a.1 p) * Complex.I) * ↑(w a.1) * (starRingEnd ℂ) (Complex.exp (↑(-2 * π * inner ℝ a.2 p) * Complex.I) * ↑(w a.2))) ∂volume.prod volume
    congr 1; ext z
    --> z : Space × Space
    --> ⊢ K p z = ↑(g p) * (Complex.exp (↑(-2 * π * inner ℝ z.1 p) * Complex.I) * ↑(w z.1) * (starRingEnd ℂ) (Complex.exp (↑(-2 * π * inner ℝ z.2 p) * Complex.I) * ↑(w z.2)))
    rw [map_mul, ← Complex.exp_conj, mul_mul_mul_comm (Complex.exp _), ← Complex.exp_add, map_mul, Complex.conj_ofReal, Complex.conj_ofReal, Complex.conj_I]
    --> ⊢ K p z = ↑(g p) * (Complex.exp (↑(-2 * π * inner ℝ z.1 p) * Complex.I + ↑(-2 * π * inner ℝ z.2 p) * -Complex.I) * (↑(w z.1) * ↑(w z.2)))
    simp only [K, inner_sub_right, real_inner_comm p]; push_cast; /-> ⊢ Complex.exp (-2 * ↑π * (↑(inner ℝ p z.1) - ↑(inner ℝ p z.2)) * Complex.I) * (↑(g p) * (↑(w z.1) * ↑(w z.2))) = ↑(g p) * (Complex.exp (-2 * ↑π * ↑(inner ℝ p z.1) * Complex.I + -2 * ↑π * ↑(inner ℝ p z.2) * -Complex.I) * (↑(w z.1) * ↑(w z.2))) -/ ring_nf
  have e2 : ∀ z, ∫ p, K p z = ((N3 s (‖z.1 - z.2‖ ^ 2) * (w z.1 * w z.2) : ℝ) : ℂ) := fun z => by
    --> z : Space × Space  ⊢ ∫ (p : Space), K p z = ↑(N3 s (‖z.1 - z.2‖ ^ 2) * (w z.1 * w z.2))
    have := fourier_gaussian_innerProductSpace (b := (s * π ^ 2 : ℝ)) (by rw [Complex.ofReal_re]; positivity) (z.1 - z.2)
    --> this : 𝓕 (fun v => Complex.exp (-↑(s * π ^ 2) * ↑‖v‖ ^ 2)) (z.1 - z.2) = (↑π / ↑(s * π ^ 2)) ^ (↑(Module.finrank ℝ Space) / 2) * Complex.exp (-↑π ^ 2 * ↑‖z.1 - z.2‖ ^ 2 / ↑(s * π ^ 2))
    have r : N3 s (‖z.1 - z.2‖ ^ 2) = (π / (s * π ^ 2)) ^ (3 / 2 : ℝ) * exp (-π ^ 2 * ‖z.1 - z.2‖ ^ 2 / (s * π ^ 2)) := by
      rw [show π / (s * π ^ 2) = (π * s)⁻¹ by field_simp, inv_rpow (by positivity), show (3 / 2 : ℝ) = 1 + 1 / 2 by norm_num,
        rpow_add (by positivity), rpow_one, ← sqrt_eq_rpow, N3, inv_mul_eq_div]; congr 2; /-> ⊢ -‖z.1 - z.2‖ ^ 2 / s = -π ^ 2 * ‖z.1 - z.2‖ ^ 2 / (s * π ^ 2) -/ field_simp
    rw [Complex.ofReal_mul, r, Complex.ofReal_mul _ (exp _), Complex.ofReal_cpow (by positivity)]
    --> ⊢ ∫ (p : Space), K p z = ↑(π / (s * π ^ 2)) ^ ↑(3 / 2) * ↑(rexp (-π ^ 2 * ‖z.1 - z.2‖ ^ 2 / (s * π ^ 2))) * ↑(w z.1 * w z.2)
    rw [fourier_eq', finrank_euclideanSpace_fin] at this
    --> this : ∫ (v : Space), Complex.exp (↑(-2 * π * inner ℝ v (z.1 - z.2)) * Complex.I) • … = (↑π / ↑(s * π ^ 2)) ^ (↑3 / 2) * …
    push_cast at this ⊢; rw [← this, ← integral_mul_const]; congr 1; ext p; simp only [K, hg, smul_eq_mul]; push_cast; ring
  constructor
  --> ⊢ Integrable (fun p => rexp (-s * (π ^ 2 * ‖p‖ ^ 2)) * ‖FT w p‖ ^ 2) volume
  · have := I.integral_prod_left.re
    --> this : Integrable (fun x => RCLike.re (∫ (y : Space × Space), uncurry K (x, y))) volume
    simpa only [uncurry, e1, RCLike.re_to_complex, Complex.ofReal_re] using this
  --> ⊢ ∫ (p : Space), rexp (-s * (π ^ 2 * ‖p‖ ^ 2)) * ‖FT w p‖ ^ 2 = Ht s w w
  · have := integral_integral_swap I
    --> this : ∫ (x : Space) (y : Space × Space), K x y = ∫ (y : Space × Space) (x : Space), K x y
    simp only [e1, e2, integral_complex_ofReal] at this; /-> this : ↑(∫ (x : Space), rexp (-s * (π ^ 2 * ‖x‖ ^ 2)) * ‖FT w x‖ ^ 2) = ↑(∫ (x : Space × Space), N3 s (‖x.1 - x.2‖ ^ 2) * (w x.1 * w x.2)) -/ exact_mod_cast this

lemma Ht_le {w : Space → ℝ} (hw : Integrable w) (h2 : Integrable fun x => w x ^ 2) {s : ℝ} (hs : 0 < s) : Ht s w w ≤ ∫ x, w x ^ 2 := by
  have e : ∀ x y : Space, N3 s (‖x - y‖ ^ 2) = G s x y := fun x y => by rw [G_apply hs, ds_comm, ds_norm]
  have e1 : ∀ x : Space, ∫ y, N3 s (‖x - y‖ ^ 2) * w x ^ 2 = w x ^ 2 := fun x => by simp only [integral_mul_const, e, ← It_def, It_G hs, one_mul]
  have I : Integrable (fun p : Space × Space => N3 s (‖p.1 - p.2‖ ^ 2) * w p.1 ^ 2) (volume.prod volume) := by
    refine (integrable_prod_iff ((Continuous.aestronglyMeasurable (by fun_prop)).mul h2.1.comp_fst)).2 ⟨ae_of_all _ fun x => ?_, ?_⟩
    --> x : Space
    --> ⊢ Integrable (fun y => ((fun p => N3 s (‖p.1 - p.2‖ ^ 2)) * fun z => w z.1 ^ 2) (x, y)) volume
    · simp only [Pi.mul_apply, e]; /-> ⊢ Integrable (fun y => (G s x.ofLp) y * w x ^ 2) volume -/ exact (G s x).integrable.mul_const _
    --> ⊢ Integrable (fun x => ∫ (y : Space), ‖((fun p => N3 s (‖p.1 - p.2‖ ^ 2)) * fun z => w z.1 ^ 2) (x, y)‖) volume
    · simpa only [Pi.mul_apply, norm_of_nonneg (mul_nonneg (N3_pos hs _).le (sq_nonneg _)), e1] using h2
  have v := integral_prod _ I; simp only [e1] at v
  --> v : ∫ (z : Space × Space), N3 s (‖z.1 - z.2‖ ^ 2) * w z.1 ^ 2 ∂volume.prod volume = ∫ (x : Space), w x ^ 2
  have := integral_mono ((Ht_ible hs hw hw).const_mul 2) (I.add I.swap) fun p => by
    --> p : Space × Space
    --> ⊢ 2 * (N3 s (‖p.1 - p.2‖ ^ 2) * (w p.1 * w p.2)) ≤ ((fun p => N3 s (‖p.1 - p.2‖ ^ 2) * w p.1 ^ 2) + (fun p => N3 s (‖p.1 - p.2‖ ^ 2) * w p.1 ^ 2) ∘ Prod.swap) p
    simp only [Pi.add_apply, comp, Prod.swap, norm_sub_rev p.2]; /-> ⊢ … ≤ N3 s (‖p.1 - p.2‖ ^ 2) * w p.1 ^ 2 + N3 s (‖p.1 - p.2‖ ^ 2) * w p.2 ^ 2 -/ nlinarith [mul_nonneg (N3_pos hs (‖p.1 - p.2‖ ^ 2)).le (sq_nonneg (w p.1 - w p.2))]
  --> this : ∫ (x : Space × Space), 2 * (N3 s (‖x.1 - x.2‖ ^ 2) * (w x.1 * w x.2)) ≤ ∫ (x : Space × Space), ((fun p => N3 s (‖p.1 - p.2‖ ^ 2) * w p.1 ^ 2) + (fun p => N3 s (‖p.1 - p.2‖ ^ 2) * w p.1 ^ 2) ∘ Prod.swap) x
  rw [integral_const_mul, ← Ht, Measure.volume_eq_prod, integral_add' I I.swap, comp_def, integral_prod_swap (fun p : Space × Space => N3 s (‖p.1 - p.2‖ ^ 2) * w p.1 ^ 2), v] at this
  --> this : 2 * Ht s w w ≤ (∫ (x : Space), w x ^ 2) + ∫ (x : Space), w x ^ 2
  linarith

theorem green {w : Space → ℝ} (hw : Integrable w) (h2 : Integrable fun x => w x ^ 2) (f : SF) (n : ℕ) (d s : ℕ → ℝ) (ε θ κ : ℝ)
    (hd : ∀ j, 0 < d j) (hs : ∀ j, 0 < s j) (hε : 0 < ε)
    (h : ∀ t, 0 ≤ t → 1 ≤ (∑ j ∈ range n, d j * exp (-s j * t) + ε) * (4 * θ * t + κ)) :
    2 * ∫ x, w x * f x ≤ ∑ j ∈ range n, d j * Ht (s j) w w + ε * (∫ x, w x ^ 2) + (θ * Kin f + κ * So f f) := by
  obtain ⟨I, hI⟩ := FT_pair hw f
  --> I : Integrable (fun p => ‖FT w p‖ * ‖FT (⇑f) p‖) volume
  --> hI : ∫ (x : Space), w x * f x ≤ ∫ (p : Space), ‖FT w p‖ * ‖FT (⇑f) p‖
  have T : Filter.Tendsto (fun u : ℝ => ∫ p, exp (-u * (π ^ 2 * ‖p‖ ^ 2)) * (‖FT w p‖ * ‖FT f p‖)) (nhdsWithin 0 (Set.Ioi 0)) (nhds (∫ p, ‖FT w p‖ * ‖FT f p‖)) := by
    refine tendsto_integral_filter_of_dominated_convergence _ (.of_forall fun u => (Continuous.aestronglyMeasurable (by fun_prop)).mul I.1) ?_ I
      (ae_of_all _ fun p => (Continuous.tendsto' (by fun_prop) _ _ (by simp)).mono_left nhdsWithin_le_nhds)
    --> ⊢ ∀ᶠ (n : ℝ) in nhdsWithin 0 (Set.Ioi 0), ∀ᵐ (a : Space), ‖rexp (-n * (π ^ 2 * ‖a‖ ^ 2)) * (‖FT w a‖ * ‖FT (⇑f) a‖)‖ ≤ ‖FT w a‖ * ‖FT (⇑f) a‖
    filter_upwards [self_mem_nhdsWithin] with u (hu : 0 < u); refine ae_of_all _ fun p => ?_
    --> u : ℝ;  hu : 0 < u;  p : Space
    --> ⊢ ‖rexp (-u * (π ^ 2 * ‖p‖ ^ 2)) * (‖FT w p‖ * ‖FT (⇑f) p‖)‖ ≤ ‖FT w p‖ * ‖FT (⇑f) p‖
    rw [norm_of_nonneg (by positivity)]; /-> ⊢ rexp (-u * (π ^ 2 * ‖p‖ ^ 2)) * (‖FT w p‖ * ‖FT (⇑f) p‖) ≤ ‖FT w p‖ * ‖FT (⇑f) p‖ -/ exact mul_le_of_le_one_left (by positivity) (exp_le_one_iff.2 (by rw [neg_mul, neg_nonpos]; /-> ⊢ 0 ≤ u * (π ^ 2 * ‖p‖ ^ 2) -/ positivity))
  refine le_trans (by linarith) (le_of_tendsto (T.const_mul 2) ?_)
  --> ⊢ ∀ᶠ (c : ℝ) in nhdsWithin 0 (Set.Ioi 0), 2 * ∫ (p : Space), rexp (-c * (π ^ 2 * ‖p‖ ^ 2)) * (‖FT w p‖ * ‖FT (⇑f) p‖) ≤ …
  filter_upwards [self_mem_nhdsWithin] with u (hu : 0 < u)
  --> u : ℝ;  hu : 0 < u  ⊢ 2 * ∫ (p : Space), rexp (-u * (π ^ 2 * ‖p‖ ^ 2)) * (‖FT w p‖ * ‖FT (⇑f) p‖) ≤ …
  have I1 := integrable_finset_sum (range n) fun j _ => (FT_heat hw (hs j)).1.const_mul (d j)
  --> I1 : Integrable (fun a => ∑ i ∈ range n, d i * (rexp (-s i * (π ^ 2 * ‖a‖ ^ 2)) * ‖FT w a‖ ^ 2)) volume
  have I2 := (FT_heat hw hu).1.const_mul ε
  --> I2 : Integrable (fun x => ε * (rexp (-u * (π ^ 2 * ‖x‖ ^ 2)) * ‖FT w x‖ ^ 2)) volume
  have I3 := (integrable_finset_sum univ fun k _ => (FT_sq (dd k f)).1).const_mul θ
  --> I3 : Integrable (fun x => θ * ∑ i, ‖FT (⇑((dd i) f)) x‖ ^ 2) volume
  have I4 := (FT_sq f).1.const_mul κ
  --> I4 : Integrable (fun x => κ * ‖FT (⇑f) x‖ ^ 2) volume
  rw [← integral_const_mul]
  --> ⊢ ∫ (a : Space), 2 * (rexp (-u * (π ^ 2 * ‖a‖ ^ 2)) * (‖FT w a‖ * ‖FT (⇑f) a‖)) ≤ …
  refine (integral_mono_of_nonneg (ae_of_all _ fun p => by positivity) ((I1.add I2).add (I3.add I4)) (ae_of_all _ fun p => ?_)).trans ?_
  --> p : Space
  --> ⊢ 2 * (rexp (-u * (π ^ 2 * ‖p‖ ^ 2)) * (‖FT w p‖ * ‖FT (⇑f) p‖)) ≤ (((fun a => ∑ i ∈ range n, d i * (rexp (-s i * (π ^ 2 * ‖a‖ ^ 2)) * ‖FT w a‖ ^ 2)) + fun x => ε * (rexp (-u * (π ^ 2 * ‖x‖ ^ 2)) * ‖FT w x‖ ^ 2)) + ((fun x => θ * ∑ i, ‖FT (⇑((dd i) f)) x‖ ^ 2) + fun x => κ * ‖FT (⇑f) x‖ ^ 2)) p
  · simp only [Pi.add_apply, FT_dd]
    --> ⊢ … ≤ ∑ i ∈ range n, d i * (rexp (-s i * (π ^ 2 * ‖p‖ ^ 2)) * ‖FT w p‖ ^ 2) + ε * (rexp (-u * (π ^ 2 * ‖p‖ ^ 2)) * ‖FT w p‖ ^ 2) + (θ * (4 * (π ^ 2 * ‖p‖ ^ 2) * ‖FT (⇑f) p‖ ^ 2) + κ * ‖FT (⇑f) p‖ ^ 2)
    have t0 : 0 ≤ π ^ 2 * ‖p‖ ^ 2 := by positivity
    generalize π ^ 2 * ‖p‖ ^ 2 = t at *
    --> t : ℝ;  t0 : 0 ≤ t
    --> ⊢ 2 * (rexp (-u * t) * (‖FT w p‖ * ‖FT (⇑f) p‖)) ≤ ∑ i ∈ range n, d i * (rexp (-s i * t) * ‖FT w p‖ ^ 2) + ε * (rexp (-u * t) * ‖FT w p‖ ^ 2) + (θ * (4 * t * ‖FT (⇑f) p‖ ^ 2) + κ * ‖FT (⇑f) p‖ ^ 2)
    simp only [← mul_assoc (d _), ← sum_mul]
    --> ⊢ … ≤ (∑ i ∈ range n, d i * rexp (-s i * t)) * ‖FT w p‖ ^ 2 + ε * (rexp (-u * t) * ‖FT w p‖ ^ 2) + …
    have h := h t t0
    --> h : 1 ≤ (∑ j ∈ range n, d j * rexp (-s j * t) + ε) * (4 * θ * t + κ)
    have S0 : 0 ≤ ∑ j ∈ range n, d j * exp (-s j * t) := sum_nonneg fun j _ => by have := hd j; /-> j : ℕ;  x✝ : j ∈ range n;  this : 0 < d j  ⊢ 0 ≤ d j * rexp (-s j * t) -/ positivity
    have e1 : exp (-u * t) ≤ 1 := exp_le_one_iff.2 (by nlinarith)
    have e0 := exp_pos (-u * t)
    --> e0 : 0 < rexp (-u * t)
    generalize ∑ j ∈ range n, d j * exp (-s j * t) = S at *; generalize exp (-u * t) = e at *
    --> S : ℝ;  h : 1 ≤ (S + ε) * (4 * θ * t + κ);  S0 : 0 ≤ S;  e : ℝ;  e1 : e ≤ 1;  e0 : 0 < e
    --> ⊢ 2 * (e * (‖FT w p‖ * ‖FT (⇑f) p‖)) ≤ S * ‖FT w p‖ ^ 2 + ε * (e * ‖FT w p‖ ^ 2) + …
    generalize ‖FT w p‖ = a; generalize ‖FT f p‖ = b
    --> a b : ℝ  ⊢ 2 * (e * (a * b)) ≤ S * a ^ 2 + ε * (e * a ^ 2) + (θ * (4 * t * b ^ 2) + κ * b ^ 2)
    have : 2 * (e * (a * b)) ≤ (S + ε) * e ^ 2 * a ^ 2 + (4 * θ * t + κ) * b ^ 2 := by
      refine le_of_mul_le_mul_left ?_ (show 0 < S + ε by linarith)
      --> ⊢ (S + ε) * (2 * (e * (a * b))) ≤ (S + ε) * ((S + ε) * e ^ 2 * a ^ 2 + (4 * θ * t + κ) * b ^ 2)
      nlinarith [sq_nonneg ((S + ε) * e * a - b), mul_le_mul_of_nonneg_right h (sq_nonneg b)]
    have e2 : e ^ 2 ≤ e := by nlinarith
    have e3 : (S + ε) * e ^ 2 ≤ S + ε * e := by nlinarith
    nlinarith [mul_le_mul_of_nonneg_right e3 (sq_nonneg a)]
  --> ⊢ ∫ (a : Space), (((fun a => ∑ i ∈ range n, d i * (rexp (-s i * (π ^ 2 * ‖a‖ ^ 2)) * ‖FT w a‖ ^ 2)) + fun x => ε * (rexp (-u * (π ^ 2 * ‖x‖ ^ 2)) * ‖FT w x‖ ^ 2)) + ((fun x => θ * ∑ i, ‖FT (⇑((dd i) f)) x‖ ^ 2) + fun x => κ * ‖FT (⇑f) x‖ ^ 2)) a ≤ …
  · rw [integral_add' (I1.add I2) (I3.add I4), integral_add' I1 I2, integral_add' I3 I4]
    --> ⊢ ((∫ (a : Space), …) + ∫ (a : Space), ε * (rexp (-u * (π ^ 2 * ‖a‖ ^ 2)) * ‖FT w a‖ ^ 2)) + ((∫ (a : Space), θ * ∑ i, ‖FT (⇑((dd i) f)) a‖ ^ 2) + ∫ (a : Space), κ * ‖FT (⇑f) a‖ ^ 2) ≤ …
    simp only [integral_const_mul]
    --> ⊢ (… + ε * ∫ (a : Space), rexp (-u * (π ^ 2 * ‖a‖ ^ 2)) * ‖FT w a‖ ^ 2) + ((θ * ∫ (a : Space), ∑ i, ‖FT (⇑((dd i) f)) a‖ ^ 2) + κ * ∫ (a : Space), ‖FT (⇑f) a‖ ^ 2) ≤ …
    rw [integral_finset_sum _ fun j _ => (FT_heat hw (hs j)).1.const_mul (d j), integral_finset_sum _ fun k _ => (FT_sq (dd k f)).1]
    --> ⊢ ((∑ i ∈ range n, ∫ (a : Space), …) + …) + ((θ * ∑ i, ∫ (a : Space), ‖FT (⇑((dd i) f)) a‖ ^ 2) + κ * ∫ (a : Space), ‖FT (⇑f) a‖ ^ 2) ≤ …
    simp only [integral_const_mul, (FT_heat hw (hs _)).2, (FT_heat hw hu).2, (FT_sq _).2, Kin]
    --> ⊢ ∑ x ∈ range n, d x * Ht (s x) w w + ε * Ht u w w + (θ * ∑ x, (So ((dd x) f)) ((dd x) f) + κ * (So f) f) ≤ … + (θ * ∑ k, (So ((dd k) f)) ((dd k) f) + κ * (So f) f)
    nlinarith [Ht_le hw h2 hu]

lemma poin1 {l u k : ℝ} (h : l < u) (k0 : 0 ≤ k) (hk : k * (u - l) < π) {f f' : ℝ → ℝ} (hf : ∀ x, HasDerivAt f (f' x) x) (c : Continuous f')
    (z : ∫ x in l..u, f x = 0) : k ^ 2 * ∫ x in l..u, f x * f x ≤ ∫ x in l..u, f' x * f' x := by
  have cf : Continuous f := continuous_iff_continuousAt.2 fun x => (hf x).continuousAt
  let W := fun x => ∫ t in l..x, f t
  have hW : ∀ x, HasDerivAt W (f x) x := fun x => (cf.integral_hasStrictDerivAt l x).hasDerivAt
  let q := fun x => k * tan (k * (x - (l + u) / 2))
  have hq : ∀ x ∈ Set.Icc l u, HasDerivAt q (k ^ 2 + q x ^ 2) x := fun x hx => by
    --> x : ℝ;  hx : x ∈ Set.Icc l u  ⊢ HasDerivAt q (k ^ 2 + q x ^ 2) x
    have : cos (k * (x - (l + u) / 2)) ≠ 0 := (cos_pos_of_mem_Ioo ⟨by nlinarith [hx.1], by nlinarith [hx.2]⟩).ne'
    refine (((hasDerivAt_tan this).comp x (((hasDerivAt_id' x).sub_const _).const_mul k)).const_mul k).congr_deriv ?_
    --> ⊢ k * (1 / cos (k * (x - (l + u) / 2)) ^ 2 * (k * 1)) = k ^ 2 + q x ^ 2
    rw [← inv_one_add_tan_sq this]; simp [q]; /-> ⊢ k * ((1 + tan (k * (x - (l + u) / 2)) ^ 2) * k) = k ^ 2 + (k * tan (k * (x - (l + u) / 2))) ^ 2 -/ ring
  have D := fun x hx => ((((hW x).fun_mul (hf x)).const_mul 2).fun_add ((hq x hx).fun_mul ((hW x).fun_mul (hW x)))).const_mul (-k ^ 2)
  --> D : ∀ x ∈ Set.Icc l u, HasDerivAt (fun y => -k ^ 2 * (2 * (W y * f y) + q y * (W y * W y))) (-k ^ 2 * (2 * (f x * f x + W x * f' x) + ((k ^ 2 + q x ^ 2) * (W x * W x) + q x * (f x * W x + W x * f x)))) x
  have := intervalIntegral.sub_le_integral_of_hasDeriv_right_of_le (φ := fun x => f' x * f' x - k ^ 2 * (f x * f x)) h.le
    (fun x hx => (D x hx).continuousAt.continuousWithinAt) (fun x hx => (D x (Set.Ioo_subset_Icc_self hx)).hasDerivWithinAt)
    (Continuous.integrableOn_Icc (by fun_prop)) (fun x _ => by nlinarith [sq_nonneg (f' x + k ^ 2 * W x), sq_nonneg (k * (f x + q x * W x))])
  --> this : -k ^ 2 * (2 * (W u * f u) + q u * (W u * W u)) - -k ^ 2 * (2 * (W l * f l) + q l * (W l * W l)) ≤ ∫ (y : ℝ) in l..u, f' y * f' y - k ^ 2 * (f y * f y)
  rw [intervalIntegral.integral_sub (Continuous.intervalIntegrable (by fun_prop) _ _) (Continuous.intervalIntegrable (by fun_prop) _ _)] at this
  --> this : … ≤ (∫ (x : ℝ) in l..u, f' x * f' x) - ∫ (x : ℝ) in l..u, k ^ 2 * (f x * f x)
  simpa [W, z] using this

def Bx (l u : Fin 3 → ℝ) : Set Space := {x | ∀ d, l d < x d ∧ x d ≤ u d}
lemma Bx_meas (l u) : MeasurableSet (Bx l u) := by unfold Bx; /-> ⊢ MeasurableSet {x | ∀ (d : Fin 3), l d < x.ofLp d ∧ x.ofLp d ≤ u d} -/ measurability
lemma int_Bx (l u) (f : Space → ℝ) : ∫ x in Bx l u, f x = ∫ x, f (WithLp.toLp 2 x) ∂Measure.pi fun d => volume.restrict (Set.Ioc (l d) (u d)) := by
  rw [← (PiLp.volume_preserving_toLp (Fin 3)).setIntegral_preimage_emb (MeasurableEquiv.toLp 2 _).measurableEmbedding, ← Measure.restrict_pi_pi]
  --> ⊢ ∫ (x : Fin 3 → ℝ) in WithLp.toLp 2 ⁻¹' Bx l u, f (WithLp.toLp 2 x) ∂volume = ∫ (x : Fin 3 → ℝ) in Set.univ.pi fun i => Set.Ioc (l i) (u i), f (WithLp.toLp 2 x) ∂Measure.pi fun d => volume
  congr 2; ext; /-> ⊢ x✝ ∈ WithLp.toLp 2 ⁻¹' Bx l u ↔ x✝ ∈ Set.univ.pi fun i => Set.Ioc (l i) (u i) -/ simp [Bx]
lemma Bx_sep {l u} (h : ∀ d, l d < u d) (f : Fin 3 → ℝ → ℝ) : ∫ x in Bx l u, ∏ d, f d (x d) = ∏ d, ∫ x in l d..u d, f d x := by
  rw [int_Bx, integral_fintype_prod_eq_prod f]; /-> ⊢ ∏ i, ∫ (x : ℝ) in Set.Ioc (l i) (u i), f i x = ∏ d, ∫ (x : ℝ) in l d..u d, f d x -/ simp only [intervalIntegral.integral_of_le (h _).le]
lemma Bx_vol {l u} (h : ∀ d, l d < u d) (c : ℝ) : ∫ x in Bx l u, c = (∏ d, (u d - l d)) * c := by
  have := Bx_sep h fun _ _ => 1
  --> this : ∫ (x : Space) in Bx l u, ∏ d, 1 = ∏ d, ∫ (x : ℝ) in l d..u d, 1
  simp at this; /-> this : volume.real (Bx l u) = ∏ x, (u x - l x) -/ simp [this]
lemma Bx_ible (l u) {f : Space → ℝ} (c : Continuous f) : IntegrableOn f (Bx l u) :=
  (c.continuousOn.integrableOn_compact ((isCompact_Icc (a := l) (b := u)).image (PiLp.continuous_toLp 2 _))).mono_set
    fun x hx => ⟨x, ⟨fun d => (hx d).1.le, fun d => (hx d).2⟩, rfl⟩
lemma Bx_G {l u} (h : ∀ d, l d < u d) {v} (hv : 0 < v) (c) : ∫ x in Bx l u, G v c x = ∏ d, (Eb v (u d - c d) - Eb v (l d - c d)) := by
  simp only [G_prod hv]; rw [Bx_sep h fun d x => n1 v (x - c d)]; /-> ⊢ ∏ d, ∫ (x : ℝ) in l d..u d, n1 v (x - c d) = ∏ d, (Eb v (u d - c d) - Eb v (l d - c d)) -/ simp only [Eb_int hv]
def IB (l u : Fin 3 → ℝ) : SF →ₗ[ℝ] ℝ where
  toFun f := ∫ x in Bx l u, f x
  map_add' f g := integral_add f.integrable.restrict g.integrable.restrict
  map_smul' c f := integral_const_mul c _
lemma IB_def (l u f) : IB l u f = ∫ x in Bx l u, f x := rfl
def ind (l u : Fin 3 → ℝ) : Space → ℝ := (Bx l u).indicator 1
lemma ind_ible (l u) : Integrable (ind l u) := (integrable_indicator_iff (Bx_meas l u)).2 (Bx_ible l u continuous_const)
lemma ind_sq (l u x) : ind l u x ^ 2 = ind l u x := by by_cases h : x ∈ Bx l u <;> simp [ind, h]
lemma ind_mul (l u) (f : Space → ℝ) : ∫ x, ind l u x * f x = ∫ x in Bx l u, f x := by
  rw [← integral_indicator (Bx_meas l u)]; congr 1; ext x; /-> x : Space  ⊢ ind l u x * f x = (Bx l u).indicator f x -/ by_cases h : x ∈ Bx l u <;> simp [ind, h]
lemma Ht_BB {l u a b} (h : ∀ d, l d < u d) (k : ∀ d, a d < b d) {s} (hs : 0 < s) :
    Ht s (ind l u) (ind a b) = ∏ d, (Fb s (b d - l d) - Fb s (a d - l d) - Fb s (b d - u d) + Fb s (a d - u d)) := by
  simp only [Ht_iter hs (ind_ible _ _) (ind_ible _ _), ind_mul, Bx_G k hs]
  --> ⊢ ∫ (x : Space) in Bx l u, ∏ d, (Eb s (b d - x.ofLp d) - Eb s (a d - x.ofLp d)) = …
  rw [Bx_sep h fun d x => Eb s (b d - x) - Eb s (a d - x)]; /-> ⊢ ∏ d, ∫ (x : ℝ) in l d..u d, Eb s (b d - x) - Eb s (a d - x) = … -/ simp only [Fb_int hs]

lemma poin3 {l u : Fin 3 → ℝ} {k : ℝ} (h : ∀ d, l d < u d) (k0 : 0 ≤ k) (hk : ∀ d, k * (u d - l d) < π) (f : SF) :
    k ^ 2 * (IB l u (ml f f) - IB l u f ^ 2 / ∏ d, (u d - l d)) ≤ ∑ d, IB l u (ml (dd d f) (dd d f)) := by
  have p := fun d => sub_pos.2 (h d)
  --> p : ∀ (d : Fin 3), 0 < u d - l d
  let μ : Fin 3 → Measure ℝ := fun d => ENNReal.ofReal (u d - l d)⁻¹ • volume.restrict (Set.Ioc (l d) (u d))
  have : ∀ d, IsProbabilityMeasure (μ d) := fun d => ⟨by
    --> d : Fin 3  ⊢ (μ d) Set.univ = 1
    simp only [μ, Measure.smul_apply, Measure.restrict_apply_univ, volume_Ioc, smul_eq_mul]
    --> ⊢ ENNReal.ofReal (u d - l d)⁻¹ * ENNReal.ofReal (u d - l d) = 1
    rw [← ENNReal.ofReal_mul (inv_pos.2 (p d)).le, inv_mul_cancel₀ (p d).ne']; /-> ⊢ ENNReal.ofReal 1 = 1 -/ simp⟩
  have i1 : ∀ d (g : ℝ → ℝ), ∫ x, g x ∂μ d = (u d - l d)⁻¹ * ∫ x in l d..u d, g x := fun d g => by
    --> d : Fin 3;  g : ℝ → ℝ  ⊢ ∫ (x : ℝ), g x ∂μ d = (u d - l d)⁻¹ * ∫ (x : ℝ) in l d..u d, g x
    rw [integral_smul_measure, ENNReal.toReal_ofReal (inv_pos.2 (p d)).le, intervalIntegral.integral_of_le (h d).le]; /-> ⊢ (u d - l d)⁻¹ • ∫ (x : ℝ) in Set.Ioc (l d) (u d), g x ∂volume = (u d - l d)⁻¹ * ∫ (x : ℝ) in Set.Ioc (l d) (u d), g x ∂volume -/ rfl
  let B : SF → (Fin 3 → ℝ) →ᵇ ℝ := fun g => g.toBoundedContinuousFunction.compContinuous ⟨WithLp.toLp 2, PiLp.continuous_toLp _ _⟩
  have i3 : ∀ g, ex μ (B g) = IB l u g / ∏ d, (u d - l d) := fun g => by
    --> g : SF  ⊢ (ex μ) (B g) = (IB l u) g / ∏ d, (u d - l d)
    have : Measure.pi μ = (∏ d, ENNReal.ofReal (u d - l d)⁻¹) • Measure.pi fun d => volume.restrict (Set.Ioc (l d) (u d)) :=
      Measure.pi_eq fun s hs => by simp only [μ, Measure.smul_apply, Measure.pi_pi, smul_eq_mul, prod_mul_distrib]
    rw [ex_def, this, integral_smul_measure, IB_def, int_Bx, ENNReal.toReal_prod]
    --> ⊢ ((∏ i, (ENNReal.ofReal (u i - l i)⁻¹).toReal) • ∫ (x : Fin 3 → ℝ), (B g) x ∂Measure.pi fun d => volume.restrict (Set.Ioc (l d) (u d))) = (∫ (x : Fin 3 → ℝ), g (WithLp.toLp 2 x) ∂Measure.pi fun d => volume.restrict (Set.Ioc (l d) (u d))) / ∏ d, (u d - l d)
    simp only [ENNReal.toReal_ofReal (inv_pos.2 (p _)).le, prod_inv_distrib, smul_eq_mul, inv_mul_eq_div]; /-> ⊢ (∫ (x : Fin 3 → ℝ), (B g) x ∂…) / ∏ x, (u x - l x) = … -/ rfl
  have v : ∀ d, k ^ 2 * (ex μ (B f * B f) - ex μ (av μ d (B f) * av μ d (B f))) ≤ ex μ (B (ml (dd d f) (dd d f))) := fun d => by
    --> d : Fin 3
    --> ⊢ k ^ 2 * ((ex μ) (B f * B f) - (ex μ) ((av μ d) (B f) * (av μ d) (B f))) ≤ (ex μ) (B ((ml ((dd d) f)) ((dd d) f)))
    rw [← ex_var, ← ex_av μ d, ← ex_av μ d (B _), ← smul_eq_mul, ← map_smul]; refine ex_mono μ fun x => ?_
    --> x : Fin 3 → ℝ
    --> ⊢ (k ^ 2 • (av μ d) ((B f - (av μ d) (B f)) * (B f - (av μ d) (B f)))) x ≤ ((av μ d) (B ((ml ((dd d) f)) ((dd d) f)))) x
    rw [BoundedContinuousFunction.smul_apply, av_apply, av_apply, i1, i1, smul_eq_mul, mul_left_comm]
    --> ⊢ (u d - l d)⁻¹ * (k ^ 2 * ∫ (x_1 : ℝ) in l d..u d, … (update x d x_1)) ≤ (u d - l d)⁻¹ * ∫ (x_1 : ℝ) in l d..u d, (B ((ml ((dd d) f)) ((dd d) f))) (update x d x_1)
    refine mul_le_mul_of_nonneg_left ?_ (inv_pos.2 (p d)).le
    --> ⊢ k ^ 2 * ∫ (x_1 : ℝ) in l d..u d, ((B f - (av μ d) (B f)) * (B f - (av μ d) (B f))) (update x d x_1) ≤ ∫ (x_1 : ℝ) in l d..u d, (B ((ml ((dd d) f)) ((dd d) f))) (update x d x_1)
    simp only [BoundedContinuousFunction.mul_apply, BoundedContinuousFunction.sub_apply, free_av μ d (B f) x _]
    --> ⊢ k ^ 2 * ∫ (x_1 : ℝ) in l d..u d, ((B f) (update x d x_1) - ((av μ d) (B f)) x) * ((B f) (update x d x_1) - ((av μ d) (B f)) x) ≤ …
    refine poin1 (h d) k0 (hk d) (fun t => (dd_line d f x t).sub_const (av μ d (B f) x)) (by fun_prop) ?_
    --> ⊢ ∫ (x_1 : ℝ) in l d..u d, (B f) (update x d x_1) - ((av μ d) (B f)) x = 0
    rw [intervalIntegral.integral_sub (Continuous.intervalIntegrable (by fun_prop) _ _) (by simp), av_apply, i1,
      intervalIntegral.integral_const, smul_eq_mul, mul_inv_cancel_left₀ (p d).ne']; /-> ⊢ (∫ (x_1 : ℝ) in l d..u d, (B f) (update x d x_1)) - ∫ (x_1 : ℝ) in l d..u d, (B f) (update x d x_1) = 0 -/ exact sub_self _
  have c : av μ 2 (av μ 1 (av μ 0 (B f))) = (av μ 2 (av μ 1 (av μ 0 (B f))) 0) • 1 := by
    ext x
    --> x : Fin 3 → ℝ
    --> ⊢ ((av μ 2) ((av μ 1) ((av μ 0) (B f)))) x = (((av μ 2) ((av μ 1) ((av μ 0) (B f)))) 0 • 1) x
    rw [← ((free_av μ 0 (B f)).av μ 1).av μ 2 x 0, ← (free_av μ 1 _).av μ 2 _ 0, ← free_av μ 2 _ _ 0]
    --> ⊢ … (update (update (update x 0 0) 1 0) 2 0) = …
    simp; congr 1; ext d; /-> d : Fin 3  ⊢ update (update (update x 0 0) 1 0) 2 0 d = 0 d -/ fin_cases d <;> simp
  have o : ex μ 1 = 1 := by simp [ex_def]
  have m := congrArg (ex μ) c
  --> m : (ex μ) ((av μ 2) ((av μ 1) ((av μ 0) (B f)))) = (ex μ) (((av μ 2) ((av μ 1) ((av μ 0) (B f)))) 0 • 1)
  simp only [ex_av, map_smul, o, smul_eq_mul, mul_one] at m
  --> m : (ex μ) (B f) = ((av μ 2) ((av μ 1) ((av μ 0) (B f)))) 0
  rw [← m] at c
  --> c : (av μ 2) ((av μ 1) ((av μ 0) (B f))) = (ex μ) (B f) • 1
  have a := ex_var_av μ 1 0 (B f)
  --> a : (ex μ) ((av μ 0) (B f) * (av μ 0) (B f)) - (ex μ) ((av μ 1) ((av μ 0) (B f)) * (av μ 1) ((av μ 0) (B f))) ≤ (ex μ) (B f * B f) - (ex μ) ((av μ 1) (B f) * (av μ 1) (B f))
  have b := (ex_var_av μ 2 1 (av μ 0 (B f))).trans (ex_var_av μ 2 0 (B f))
  --> b : (ex μ) ((av μ 1) ((av μ 0) (B f)) * (av μ 1) ((av μ 0) (B f))) - (ex μ) ((av μ 2) ((av μ 1) ((av μ 0) (B f))) * (av μ 2) ((av μ 1) ((av μ 0) (B f)))) ≤ (ex μ) (B f * B f) - (ex μ) ((av μ 2) (B f) * (av μ 2) (B f))
  rw [c] at b; simp only [smul_mul_smul_comm, map_smul, mul_one, o, smul_eq_mul] at b
  --> b : … - (ex μ) (B f) * (ex μ) (B f) ≤ …
  have r : k ^ 2 * (ex μ (B (ml f f)) - ex μ (B f) ^ 2) ≤ ∑ d, ex μ (B (ml (dd d f) (dd d f))) := by
    rw [Fin.sum_univ_three, show B (ml f f) = B f * B f from rfl]
    --> ⊢ k ^ 2 * ((ex μ) (B f * B f) - (ex μ) (B f) ^ 2) ≤ (ex μ) (B ((ml ((dd 0) f)) ((dd 0) f))) + (ex μ) (B ((ml ((dd 1) f)) ((dd 1) f))) + (ex μ) (B ((ml ((dd 2) f)) ((dd 2) f)))
    nlinarith [v 0, v 1, v 2, mul_le_mul_of_nonneg_left a (sq_nonneg k), mul_le_mul_of_nonneg_left b (sq_nonneg k)]
  have P : 0 < ∏ d, (u d - l d) := prod_pos fun d _ => p d
  simp only [i3, ← sum_div] at r; rw [le_div_iff₀ P] at r
  --> r : k ^ 2 * ((IB l u) ((ml f) f) / ∏ d, (u d - l d) - ((IB l u) f / ∏ d, (u d - l d)) ^ 2) * ∏ d, (u d - l d) ≤ ∑ i, (IB l u) ((ml ((dd i) f)) ((dd i) f))
  refine le_trans (le_of_eq ?_) r; /-> ⊢ … = k ^ 2 * ((IB l u) ((ml f) f) / ∏ d, (u d - l d) - ((IB l u) f / ∏ d, (u d - l d)) ^ 2) * ∏ d, (u d - l d) -/ field_simp

def dfc (u0 η : ℝ) (U f : SF) : SF := u0 • ml f f + ml U (ml f f) - η • ∑ d, ml (dd d f) (dd d f)
lemma dfc_neg {u0 η : ℝ} (h : 0 ≤ η) (U f : SF) {x} (k : u0 + U x ≤ 0) : dfc u0 η U f x ≤ 0 := by
  have := mul_nonneg h (sum_nonneg fun d (_ : d ∈ univ) => mul_self_nonneg (dd d f x))
  --> this : 0 ≤ η * ∑ i, ((dd i) f) x * ((dd i) f) x
  simp [dfc]; /-> ⊢ u0 * (f x * f x) + U x * (f x * f x) ≤ η * ∑ i, ((dd i) f) x * ((dd i) f) x -/ nlinarith [mul_self_nonneg (f x)]

lemma cell {l u : Fin 3 → ℝ} {k η u0 M : ℝ} (h : ∀ d, l d < u d) (k0 : 0 ≤ k) (hk : ∀ d, k * (u d - l d) < π) (hη : 0 ≤ η) (U f : SF)
    (hM : ∀ x ∈ Bx l u, u0 + U x ≤ M) (hL : M < η * k ^ 2) :
    IB l u (dfc u0 η U f) ≤ (u0 * (∏ d, (u d - l d)) + IB l u U + (IB l u (ml U U) - IB l u U ^ 2 / ∏ d, (u d - l d)) / (η * k ^ 2 - M))
      / (∏ d, (u d - l d)) ^ 2 * IB l u f ^ 2 := by
  have P : 0 < ∏ d, (u d - l d) := prod_pos fun d _ => sub_pos.2 (h d)
  have p := mul_le_mul_of_nonneg_left (poin3 h k0 hk f) hη
  --> p : η * (k ^ 2 * ((IB l u) ((ml f) f) - (IB l u) f ^ 2 / ∏ d, (u d - l d))) ≤ η * ∑ d, (IB l u) ((ml ((dd d) f)) ((dd d) f))
  have vol := Bx_vol h
  --> vol : ∀ (c : ℝ), ∫ (x : Space) in Bx l u, c = (∏ d, (u d - l d)) * c
  generalize ∏ d, (u d - l d) = V at *
  --> V : ℝ;  P : 0 < V
  --> p : η * (k ^ 2 * ((IB l u) ((ml f) f) - (IB l u) f ^ 2 / V)) ≤ η * ∑ d, (IB l u) ((ml ((dd d) f)) ((dd d) f))
  --> vol : ∀ (c : ℝ), ∫ (x : Space) in Bx l u, c = V * c
  --> ⊢ (IB l u) (dfc u0 η U f) ≤ (u0 * V + (IB l u) U + ((IB l u) ((ml U) U) - (IB l u) U ^ 2 / V) / (η * k ^ 2 - M)) / V ^ 2 * (IB l u) f ^ 2
  obtain ⟨a, ha⟩ : ∃ a, IB l u f = a * V := ⟨_, (div_mul_cancel₀ _ P.ne').symm⟩
  obtain ⟨n, hn⟩ : ∃ a, IB l u U = a * V := ⟨_, (div_mul_cancel₀ _ P.ne').symm⟩
  have g := sub_pos.2 hL
  --> g : 0 < η * k ^ 2 - M
  set b := a ^ 2 / (η * k ^ 2 - M) with hb
  have := setIntegral_mono_on (Bx_ible l u ((u0 - η * k ^ 2) • ml f f + ml U (ml f f) + (2 * a * (η * k ^ 2 - u0 - n)) • f
    + (2 * n * b - a ^ 2) • U - b • ml U U).continuous) (Bx_ible l u (continuous_const (y := a ^ 2 * (η * k ^ 2 - u0 - 2 * n) + b * n ^ 2))) (Bx_meas l u) fun x hx => by
      --> x : Space;  hx : x ∈ Bx l u
      --> ⊢ ((u0 - η * k ^ 2) • (ml f) f + (ml U) ((ml f) f) + (2 * a * (η * k ^ 2 - u0 - n)) • f + (2 * n * b - a ^ 2) • U - b • (ml U) U) x ≤ a ^ 2 * (η * k ^ 2 - u0 - 2 * n) + b * n ^ 2
      simp only [_root_.add_apply, _root_.sub_apply, _root_.smul_apply, ml_apply, smul_eq_mul]
      --> ⊢ (u0 - η * k ^ 2) * (f x * f x) + U x * (f x * f x) + 2 * a * (η * k ^ 2 - u0 - n) * f x + (2 * n * b - a ^ 2) * U x - b * (U x * U x) ≤ …
      have : 2 * a * (U x - n) * (f x - a) - (η * k ^ 2 - M) * (f x - a) ^ 2 ≤ b * (U x - n) ^ 2 := by
        rw [hb, div_mul_eq_mul_div, le_div_iff₀ g]; /-> ⊢ (2 * a * (U x - n) * (f x - a) - (η * k ^ 2 - M) * (f x - a) ^ 2) * (η * k ^ 2 - M) ≤ a ^ 2 * (U x - n) ^ 2 -/ nlinarith [sq_nonneg (a * (U x - n) - (η * k ^ 2 - M) * (f x - a))]
      nlinarith [mul_le_mul_of_nonneg_right (hM x hx) (sq_nonneg (f x - a))]
  --> this : ∫ (x : Space) in Bx l u, ((u0 - η * k ^ 2) • (ml f) f + (ml U) ((ml f) f) + (2 * a * (η * k ^ 2 - u0 - n)) • f + (2 * n * b - a ^ 2) • U - b • (ml U) U) x ≤ ∫ (x : Space) in Bx l u, a ^ 2 * (η * k ^ 2 - u0 - 2 * n) + b * n ^ 2
  rw [← IB_def, vol] at this
  --> this : (IB l u) … ≤ V * (a ^ 2 * (η * k ^ 2 - u0 - 2 * n) + b * n ^ 2)
  simp only [dfc, map_add, map_sub, map_smul, map_sum, smul_eq_mul, ha, hn] at this p ⊢
  --> this : (u0 - η * k ^ 2) * (IB l u) ((ml f) f) + (IB l u) ((ml U) ((ml f) f)) + 2 * a * (η * k ^ 2 - u0 - n) * (a * V) + (2 * n * b - a ^ 2) * (n * V) - b * (IB l u) ((ml U) U) ≤ …
  --> p : η * (k ^ 2 * ((IB l u) ((ml f) f) - (a * V) ^ 2 / V)) ≤ η * ∑ d, (IB l u) ((ml ((dd d) f)) ((dd d) f))
  --> ⊢ u0 * (IB l u) ((ml f) f) + (IB l u) ((ml U) ((ml f) f)) - η * ∑ x, (IB l u) ((ml ((dd x) f)) ((dd x) f)) ≤ (u0 * V + n * V + ((IB l u) ((ml U) U) - (n * V) ^ 2 / V) / (η * k ^ 2 - M)) / V ^ 2 * (a * V) ^ 2
  rw [show (a * V) ^ 2 / V = a ^ 2 * V by field_simp] at p
  --> p : η * (k ^ 2 * ((IB l u) ((ml f) f) - a ^ 2 * V)) ≤ η * ∑ d, (IB l u) ((ml ((dd d) f)) ((dd d) f))
  refine le_trans (b := a ^ 2 * V * (u0 + n) + b * (IB l u (ml U U) - n ^ 2 * V)) (by linarith) (le_of_eq ?_)
  --> ⊢ a ^ 2 * V * (u0 + n) + b * ((IB l u) ((ml U) U) - n ^ 2 * V) = …
  rw [hb]; /-> ⊢ a ^ 2 * V * (u0 + n) + a ^ 2 / (η * k ^ 2 - M) * ((IB l u) ((ml U) U) - n ^ 2 * V) = … -/ field_simp

lemma IB_split {l u l' u' : Fin 3 → ℝ} (d : Fin 3) (h : ∀ e, e ≠ d → u' e = u e ∧ l' e = l e) (m : u' d = l' d) (h1 : l d < u' d) (h2 : l' d < u d) (f) :
    IB l u f = IB l u' f + IB l' u f := by
  simp only [IB_def]
  --> ⊢ ∫ (x : Space) in Bx l u, f x = (∫ (x : Space) in Bx l u', f x) + ∫ (x : Space) in Bx l' u, f x
  rw [← setIntegral_union _ (Bx_meas _ _) f.integrable.restrict f.integrable.restrict]
  --> ⊢ ∫ (x : Space) in Bx l u, f x = ∫ (x : Space) in Bx l u' ∪ Bx l' u, f x ∂volume
  · congr 2; ext x; simp only [Bx, Set.mem_setOf_eq, Set.mem_union]
    --> x : Space
    --> ⊢ (∀ (d : Fin 3), l d < x.ofLp d ∧ x.ofLp d ≤ u d) ↔ (∀ (d : Fin 3), l d < x.ofLp d ∧ x.ofLp d ≤ u' d) ∨ ∀ (d : Fin 3), l' d < x.ofLp d ∧ x.ofLp d ≤ u d
    constructor
    --> ⊢ (∀ (d : Fin 3), l d < x.ofLp d ∧ x.ofLp d ≤ u d) → (∀ (d : Fin 3), l d < x.ofLp d ∧ x.ofLp d ≤ u' d) ∨ ∀ (d : Fin 3), l' d < x.ofLp d ∧ x.ofLp d ≤ u d
    · intro k; by_cases c : x d ≤ u' d
      --> k : ∀ (d : Fin 3), l d < x.ofLp d ∧ x.ofLp d ≤ u d;  c : x.ofLp d ≤ u' d
      · left; intro e; have := k e; have := h e; /-> e : Fin 3;  this✝ : l e < x.ofLp e ∧ x.ofLp e ≤ u e;  this : e ≠ d → u' e = u e ∧ l' e = l e  ⊢ l e < x.ofLp e ∧ x.ofLp e ≤ u' e -/ grind
      --> k : ∀ (d : Fin 3), l d < x.ofLp d ∧ x.ofLp d ≤ u d;  c : ¬x.ofLp d ≤ u' d
      · right; intro e; have := k e; have := h e; /-> e : Fin 3;  this✝ : l e < x.ofLp e ∧ x.ofLp e ≤ u e;  this : e ≠ d → u' e = u e ∧ l' e = l e  ⊢ l' e < x.ofLp e ∧ x.ofLp e ≤ u e -/ grind
    --> ⊢ (… ∨ …) → ∀ (d : Fin 3), l d < x.ofLp d ∧ x.ofLp d ≤ u d
    · rintro (k | k) e <;> have := k e <;> have := h e <;> grind
  --> ⊢ Disjoint (Bx l u') (Bx l' u)
  · exact Set.disjoint_left.2 fun x a b => by linarith [(a d).2, (b d).1]

lemma It_le_IB (l u) (f : SF) (h : ∀ x, x ∉ Bx l u → f x ≤ 0) : It f ≤ IB l u f := by
  rw [It_def, IB_def, ← integral_add_compl (Bx_meas l u) f.integrable]
  --> ⊢ ∫ (x : Space) in Bx l u, f x ∂volume + ∫ (x : Space) in (Bx l u)ᶜ, f x ∂volume ≤ ∫ (x : Space) in Bx l u, f x
  linarith [setIntegral_nonpos (μ := volume) (Bx_meas l u).compl h]
lemma It_ml (f g) : It (ml f g) = So f g := by rw [It_def, So_def]; /-> ⊢ ∫ (x : Space), ((ml f) g) x = ∫ (x : Space), f x * g x -/ rfl
lemma It_dfc (u0 η U f) : It (dfc u0 η U f) = u0 * So f f + So U (ml f f) - η * Kin f := by simp [dfc, It_ml, Kin]

end LB
end

noncomputable section
namespace LB
open Finset Function
open scoped BoundedContinuousFunction
open Real Filter

abbrev dir (i : Fin 12) (k : Fin 3) : Cf := Pi.single i (EuclideanSpace.single k 1)

lemma cs_ible {f V : Cf → ℝ} (c : Continuous f) (h : HasCompactSupport f) (cV : Continuous V) : Integrable fun x => V x * f x ^ 2 := by
  have a : Continuous fun x => V x * f x ^ 2 := by fun_prop
  exact a.integrable_of_hasCompactSupport (h.mono fun x hx e => hx (by simp [e]))

lemma ae_lin (l : Cf →L[ℝ] ℝ) (v : Cf) (h : l v = 1) (c : ℝ) : ∀ᵐ x, l x ≠ c := by
  have := Measure.addHaar_submodule (volume : Measure Cf) (LinearMap.ker l.toLinearMap) (fun e => by
    --> e : (↑l).ker = ⊤  ⊢ False
    have : v ∈ LinearMap.ker l.toLinearMap := e ▸ trivial
    simp [h] at this)
  --> this : volume ↑(↑l).ker = 0
  rw [← measure_preimage_add _ (-(c • v))] at this
  --> this : volume ((fun h => -(c • v) + h) ⁻¹' ↑(↑l).ker) = 0
  rw [ae_iff]; refine measure_mono_null (fun x hx => ?_) this
  --> x : Cf;  hx : x ∈ {a | ¬l a ≠ c}  ⊢ x ∈ (fun h => -(c • v) + h) ⁻¹' ↑(↑l).ker
  simp at hx; /-> hx : l x = c -/ simp [h, hx]
def co (i : Fin 12) (k : Fin 3) : Cf →L[ℝ] ℝ := (EuclideanSpace.proj k).comp (ContinuousLinearMap.proj (φ := fun _ : Fin 12 => Space) i)
@[simp] lemma co_apply (i k x) : co i k x = x i k := rfl
lemma ae_nuc (i : Fin 12) (R : Space) : ∀ᵐ x : Cf, 0 < ‖x i - R‖ := by
  filter_upwards [ae_lin (co i 0) (dir i 0) (by simp) (R 0)] with x hx
  --> x : Cf;  hx : (co i 0) x ≠ R.ofLp 0
  exact norm_pos_iff.2 (sub_ne_zero.2 fun e => hx (by simp [e]))
lemma ae_pair (i j : Fin 12) : ∀ᵐ x : Cf, i ≠ j → 0 < ‖x i - x j‖ := by
  by_cases e : i = j
  --> e : i = j
  · simp [e]
  --> e : ¬i = j
  filter_upwards [ae_lin (co i 0 - co j 0) (dir i 0) (by simp [dir, e]) 0] with x hx _
  --> x : Cf;  hx : (co i 0 - co j 0) x ≠ 0;  a✝ : i ≠ j
  exact norm_pos_iff.2 (sub_ne_zero.2 fun e => hx (by simp [e]))

theorem hardy {ψ : Cf → ℝ} (c : ContDiff ℝ (⊤ : ℕ∞) ψ) (h : HasCompactSupport ψ) (i : Fin 12) (R : Space) :
    Integrable (fun x => (‖x i - R‖ ^ 2)⁻¹ * ψ x ^ 2) ∧ ∫ x, (‖x i - R‖ ^ 2)⁻¹ * ψ x ^ 2 ≤ 4 * ∑ k, ∫ x, pd ψ i k x ^ 2 := by
  have cψ := c.continuous
  --> cψ : Continuous ψ
  have Ip : ∀ k, Integrable fun x => pd ψ i k x ^ 2 := fun k => by
    --> k : Fin 3  ⊢ Integrable (fun x => pd ψ i k x ^ 2) volume
    simpa using cs_ible (pd_cont c i k) (h.fderiv_apply ℝ _) (continuous_const (y := 1))
  have Iq : ∀ δ : ℝ, 0 < δ → Integrable fun x => (‖x i - R‖ ^ 2 + δ)⁻¹ * ψ x ^ 2 := fun δ hδ =>
    cs_ible cψ h (by fun_prop (disch := intro x; /-> δ : ℝ;  hδ : 0 < δ;  x : Cf  ⊢ ‖x i - R‖ ^ 2 + δ ≠ 0 -/ positivity))
  have key : ∀ δ : ℝ, 0 < δ → ∫ x, (‖x i - R‖ ^ 2 + δ)⁻¹ * ψ x ^ 2 ≤ 4 * ∑ k, ∫ x, pd ψ i k x ^ 2 := by
    intro δ hδ
    --> δ : ℝ;  hδ : 0 < δ
    let q : Cf → ℝ := fun x => ∑ d, (co i d x - R d) ^ 2 + δ
    have qp : ∀ x, 0 < q x := fun x => by positivity
    let F : Fin 3 → Cf → ℝ := fun k x => (co i k x - R k) * (q x)⁻¹ * ψ x ^ 2
    have cF : ∀ k, ContDiff ℝ (⊤ : ℕ∞) (F k) := fun k =>
      (((co i k).contDiff.sub contDiff_const).mul (ContDiff.inv (by fun_prop) fun x => (qp x).ne')).mul (c.pow 2)
    have sF : ∀ k, HasCompactSupport (F k) := fun k => HasCompactSupport.mul_left (h.comp_left (g := fun x => x ^ 2) (by simp))
    have IF : ∀ k, Integrable (pd (F k) i k) := fun k => (pd_cont (cF k) i k).integrable_of_hasCompactSupport ((sF k).fderiv_apply ℝ _)
    have z : ∀ k, ∫ x, pd (F k) i k x = 0 := fun k => by
      --> k : Fin 3  ⊢ ∫ (x : Cf), pd (F k) i k x = 0
      have := integral_mul_fderiv_eq_neg_fderiv_mul_of_integrable (μ := volume) (f := fun _ : Cf => (1 : ℝ)) (g := F k) (v := dir i k)
        (by simp) (by simpa only [one_mul] using! IF k) (by simpa only [one_mul] using (cF k).continuous.integrable_of_hasCompactSupport (sF k))
        (by intros; fun_prop) (by intro x; intros; /-> x : Cf;  a✝ : x ∈ tsupport fun x => 1  ⊢ DifferentiableAt ℝ (F k) x -/ exact (cF k).differentiable (by simp) x)
      --> this : ∫ (x : Cf), 1 * (fderiv ℝ (F k) x) (dir i k) = -∫ (x : Cf), (fderiv ℝ (fun x => 1) x) (dir i k) * F k x
      simpa [pd] using this
    have dF : ∀ k x, pd (F k) i k x = ((q x)⁻¹ - 2 * ((x i k - R k) * (q x)⁻¹) ^ 2) * ψ x ^ 2 + 2 * ((x i k - R k) * (q x)⁻¹) * ψ x * pd ψ i k x := by
      intro k x
      --> k : Fin 3;  x : Cf
      have d1 := fun d => ((co i d).hasFDerivAt (x := x)).sub_const (R d)
      --> d1 : ∀ (d : Fin 3), HasFDerivAt (fun x => (co i d) x - R.ofLp d) (co i d) x
      have d2 : HasFDerivAt q _ x := (HasFDerivAt.fun_sum fun d (_ : d ∈ univ) => (d1 d).pow 2).add_const δ
      --> d2 : HasFDerivAt q (∑ i_1, (2 • ((co i i_1) x - R.ofLp i_1) ^ (2 - 1)) • co i i_1) x
      have d3 : HasFDerivAt (F k) _ x := ((d1 k).fun_mul ((hasDerivAt_inv (qp x).ne').comp_hasFDerivAt x d2)).fun_mul ((c.differentiable (by simp) x).hasFDerivAt.pow 2)
      --> d3 : HasFDerivAt (F k) ((((co i k) x - R.ofLp k) * ((fun y => y⁻¹) ∘ q) x) • (2 • ψ x ^ (2 - 1)) • fderiv ℝ ψ x + ψ x ^ 2 • (((co i k) x - R.ofLp k) • -(q x ^ 2)⁻¹ • ∑ i_1, (2 • ((co i i_1) x - R.ofLp i_1) ^ (2 - 1)) • co i i_1 + ((fun y => y⁻¹) ∘ q) x • co i k)) x
      rw [pd, d3.fderiv]; simp [pd]; /-> ⊢ ((x i).ofLp k - R.ofLp k) * (q x)⁻¹ * (2 * ψ x * (fderiv ℝ ψ x) (Pi.single i (EuclideanSpace.single k 1))) + (-(ψ x ^ 2 * (((x i).ofLp k - R.ofLp k) * ((q x ^ 2)⁻¹ * (2 * ((x i).ofLp k - R.ofLp k))))) + ψ x ^ 2 * (q x)⁻¹) = … + … * (fderiv ℝ ψ x) (Pi.single i (EuclideanSpace.single k 1)) -/ ring
    have := integral_mono (Iq δ hδ) (integrable_finset_sum univ fun k _ => ((Ip k).const_mul 4).add ((IF k).const_mul 2)) fun x => by
      --> x : Cf
      --> ⊢ (‖x i - R‖ ^ 2 + δ)⁻¹ * ψ x ^ 2 ≤ ∑ i_1, ((fun x => 4 * pd ψ i i_1 x ^ 2) + fun x => 2 * pd (F i_1) i i_1 x) x
      have e : ‖x i - R‖ ^ 2 + δ = q x := by rw [← ds_norm]; /-> ⊢ ds (x i).ofLp R.ofLp + δ = q x -/ rfl
      have s : ∑ k, ((x i k - R k) * (q x)⁻¹) ^ 2 ≤ (q x)⁻¹ := by
        simp only [mul_pow, ← sum_mul]; have := qp x
        --> this : 0 < q x  ⊢ (∑ i_1, ((x i).ofLp i_1 - R.ofLp i_1) ^ 2) * (q x)⁻¹ ^ 2 ≤ (q x)⁻¹
        calc _ ≤ q x * (q x)⁻¹ ^ 2 := by gcongr; /-> ⊢ ∑ i_1, ((x i).ofLp i_1 - R.ofLp i_1) ^ 2 ≤ q x -/ exact le_add_of_nonneg_right hδ.le
          _ = _ := by field_simp
      simp only [e, Pi.add_apply, dF, Fin.sum_univ_three] at s ⊢
      --> s : (((x i).ofLp 0 - R.ofLp 0) * (q x)⁻¹) ^ 2 + (((x i).ofLp 1 - R.ofLp 1) * (q x)⁻¹) ^ 2 + (((x i).ofLp 2 - R.ofLp 2) * (q x)⁻¹) ^ 2 ≤ (q x)⁻¹
      --> ⊢ (long)
      have t := fun k => sq_nonneg (2 * pd ψ i k x + (x i k - R k) * (q x)⁻¹ * ψ x)
      --> t : ∀ (k : Fin 3), 0 ≤ (2 * pd ψ i k x + ((x i).ofLp k - R.ofLp k) * (q x)⁻¹ * ψ x) ^ 2  ⊢ (long)
      nlinarith [t 0, t 1, t 2, mul_le_mul_of_nonneg_right s (sq_nonneg (ψ x))]
    --> this : ∫ (x : Cf), (‖x i - R‖ ^ 2 + δ)⁻¹ * ψ x ^ 2 ∂volume ≤ ∫ (x : Cf), ∑ i_1, ((fun x => 4 * pd ψ i i_1 x ^ 2) + fun x => 2 * pd (F i_1) i i_1 x) x ∂volume
    rw [integral_finset_sum _ fun k _ => ((Ip k).const_mul 4).add ((IF k).const_mul 2)] at this
    --> this : … ≤ ∑ i_1, ∫ (a : Cf), … a ∂volume
    simpa only [fun k => integral_add' ((Ip k).const_mul 4) ((IF k).const_mul 2), integral_const_mul, z, mul_zero, add_zero, mul_sum] using this
  have T : ∀ᵐ x : Cf, Tendsto (fun n : ℕ => (‖x i - R‖ ^ 2 + 1 / (n + 1))⁻¹ * ψ x ^ 2) atTop (nhds ((‖x i - R‖ ^ 2)⁻¹ * ψ x ^ 2)) := by
    filter_upwards [ae_nuc i R] with x hx
    --> x : Cf;  hx : 0 < ‖x i - R‖
    refine (Tendsto.inv₀ ?_ (by positivity)).mul_const _
    --> ⊢ Tendsto (fun n => ‖x i - R‖ ^ 2 + 1 / (↑n + 1)) atTop (nhds (‖x i - R‖ ^ 2))
    simpa only [add_zero] using tendsto_one_div_add_atTop_nhds_zero_nat.const_add (‖x i - R‖ ^ 2)
  have m : AEStronglyMeasurable fun x : Cf => (‖x i - R‖ ^ 2)⁻¹ * ψ x ^ 2 := Measurable.aestronglyMeasurable (by fun_prop)
  have nn : 0 ≤ᵐ[volume] fun x : Cf => (‖x i - R‖ ^ 2)⁻¹ * ψ x ^ 2 := ae_of_all _ fun x => by positivity
  have L : ∫⁻ x : Cf, ENNReal.ofReal ((‖x i - R‖ ^ 2)⁻¹ * ψ x ^ 2) ≤ ENNReal.ofReal (4 * ∑ k, ∫ x, pd ψ i k x ^ 2) := by
    rw [← lintegral_congr_ae (T.mono fun x hx => (ENNReal.tendsto_ofReal hx).liminf_eq)]
    --> ⊢ ∫⁻ (a : Cf), liminf (fun a_1 => ENNReal.ofReal ((‖a i - R‖ ^ 2 + 1 / (↑a_1 + 1))⁻¹ * ψ a ^ 2)) atTop ≤ …
    refine (lintegral_liminf_le fun n => by fun_prop).trans (liminf_le_of_frequently_le' (.of_forall fun n => ?_))
    --> n : ℕ  ⊢ ∫⁻ (a : Cf), ENNReal.ofReal ((‖a i - R‖ ^ 2 + 1 / (↑n + 1))⁻¹ * ψ a ^ 2) ≤ …
    rw [← ofReal_integral_eq_lintegral_ofReal (Iq _ (by positivity)) (ae_of_all _ fun x => by positivity)]
    --> ⊢ ENNReal.ofReal (∫ (x : Cf), (‖x i - R‖ ^ 2 + 1 / (↑n + 1))⁻¹ * ψ x ^ 2 ∂volume) ≤ …
    exact ENNReal.ofReal_le_ofReal (key _ (by positivity))
  refine ⟨⟨m, (hasFiniteIntegral_iff_ofReal nn).2 (L.trans_lt ENNReal.ofReal_lt_top)⟩, ?_⟩
  --> ⊢ ∫ (x : Cf), (‖x i - R‖ ^ 2)⁻¹ * ψ x ^ 2 ≤ 4 * ∑ k, ∫ (x : Cf), pd ψ i k x ^ 2
  rw [integral_eq_lintegral_of_nonneg_ae nn m]; /-> ⊢ (∫⁻ (a : Cf), ENNReal.ofReal ((‖a i - R‖ ^ 2)⁻¹ * ψ a ^ 2)).toReal ≤ 4 * ∑ k, ∫ (x : Cf), pd ψ i k x ^ 2 -/ exact ENNReal.toReal_le_of_le_ofReal (by positivity) L

/-- `f` is integrable with integral `a`. -/
def HI {X : Type} [MeasureSpace X] (f : X → ℝ) (a : ℝ) : Prop := Integrable f ∧ ∫ x, f x = a
section
variable {X : Type} [MeasureSpace X] {f g : X → ℝ} {a b : ℝ}
lemma HI.of (h : Integrable f) : HI f (∫ x, f x) := ⟨h, rfl⟩
lemma HI.add (h : HI f a) (k : HI g b) : HI (fun x => f x + g x) (a + b) := ⟨h.1.add k.1, by rw [integral_add h.1 k.1, h.2, k.2]⟩
lemma HI.sub (h : HI f a) (k : HI g b) : HI (fun x => f x - g x) (a - b) := ⟨h.1.sub k.1, by rw [integral_sub h.1 k.1, h.2, k.2]⟩
lemma HI.mul (h : HI f a) (c : ℝ) : HI (fun x => c * f x) (c * a) := ⟨h.1.const_mul c, by rw [integral_const_mul, h.2]⟩
lemma HI.congr (h : HI f a) (e : ∀ x, f x = g x) (k : a = b) : HI g b := by rwa [← funext e, ← k]
lemma HI.sum {ι : Type} (s : Finset ι) {f : ι → X → ℝ} {a : ι → ℝ} (h : ∀ i, HI (f i) (a i)) : HI (fun x => ∑ i ∈ s, f i x) (∑ i ∈ s, a i) := …  -- left out, as it's much like another proof
lemma HI.ite (p : Prop) [Decidable p] (h : ¬ p → HI f a) : HI (fun x => if p then 0 else f x) (if p then 0 else a) := by
  split_ifs with k
  --> k : p  ⊢ HI (fun x => 0) 0
  · simp [HI]
  --> k : ¬p  ⊢ HI (fun x => f x) a
  · exact h k
lemma HI.le (h : HI f a) (k : HI g b) (e : ∀ᵐ x, f x ≤ g x) : a ≤ b := h.2 ▸ k.2 ▸ integral_mono_ae h.1 k.1 e
end

lemma kinetic_eq (ψ : Cf → ℝ) (x) : kinetic (molecule 12 6 nuclei).mass ψ x = 1 / 2 * ∑ i, ∑ k, pd ψ i k x ^ 2 := by
  simp only [kinetic, molecule, pd, mul_sum]; /-> ⊢ ∑ i, ∑ k, (fderiv ℝ ψ x) (Pi.single i (EuclideanSpace.single k 1)) ^ 2 / (2 * 1) = ∑ x_1, ∑ i, 1 / 2 * (fderiv ℝ ψ x) (Pi.single x_1 (EuclideanSpace.single i 1)) ^ 2 -/ exact sum_congr rfl fun _ _ => sum_congr rfl fun _ _ => by ring

lemma pd_mul {f g : Cf → ℝ} (hf : ContDiff ℝ (⊤ : ℕ∞) f) (hg : ContDiff ℝ (⊤ : ℕ∞) g) (i k x) :
    pd (fun x => f x * g x) i k x = f x * pd g i k x + g x * pd f i k x := by
  simp [pd, fderiv_fun_mul (hf.differentiable (by simp) x) (hg.differentiable (by simp) x)]

theorem cutoff {ψ : Cf → ℝ} (c : ContDiff ℝ (⊤ : ℕ∞) ψ) (p : Pauli 6 ψ) {N K V E : ℝ} (hN : HI (fun x => ψ x ^ 2) N) (N0 : 0 < N)
    (hK : HI (fun x => ∑ i, ∑ k, pd ψ i k x ^ 2) K) (hV : HI (fun x => (molecule 12 6 nuclei).potential x * ψ x ^ 2) V) (hE : 1 / 2 * K + V < E * N) :
    ∃ φ, (molecule 12 6 nuclei).IsState φ ∧ (molecule 12 6 nuclei).energy φ < E := by
  obtain ⟨χ, cχ, sχ, χ0, χs⟩ : ∃ χ : Cf → ℝ, ContDiff ℝ (⊤ : ℕ∞) χ ∧ HasCompactSupport χ ∧ χ 0 = 1 ∧ ∀ x (e : Equiv.Perm (Fin 12)), χ (x ∘ e) = χ x := by
    let b : ContDiffBump (0 : Space) := default
    refine ⟨fun x => ∏ i, b (x i), contDiff_prod fun i _ => b.contDiff.comp (by fun_prop), ?_, ?_, fun x e => Equiv.prod_comp e fun i => b (x i)⟩
    --> ⊢ HasCompactSupport fun x => ∏ i, ↑b (x i)
    · refine HasCompactSupport.intro (isCompact_univ_pi fun _ => b.hasCompactSupport) fun x hx => ?_
      --> x : Cf;  hx : x ∉ Set.univ.pi fun x => tsupport ↑b  ⊢ ∏ i, ↑b (x i) = 0
      obtain ⟨i, hi⟩ := not_forall.1 (Set.mem_univ_pi.not.1 hx)
      --> i : Fin 12;  hi : x i ∉ tsupport ↑b
      exact prod_eq_zero (mem_univ i) (image_eq_zero_of_notMem_tsupport hi)
    --> ⊢ (fun x => ∏ i, ↑b (x i)) 0 = 1
    · simp [b.one_of_mem_closedBall (Metric.mem_closedBall_self b.rIn_pos.le)]
  obtain ⟨C, hC⟩ := cχ.continuous.bounded_above_of_compact_support sχ
  --> C : ℝ;  hC : ∀ (x : Cf), ‖χ x‖ ≤ C
  choose D hD using fun i k => (pd_cont cχ i k).bounded_above_of_compact_support (sχ.fderiv_apply ℝ _)
  --> D : Fin 12 → Fin 3 → ℝ;  hD : ∀ (i : Fin 12) (k : Fin 3) (x : Cf), ‖pd χ i k x‖ ≤ D i k
  have C2 : ∀ x, χ x ^ 2 ≤ C ^ 2 := fun x => sq_le_sq.2 ((hC x).trans (le_abs_self _))
  have D2 : ∀ i k x, pd χ i k x ^ 2 ≤ D i k ^ 2 := fun i k x => sq_le_sq.2 ((hD i k x).trans (le_abs_self _))
  have ct : ∀ t : ℝ, ContDiff ℝ (⊤ : ℕ∞) fun x => χ (t • x) := fun t => cχ.comp (by fun_prop)
  have c1 := cχ.continuous; have c2 := c.continuous; have c3 := pd_cont c; have c4 := pd_cont cχ
  --> c1 : Continuous χ;  c2 : Continuous ψ;  c3 : ∀ (i : Fin 12) (k : Fin 3), Continuous (pd ψ i k)
  --> c4 : ∀ (i : Fin 12) (k : Fin 3), Continuous (pd χ i k)
  have T1 : ∀ f a, HI f a → (∀ t : ℝ, Integrable fun x => χ (t • x) ^ 2 * f x) ∧ Tendsto (fun t : ℝ => ∫ x, χ (t • x) ^ 2 * f x) (nhds 0) (nhds a) := by
    intro f a h
    --> f : Cf → ℝ;  a : ℝ;  h : HI f a
    have I : ∀ t : ℝ, Integrable fun x => χ (t • x) ^ 2 * f x := fun t =>
      h.1.bdd_mul (c := C ^ 2) (Continuous.aestronglyMeasurable (by fun_prop)) (ae_of_all _ fun x => by simpa using C2 _)
    refine ⟨I, h.2 ▸ tendsto_integral_filter_of_dominated_convergence _ (.of_forall fun t => (I t).1) (.of_forall fun t => ae_of_all _ fun x => ?_)
      (h.1.norm.const_mul (C ^ 2)) (ae_of_all _ fun x => Continuous.tendsto' (by fun_prop) _ _ (by simp [χ0]))⟩
    --> t : ℝ;  x : Cf  ⊢ ‖χ (t • x) ^ 2 * f x‖ ≤ C ^ 2 * ‖f x‖
    rw [norm_mul]; gcongr; /-> ⊢ ‖χ (t • x) ^ 2‖ ≤ C ^ 2 -/ simpa using C2 _
  let k : ℝ → Cf → ℝ := fun t x => ∑ i, ∑ k, (χ (t • x) * pd ψ i k x + ψ x * (t * pd χ i k (t • x))) ^ 2
  have IB := (hK.mul (2 * C ^ 2)).add (hN.mul (∑ i, ∑ k, 2 * D i k ^ 2))
  --> IB : HI (fun x => 2 * C ^ 2 * ∑ i, ∑ k, pd ψ i k x ^ 2 + (∑ i, ∑ k, 2 * D i k ^ 2) * ψ x ^ 2) (2 * C ^ 2 * K + (∑ i, ∑ k, 2 * D i k ^ 2) * N)
  have kb : ∀ t ∈ Set.Ioo (0 : ℝ) 1, ∀ x, ‖k t x‖ ≤ 2 * C ^ 2 * ∑ i, ∑ k, pd ψ i k x ^ 2 + (∑ i, ∑ k, 2 * D i k ^ 2) * ψ x ^ 2 := by
    intro t ht x
    --> t : ℝ;  ht : t ∈ Set.Ioo 0 1;  x : Cf
    rw [norm_of_nonneg (by positivity)]; simp only [mul_sum, sum_mul, ← sum_add_distrib]
    --> ⊢ k t x ≤ ∑ x_1, ∑ x_2, (2 * C ^ 2 * pd ψ x_1 x_2 x ^ 2 + 2 * D x_1 x_2 ^ 2 * ψ x ^ 2)
    refine sum_le_sum fun i _ => sum_le_sum fun k _ => ?_
    --> i : Fin 12;  x✝¹ : i ∈ univ;  k : Fin 3;  x✝ : k ∈ univ
    --> ⊢ (χ (t • x) * pd ψ i k x + ψ x * (t * pd χ i k (t • x))) ^ 2 ≤ 2 * C ^ 2 * pd ψ i k x ^ 2 + 2 * D i k ^ 2 * ψ x ^ 2
    have : (t * pd χ i k (t • x)) ^ 2 ≤ D i k ^ 2 := by
      rw [mul_pow]; /-> ⊢ t ^ 2 * pd χ i k (t • x) ^ 2 ≤ D i k ^ 2 -/ exact (mul_le_of_le_one_left (sq_nonneg _) (pow_le_one₀ ht.1.le ht.2.le)).trans (D2 _ _ _)
    linarith [sq_nonneg (χ (t • x) * pd ψ i k x - ψ x * (t * pd χ i k (t • x))), mul_le_mul_of_nonneg_right this (sq_nonneg (ψ x)),
      mul_le_mul_of_nonneg_right (C2 (t • x)) (sq_nonneg (pd ψ i k x))]
  have km : ∀ t, AEStronglyMeasurable (k t) := fun t => Continuous.aestronglyMeasurable (by fun_prop)
  have ev : ∀ᶠ t in nhdsWithin (0 : ℝ) (Set.Ioi 0), t ∈ Set.Ioo (0 : ℝ) 1 := Ioo_mem_nhdsGT one_pos
  have T2 : Tendsto (fun t => ∫ x, k t x) (nhdsWithin 0 (Set.Ioi 0)) (nhds K) :=
    hK.2 ▸ tendsto_integral_filter_of_dominated_convergence _ (.of_forall km) (ev.mono fun t ht => ae_of_all _ (kb t ht)) IB.1
      (ae_of_all _ fun x => (Continuous.tendsto' (by fun_prop) _ _ (by simp [k, χ0])).mono_left nhdsWithin_le_nhds)
  have TN := (T1 _ _ hN).2.mono_left (nhdsWithin_le_nhds (s := Set.Ioi 0))
  --> TN : Tendsto (fun t => ∫ (x : Cf), χ (t • x) ^ 2 * ψ x ^ 2) (nhdsWithin 0 (Set.Ioi 0)) (nhds N)
  obtain ⟨t, ht, h0, h1⟩ := (ev.and ((TN.eventually_const_lt N0).and
    (((T2.const_mul (1 / 2)).add ((T1 _ _ hV).2.mono_left nhdsWithin_le_nhds)).eventually_lt (TN.const_mul E) hE))).exists
  --> t : ℝ;  ht : t ∈ Set.Ioo 0 1;  h0 : 0 < ∫ (x : Cf), χ (t • x) ^ 2 * ψ x ^ 2
  --> h1 : (1 / 2 * ∫ (x : Cf), k t x) + ∫ (x : Cf), χ (t • x) ^ 2 * ((molecule 12 6 nuclei).potential x * ψ x ^ 2) < E * ∫ (x : Cf), χ (t • x) ^ 2 * ψ x ^ 2
  set n := ∫ x, χ (t • x) ^ 2 * ψ x ^ 2
  obtain ⟨s, hs⟩ : ∃ s : ℝ, s ^ 2 = n⁻¹ := ⟨√n⁻¹, sq_sqrt (by positivity)⟩
  refine ⟨fun x => s * (χ (t • x) * ψ x), ⟨contDiff_const.mul ((ct t).mul c), HasCompactSupport.mul_left (HasCompactSupport.mul_right (sχ.comp_smul ht.1.ne')), ?_, ?_⟩, ?_⟩
  --> ⊢ (molecule 12 6 nuclei).Allowed fun x => s * (χ (t • x) * ψ x)
  · intro i j e h x; dsimp only; rw [p i j e h, show t • x ∘ Equiv.swap i j = (t • x) ∘ Equiv.swap i j from rfl, χs]; /-> i j : Fin 12;  e : i ≠ j;  h : ↑i < 6 ↔ ↑j < 6;  x : Fin 12 → Space  ⊢ s * (χ (t • x) * -ψ x) = -(s * (χ (t • x) * ψ x)) -/ ring
  --> ⊢ ∫ (x : Fin 12 → Space), (fun x => s * (χ (t • x) * ψ x)) x ^ 2 = 1
  · simp only [mul_pow, integral_const_mul, hs]; /-> ⊢ n⁻¹ * ∫ (a : Fin 12 → Space), χ (t • a) ^ 2 * ψ a ^ 2 = 1 -/ exact inv_mul_cancel₀ h0.ne'
  --> ⊢ ((molecule 12 6 nuclei).energy fun x => s * (χ (t • x) * ψ x)) < E
  · have d : ∀ i k x, pd (fun x => s * (χ (t • x) * ψ x)) i k x = s * (χ (t • x) * pd ψ i k x + ψ x * (t * pd χ i k (t • x))) := fun i k x => by
      --> kb : ∀ t ∈ Set.Ioo 0 1, ∀ (x : Cf), ‖k✝ t x‖ ≤ …;  km : ∀ (t : ℝ), AEStronglyMeasurable (k✝ t) volume
      --> T2 : Tendsto (fun t => ∫ (x : Cf), k✝ t x) (nhdsWithin 0 (Set.Ioi 0)) (nhds K)
      --> h1 : (1 / 2 * ∫ (x : Cf), k✝ t x) + … < E * n;  i : Fin 12;  k : Fin 3;  x : Cf
      --> ⊢ pd (fun x => s * (χ (t • x) * ψ x)) i k x = s * (χ (t • x) * pd ψ i k x + ψ x * (t * pd χ i k (t • x)))
      rw [pd_mul contDiff_const ((ct t).mul c), pd_mul (ct t) c]; /-> ⊢ s * (χ (t • x) * pd ψ i k x + ψ x * pd (fun x => χ (t • x)) i k x) + χ (t • x) * ψ x * pd (fun x => s) i k x = … -/ simp [pd, fderiv_comp_smul]
    have := ((((HI.of (IB.1.mono' (km t) (ae_of_all _ (kb t ht)))).mul (1 / 2)).add (HI.of ((T1 _ _ hV).1 t))).mul n⁻¹).2
    --> this : ∫ (x : Cf), (fun x => n⁻¹ * (1 / 2 * k t x + χ (t • x) ^ 2 * ((molecule 12 6 nuclei).potential x * ψ x ^ 2))) x = n⁻¹ * ((1 / 2 * ∫ (x : Cf), k t x) + ∫ (x : Cf), χ (t • x) ^ 2 * ((molecule 12 6 nuclei).potential x * ψ x ^ 2))
    refine lt_of_eq_of_lt (Eq.trans ?_ this) (by rwa [inv_mul_lt_iff₀' h0])
    --> ⊢ … = ∫ (x : Cf), (fun x => n⁻¹ * (1 / 2 * k t x + χ (t • x) ^ 2 * ((molecule 12 6 nuclei).potential x * ψ x ^ 2))) x
    unfold Particles.energy; congr 1; ext x; simp only [kinetic_eq, d, mul_pow, ← mul_sum, hs, k]; /-> x : Fin 12 → Space  ⊢ 1 / 2 * (n⁻¹ * ∑ i, ∑ i_1, (χ (t • x) * pd ψ i i_1 x + ψ x * (t * pd χ i i_1 (t • x))) ^ 2) + (molecule 12 6 nuclei).potential x * (n⁻¹ * (χ (t • x) ^ 2 * ψ x ^ 2)) = n⁻¹ * (1 / 2 * ∑ i, ∑ k, (χ (t • x) * pd ψ i k x + ψ x * (t * pd χ i k (t • x))) ^ 2 + …) -/ ring

def Cg (v t : ℝ) := π * ∫ s in Set.Ioi (0 : ℝ), N3 (v + s) t
lemma Cg_zero {r : ℝ} (h : 0 < r) : Cg 0 (r ^ 2) = r⁻¹ := by
  rw [Cg, ← integral_comp_rpow_Ioi _ (p := -2) (by norm_num), setIntegral_congr_fun measurableSet_Ioi
    (g := fun u => 2 / (π * √π) * exp (-r ^ 2 * u ^ 2)), integral_const_mul, integral_gaussian_Ioi, sqrt_div pi_pos.le, sqrt_sq h.le]
  --> ⊢ π * (2 / (π * √π) * (√π / r / 2)) = r⁻¹
  · field_simp
  --> ⊢ Set.EqOn (fun x => (|(-2)| * x ^ (-2 - 1)) • N3 (0 + x ^ (-2)) (r ^ 2)) (fun u => 2 / (π * √π) * rexp (-r ^ 2 * u ^ 2)) (Set.Ioi 0)
  · intro u (hu : 0 < u)
    --> u : ℝ;  hu : 0 < u
    --> ⊢ (fun x => (|(-2)| * x ^ (-2 - 1)) • N3 (0 + x ^ (-2)) (r ^ 2)) u = (fun u => 2 / (π * √π) * rexp (-r ^ 2 * u ^ 2)) u
    have e1 : u ^ (-2 : ℝ) = (u ^ 2)⁻¹ := by rw [rpow_neg hu.le]; /-> ⊢ (u ^ 2)⁻¹ = (u ^ 2)⁻¹ -/ norm_cast
    simp only [rpow_sub_one hu.ne', e1, zero_add, N3, sqrt_mul pi_pos.le, sqrt_inv, sqrt_sq hu.le, div_inv_eq_mul, smul_eq_mul, abs_neg, abs_two]
    --> ⊢ 2 * ((u ^ 2)⁻¹ / u) * (rexp (-r ^ 2 * u ^ 2) / (π * (u ^ 2)⁻¹ * (√π * u⁻¹))) = …
    field_simp
lemma Cg_0 {v : ℝ} (hv : 0 < v) : IntegrableOn (fun s => N3 (v + s) 0) (Set.Ioi 0) ∧ Cg v 0 = 2 / √(π * v) := by
  have d : ∀ s ∈ Set.Ici (0 : ℝ), HasDerivAt (fun s => -2 / π * (√(π * (v + s)))⁻¹) (N3 (v + s) 0) s := fun s (hs : 0 ≤ s) => by
    --> s : ℝ;  hs : 0 ≤ s  ⊢ HasDerivAt (fun s => -2 / π * (√(π * (v + s)))⁻¹) (N3 (v + s) 0) s
    refine ((((((hasDerivAt_id' s).const_add v).const_mul π).sqrt (by positivity)).fun_inv (by positivity)).const_mul _).congr_deriv ?_
    --> ⊢ -2 / π * (-(π * 1 / (2 * √(π * (v + s)))) / √(π * (v + s)) ^ 2) = N3 (v + s) 0
    rw [sq_sqrt (by positivity)]; simp only [N3, neg_zero, zero_div, exp_zero]; /-> ⊢ -2 / π * (-(π * 1 / (2 * √(π * (v + s)))) / (π * (v + s))) = 1 / (π * (v + s) * √(π * (v + s))) -/ field_simp
  have t : Tendsto (fun s => -2 / π * (√(π * (v + s)))⁻¹) atTop (nhds (-2 / π * 0)) :=
    (tendsto_sqrt_atTop.comp ((tendsto_atTop_add_const_left _ v tendsto_id).const_mul_atTop pi_pos)).inv_tendsto_atTop.const_mul _
  have p : ∀ s ∈ Set.Ioi (0 : ℝ), 0 ≤ N3 (v + s) 0 := fun s hs => (N3_pos (add_pos hv hs) _).le
  refine ⟨integrableOn_Ioi_deriv_of_nonneg' d p t, ?_⟩
  --> ⊢ Cg v 0 = 2 / √(π * v)
  rw [Cg, integral_Ioi_of_hasDerivAt_of_nonneg' d p t, add_zero]; field_simp; /-> ⊢ -(0 * √(π * v)) - -1 = 1 -/ ring
lemma Cg_erf {v t : ℝ} (hv : 0 < v) (ht : 0 < t) : Cg v t = Numerics.erf (√t / √v) / √t := by
  have de : ∀ x, HasDerivAt Numerics.erf (2 / √π * exp (-x ^ 2)) x := fun x =>
    (Continuous.integral_hasStrictDerivAt (f := fun t : ℝ => exp (-t ^ 2)) (by fun_prop) 0 x).hasDerivAt.const_mul _
  have d : ∀ s ∈ Set.Ici (0 : ℝ), HasDerivAt (fun s => -1 / (π * √t) * Numerics.erf (√t * (√(v + s))⁻¹)) (N3 (v + s) t) s := fun s (hs : 0 ≤ s) => by
    --> s : ℝ;  hs : 0 ≤ s
    --> ⊢ HasDerivAt (fun s => -1 / (π * √t) * Numerics.erf (√t * (√(v + s))⁻¹)) (N3 (v + s) t) s
    refine (((de _).comp s (((((hasDerivAt_id' s).const_add v).sqrt (by positivity)).fun_inv (by positivity)).const_mul _)).const_mul _).congr_deriv ?_
    --> ⊢ -1 / (π * √t) * (2 / √π * rexp (-(√t * (√(v + s))⁻¹) ^ 2) * (√t * (-(1 / (2 * √(v + s))) / √(v + s) ^ 2))) = N3 (v + s) t
    simp only [mul_pow, inv_pow, sq_sqrt ht.le, sq_sqrt (add_nonneg hv.le hs), N3, sqrt_mul pi_pos.le]; /-> ⊢ -1 / (π * √t) * (2 / √π * rexp (-(t * (v + s)⁻¹)) * (√t * (-(1 / (2 * √(v + s))) / (v + s)))) = rexp (-t / (v + s)) / (π * (v + s) * (√π * √(v + s))) -/ field_simp
  have T : Tendsto (fun s => -1 / (π * √t) * Numerics.erf (√t * (√(v + s))⁻¹)) atTop (nhds (-1 / (π * √t) * Numerics.erf (√t * 0))) :=
    ((de _).continuousAt.tendsto.comp ((tendsto_sqrt_atTop.comp (tendsto_atTop_add_const_left _ v tendsto_id)).inv_tendsto_atTop.const_mul _)).const_mul _
  rw [Cg, integral_Ioi_of_hasDerivAt_of_nonneg' d (fun s hs => (N3_pos (add_pos hv hs) _).le) T, add_zero, show Numerics.erf (√t * 0) = 0 by simp [Numerics.erf]]
  --> ⊢ π * (-1 / (π * √t) * 0 - -1 / (π * √t) * Numerics.erf (√t * (√v)⁻¹)) = Numerics.erf (√t / √v) / √t
  field_simp; /-> ⊢ -0 - -Numerics.erf (√t / √v) = Numerics.erf (√t / √v) -/ ring
lemma Cg_boys {v t : ℝ} (hv : 0 < v) (ht : 0 ≤ t) : Cg v t = 2 / √(π * v) * Numerics.boys 0 (t / v) := by
  rcases ht.eq_or_lt with rfl | ht
  --> ht : 0 ≤ 0  ⊢ Cg v 0 = 2 / √(π * v) * Numerics.boys 0 (0 / v)
  · simp [(Cg_0 hv).2, Numerics.boys]
  --> ht : 0 < t
  have := intervalIntegral.integral_comp_mul_left (a := 0) (b := 1) (fun x => exp (-x ^ 2)) (c := √t / √v) (by positivity)
  --> this : ∫ (x : ℝ) in 0..1, rexp (-(√t / √v * x) ^ 2) = (√t / √v)⁻¹ • ∫ (x : ℝ) in √t / √v * 0..√t / √v * 1, rexp (-x ^ 2)
  simp only [mul_pow, div_pow, sq_sqrt ht.le, sq_sqrt hv.le, mul_zero, mul_one, smul_eq_mul] at this
  --> this : ∫ (x : ℝ) in 0..1, rexp (-(t / v * x ^ 2)) = (√t / √v)⁻¹ * ∫ (x : ℝ) in 0..√t / √v, rexp (-x ^ 2)
  simp only [Cg_erf hv ht, Numerics.boys, Numerics.erf, mul_zero, pow_zero, one_mul, neg_mul, this, sqrt_mul pi_pos.le]; field_simp
lemma Cg_conv {v w : ℝ} (hv : 0 < v) (hw : 0 ≤ w) (a b) : ∫ x : Space, G v a x * Cg w (ds x b) = Cg (v + w) (ds a b) := by
  have e : ∀ s ∈ Set.Ioi (0 : ℝ), HI (fun x : Space => G v a x * N3 (w + s) (ds x b)) (N3 (v + w + s) (ds a b)) := fun s (hs : 0 < s) => by
    --> s : ℝ;  hs : 0 < s  ⊢ HI (fun x => (G v a) x * N3 (w + s) (ds x.ofLp b)) (N3 (v + w + s) (ds a b))
    have p : 0 < w + s := by positivity
    simp only [← G_apply p]; /-> ⊢ HI (fun x => (G v a) x * (G (w + s) b) x) (N3 (v + w + s) (ds a b)) -/ exact ⟨(ml _ _).integrable, by rw [← So_def, So_GG hv p, add_assoc]⟩
  have m : Measurable (uncurry fun (x : Space) s => G v a x * N3 (w + s) (ds x b)) := by simp only [G_apply hv]; unfold N3 ds uncurry; /-> ⊢ Measurable fun a_1 => (fun x s => rexp ((-∑ d, (x.ofLp d - a d) ^ 2) / v) / (π * v * √(π * v)) * (rexp ((-∑ d, (x.ofLp d - b d) ^ 2) / (w + s)) / (π * (w + s) * √(π * (w + s))))) a_1.1 a_1.2 -/ fun_prop
  simp only [Cg, mul_left_comm _ π]; rw [integral_const_mul]; congr 1
  --> ⊢ ∫ (a_1 : Space), (G v a) a_1 * ∫ (s : ℝ) in Set.Ioi 0, N3 (w + s) (ds a_1.ofLp b) = ∫ (s : ℝ) in Set.Ioi 0, N3 (v + w + s) (ds a b)
  simp only [← integral_const_mul]; rw [integral_integral_swap]
  --> ⊢ ∫ (y : ℝ) in Set.Ioi 0, ∫ (x : Space), (G v a) x * N3 (w + y) (ds x.ofLp b) = …
  · exact setIntegral_congr_fun measurableSet_Ioi fun s hs => (e s hs).2
  --> ⊢ Integrable (uncurry fun a_1 a_2 => (G v a) a_1 * N3 (w + a_2) (ds a_1.ofLp b)) (volume.prod (volume.restrict (Set.Ioi 0)))
  refine (integrable_prod_iff' m.aestronglyMeasurable).2 ⟨ae_restrict_of_forall_mem measurableSet_Ioi fun s hs => (e s hs).1, ?_⟩
  --> ⊢ Integrable (fun y => ∫ (x : Space), ‖uncurry (fun x s => (G v a) x * N3 (w + s) (ds x.ofLp b)) (x, y)‖ ∂volume) (volume.restrict (Set.Ioi 0))
  refine (Cg_0 (v := v + w) (by positivity)).1.mono' m.norm.stronglyMeasurable.integral_prod_left'.aestronglyMeasurable
    (ae_restrict_of_forall_mem measurableSet_Ioi fun s (hs : 0 < s) => ?_)
  --> s : ℝ;  hs : 0 < s
  --> ⊢ ‖∫ (x : Space), ‖uncurry (fun x s => (G v a) x * N3 (w + s) (ds x.ofLp b)) (x, s)‖ ∂volume‖ ≤ N3 (v + w + s) 0
  have p : ∀ x : Space, 0 ≤ G v a x * N3 (w + s) (ds x b) := fun x => by rw [G_apply hv]; /-> x : Space  ⊢ 0 ≤ N3 v (ds x.ofLp a) * N3 (w + s) (ds x.ofLp b) -/ exact (mul_pos (N3_pos hv _) (N3_pos (by positivity) _)).le
  simp only [uncurry, norm_of_nonneg (p _), (e s hs).2]
  --> ⊢ ‖N3 (v + w + s) (ds a b)‖ ≤ N3 (v + w + s) 0
  rw [norm_of_nonneg (N3_pos (by positivity) _).le]; /-> ⊢ N3 (v + w + s) (ds a b) ≤ N3 (v + w + s) 0 -/ exact N3_anti (by positivity) (ds_nn _ _)

lemma pot_bd (f : SF) : ∃ C, ∀ y : Space, Integrable (fun x => ‖x - y‖⁻¹ * f x) ∧ ∫ x, ‖‖x - y‖⁻¹ * f x‖ ≤ C := by
  have I : IntegrableOn (fun x : Space => ‖x‖⁻¹) (Metric.ball 0 1) :=
    integrableOn_ball_of_norm_le_rpow (C := 1) (α := 1) (by simp) (by simp) (ae_of_all _ fun x => by simp [rpow_neg_one]) (Measurable.aestronglyMeasurable (by fun_prop))
  rw [← integrable_indicator_iff measurableSet_ball] at I
  --> I : Integrable ((Metric.ball 0 1).indicator fun x => ‖x‖⁻¹) volume
  refine ⟨SchwartzMap.seminorm ℝ 0 0 f * (∫ x, (Metric.ball 0 1).indicator (fun x : Space => ‖x‖⁻¹) x) + ∫ x, ‖f x‖, fun y => ?_⟩
  --> y : Space
  --> ⊢ … ∧ ∫ (x : Space), ‖‖x - y‖⁻¹ * f x‖ ≤ ((SchwartzMap.seminorm ℝ 0 0) f * ∫ (x : Space), (Metric.ball 0 1).indicator (fun x => ‖x‖⁻¹) x) + ∫ (x : Space), ‖f x‖
  have B := ((HI.of (I.comp_sub_right y)).mul (SchwartzMap.seminorm ℝ 0 0 f)).add (HI.of f.integrable.norm)
  --> B : HI (fun x => (SchwartzMap.seminorm ℝ 0 0) f * (Metric.ball 0 1).indicator (fun x => ‖x‖⁻¹) (x - y) + ‖f x‖) (((SchwartzMap.seminorm ℝ 0 0) f * ∫ (x : Space), (Metric.ball 0 1).indicator (fun x => ‖x‖⁻¹) (x - y)) + ∫ (x : Space), ‖f x‖)
  rw [integral_sub_right_eq_self] at B
  --> B : HI … (((SchwartzMap.seminorm ℝ 0 0) f * ∫ (x : Space), (Metric.ball 0 1).indicator (fun x => ‖x‖⁻¹) x) + ∫ (x : Space), ‖f x‖)
  have b : ∀ x, ‖‖x - y‖⁻¹ * f x‖ ≤ SchwartzMap.seminorm ℝ 0 0 f * (Metric.ball 0 1).indicator (fun x : Space => ‖x‖⁻¹) (x - y) + ‖f x‖ := fun x => by
    --> x : Space
    --> ⊢ ‖‖x - y‖⁻¹ * f x‖ ≤ (SchwartzMap.seminorm ℝ 0 0) f * (Metric.ball 0 1).indicator (fun x => ‖x‖⁻¹) (x - y) + ‖f x‖
    rw [norm_mul, norm_inv, norm_norm]
    --> ⊢ ‖x - y‖⁻¹ * ‖f x‖ ≤ …
    by_cases h : x - y ∈ Metric.ball 0 1
    --> h : x - y ∈ Metric.ball 0 1
    · rw [Set.indicator_of_mem h]; /-> ⊢ ‖x - y‖⁻¹ * ‖f x‖ ≤ (SchwartzMap.seminorm ℝ 0 0) f * ‖x - y‖⁻¹ + ‖f x‖ -/ nlinarith [f.norm_le_seminorm ℝ x, norm_nonneg (f x), inv_nonneg.2 (norm_nonneg (x - y))]
    --> h : x - y ∉ Metric.ball 0 1
    · rw [Set.indicator_of_notMem h, mul_zero, zero_add]; /-> ⊢ ‖x - y‖⁻¹ * ‖f x‖ ≤ ‖f x‖ -/ exact mul_le_of_le_one_left (norm_nonneg _) (inv_le_one_of_one_le₀ (by simpa using h))
  have J := B.1.mono' (f := fun x => ‖x - y‖⁻¹ * f x) (Measurable.aestronglyMeasurable (by have := f.continuous; fun_prop)) (ae_of_all _ b)
  --> J : Integrable (fun x => ‖x - y‖⁻¹ * f x) volume
  exact ⟨J, (HI.of J.norm).le B (ae_of_all _ b)⟩
lemma pot_ible (f : SF) (y : Space) : Integrable (fun x => ‖x - y‖⁻¹ * f x) := ((pot_bd f).choose_spec y).1
def Pot (y : Space) : SF →ₗ[ℝ] ℝ where
  toFun f := ∫ x, ‖x - y‖⁻¹ * f x
  map_add' f g := by simp only [_root_.add_apply, mul_add]; /-> ⊢ ∫ (x : Space), ‖x - y‖⁻¹ * f x + ‖x - y‖⁻¹ * g x = (∫ (x : Space), ‖x - y‖⁻¹ * f x) + ∫ (x : Space), ‖x - y‖⁻¹ * g x -/ exact integral_add (pot_ible _ _) (pot_ible _ _)
  map_smul' c f := by simp only [_root_.smul_apply, smul_eq_mul, mul_left_comm _ c]; /-> ⊢ ∫ (x : Space), c * (‖x - y‖⁻¹ * f x) = (RingHom.id ℝ) c * ∫ (x : Space), ‖x - y‖⁻¹ * f x -/ exact integral_const_mul _ _
lemma Pot_def (y f) : Pot y f = ∫ x, ‖x - y‖⁻¹ * f x := rfl
lemma Cb_ible (f g : SF) : Integrable fun y => f y * Pot y g := by
  obtain ⟨C, h⟩ := pot_bd g
  --> C : ℝ
  --> h : ∀ (y : Space), Integrable (fun x => ‖x - y‖⁻¹ * g x) volume ∧ ∫ (x : Space), ‖‖x - y‖⁻¹ * g x‖ ≤ C
  have m : Measurable fun p : Space × Space => ‖p.2 - p.1‖⁻¹ * g p.2 := by have := g.continuous; /-> this : Continuous ⇑g -/ fun_prop
  exact f.integrable.mul_bdd (c := C) m.stronglyMeasurable.integral_prod_right'.aestronglyMeasurable
    (ae_of_all _ fun y => (norm_integral_le_integral_norm _).trans (h y).2)
def Cb : SF →ₗ[ℝ] SF →ₗ[ℝ] ℝ := LinearMap.mk₂ ℝ (fun f g => ∫ y, f y * Pot y g)
  (fun f g h => by simp only [_root_.add_apply, add_mul]; /-> ⊢ ∫ (y : Space), f y * (Pot y) h + g y * (Pot y) h = (∫ (y : Space), f y * (Pot y) h) + ∫ (y : Space), g y * (Pot y) h -/ exact integral_add (Cb_ible _ _) (Cb_ible _ _))
  (fun c g h => by simp only [_root_.smul_apply, smul_eq_mul, mul_assoc]; /-> ⊢ ∫ (y : Space), c * (g y * (Pot y) h) = c * ∫ (y : Space), g y * (Pot y) h -/ exact integral_const_mul _ _)
  (fun f g h => by simp only [map_add, mul_add]; /-> ⊢ ∫ (y : Space), f y * (Pot y) g + f y * (Pot y) h = (∫ (y : Space), f y * (Pot y) g) + ∫ (y : Space), f y * (Pot y) h -/ exact integral_add (Cb_ible _ _) (Cb_ible _ _))
  (fun c g h => by simp only [map_smul, smul_eq_mul, mul_left_comm _ c]; exact integral_const_mul _ _)
lemma Cb_def (f g) : Cb f g = ∫ y, f y * Pot y g := rfl
lemma Pot_G {v} (hv : 0 < v) (a) (y : Space) : Pot y (G v a) = Cg v (ds a y) := by
  rw [← add_zero v, ← Cg_conv hv le_rfl, add_zero]; refine integral_congr_ae ?_
  --> ⊢ (fun x => ‖x - y‖⁻¹ * (G v a) x) =ᵐ[volume] fun x => (G v a) x * Cg 0 (ds x.ofLp y.ofLp)
  filter_upwards [Measure.ae_ne volume y] with x hx
  --> x : Space;  hx : x ≠ y  ⊢ ‖x - y‖⁻¹ * (G v a) x = (G v a) x * Cg 0 (ds x.ofLp y.ofLp)
  rw [ds_norm, Cg_zero (norm_pos_iff.2 (sub_ne_zero.2 hx)), mul_comm]
lemma Cb_GG {v w} (hv : 0 < v) (hw : 0 < w) (a b) : Cb (G v a) (G w b) = Cg (v + w) (ds a b) := by
  simp only [Cb_def, Pot_G hw, ds_comm b, Cg_conv hv hw.le]

lemma HI_prod {n : ℕ} {f : Fin n → Space → ℝ} {a : Fin n → ℝ} (h : ∀ i, HI (f i) (a i)) : HI (fun x : Fin n → Space => ∏ i, f i (x i)) (∏ i, a i) := …  -- left out, as it's much like another proof
lemma HI_one {n : ℕ} {f : Fin n → Space → ℝ} {a : Fin n → ℝ} (h : ∀ i, HI (f i) (a i)) (j) {V : Space → ℝ} {b} (k : HI (fun x => V x * f j x) b) :
    HI (fun x : Fin n → Space => V (x j) * ∏ i, f i (x i)) (b * ∏ i, if i = j then 1 else a i) := by
  refine (HI_prod (f := fun i x => (if i = j then V x else 1) * f i x) (a := fun i => (if i = j then b else 1) * if i = j then 1 else a i) fun i => ?_).congr
    (fun x => ?_) ?_
  --> i : Fin n
  --> ⊢ HI (fun x => (if i = j then V x else 1) * f i x) ((if i = j then b else 1) * if i = j then 1 else a i)
  · split_ifs with e
    --> e : i = j  ⊢ HI (fun x => V x * f i x) (b * 1)
    · simpa [e] using k
    --> e : ¬i = j  ⊢ HI (fun x => 1 * f i x) (1 * a i)
    · simpa using h i
  --> x : Fin n → Space  ⊢ ∏ i, (if i = j then V (x i) else 1) * f i (x i) = V (x j) * ∏ i, f i (x i)
  all_goals rw [prod_mul_distrib, prod_ite_eq']; simp
lemma HI_It (f : SF) : HI f (It f) := ⟨f.integrable, (It_def f).symm⟩
lemma HI_two (f : Fin 12 → SF) {i j : Fin 12} (e : i ≠ j) :
    HI (fun x : Cf => ‖x i - x j‖⁻¹ * ∏ l, f l (x l)) (Cb (f i) (f j) * ∏ l, if l = i ∨ l = j then 1 else It (f l)) := by
  obtain ⟨j, rfl⟩ := Fin.exists_succAbove_eq e.symm
  --> j : Fin 11;  e : i ≠ i.succAbove j
  --> ⊢ HI (fun x => ‖x i - x (i.succAbove j)‖⁻¹ * ∏ l, (f l) (x l)) ((Cb (f i)) (f (i.succAbove j)) * ∏ l, if l = i ∨ l = i.succAbove j then 1 else It (f l))
  let F : Space × (Fin 11 → Space) → ℝ := fun p => f i p.1 * (‖p.2 j - p.1‖⁻¹ * ∏ l, f (i.succAbove l) (p.2 l))
  have h1 := fun y => (HI_one (fun l => HI_It (f (i.succAbove l))) j (HI.of (pot_ible _ y))).mul (f i y)
  --> h1 : ∀ (y : Space), HI (fun x => (f i) y * (‖x j - y‖⁻¹ * ∏ i_1, (f (i.succAbove i_1)) (x i_1))) ((f i) y * ((∫ (x : Space), ‖x - y‖⁻¹ * (f (i.succAbove j)) x) * ∏ i_1, if i_1 = j then 1 else It (f (i.succAbove i_1))))
  have m : Measurable F := by have := fun l => (f l).continuous; /-> this : ∀ (l : Fin 12), Continuous ⇑(f l) -/ fun_prop
  have I : Integrable F (volume.prod volume) := by
    refine (integrable_prod_iff m.aestronglyMeasurable).2 ⟨ae_of_all _ fun y => (h1 y).1, ?_⟩
    --> ⊢ Integrable (fun x => ∫ (y : Fin 11 → Space), ‖F (x, y)‖ ∂volume) volume
    obtain ⟨C, h⟩ := pot_bd (f (i.succAbove j))
    --> C : ℝ
    --> h : ∀ (y : Space), Integrable (fun x => ‖x - y‖⁻¹ * (f (i.succAbove j)) x) volume ∧ ∫ (x : Space), ‖‖x - y‖⁻¹ * (f (i.succAbove j)) x‖ ≤ C
    refine ((f i).integrable.norm.mul_const (C * ∏ l, if l = j then 1 else ∫ x, ‖f (i.succAbove l) x‖)).mono'
      m.norm.stronglyMeasurable.integral_prod_right'.aestronglyMeasurable (ae_of_all _ fun y => ?_)
    --> y : Space
    --> ⊢ ‖∫ (y_1 : Fin 11 → Space), ‖F (y, y_1)‖ ∂volume‖ ≤ ‖(f i) y‖ * (C * ∏ l, if l = j then 1 else ∫ (x : Space), ‖(f (i.succAbove l)) x‖)
    have h2 := ((HI_one (fun l => HI.of (f (i.succAbove l)).integrable.norm) j (V := fun x => ‖‖x - y‖⁻¹‖)
      ((HI.of (h y).1.norm).congr (fun x => norm_mul _ _) rfl)).mul ‖f i y‖).2
    --> h2 : ∫ (x : Fin 11 → Space), (fun x => ‖(f i) y‖ * (‖‖x j - y‖⁻¹‖ * ∏ i_1, ‖(f (i.succAbove i_1)) (x i_1)‖)) x = ‖(f i) y‖ * ((∫ (x : Space), ‖‖x - y‖⁻¹ * (f (i.succAbove j)) x‖) * ∏ i_1, if i_1 = j then 1 else ∫ (x : Space), ‖(f (i.succAbove i_1)) x‖)
    rw [norm_of_nonneg (by positivity)]
    --> ⊢ ∫ (y_1 : Fin 11 → Space), ‖F (y, y_1)‖ ∂volume ≤ ‖(f i) y‖ * (C * ∏ l, if l = j then 1 else ∫ (x : Space), ‖(f (i.succAbove l)) x‖)
    refine le_trans (le_of_eq (Eq.trans (by simp only [F, norm_mul, norm_prod]) h2)) ?_
    --> ⊢ ‖(f i) y‖ * ((∫ (x : Space), ‖‖x - y‖⁻¹ * (f (i.succAbove j)) x‖) * ∏ i_1, if i_1 = j then 1 else ∫ (x : Space), ‖(f (i.succAbove i_1)) x‖) ≤ …
    gcongr; /-> ⊢ ∫ (x : Space), ‖‖x - y‖⁻¹ * (f (i.succAbove j)) x‖ ≤ C -/ exact (h y).2
  have mp := volume_preserving_piFinSuccAbove (fun _ : Fin 12 => Space) i
  --> mp : MeasurePreserving (⇑(MeasurableEquiv.piFinSuccAbove (fun x => Space) i)) volume volume
  have H : HI (F ∘ MeasurableEquiv.piFinSuccAbove (fun _ : Fin 12 => Space) i) (∫ p, F p) := ⟨mp.integrable_comp_of_integrable I, mp.integral_comp' F⟩
  --> H : HI (F ∘ ⇑(MeasurableEquiv.piFinSuccAbove (fun x => Space) i)) (∫ (p : Space × (Fin 11 → Space)), F p)
  refine H.congr (fun x => ?_) ?_
  --> x : Fin (11 + 1) → Space
  --> ⊢ (F ∘ ⇑(MeasurableEquiv.piFinSuccAbove (fun x => Space) i)) x = ‖x i - x (i.succAbove j)‖⁻¹ * ∏ l, (f l) (x l)
  · rw [Fin.prod_univ_succAbove _ i, norm_sub_rev, mul_left_comm]; /-> ⊢ … = (f i) (x i) * (‖x (i.succAbove j) - x i‖⁻¹ * ∏ i_1, (f (i.succAbove i_1)) (x (i.succAbove i_1))) -/ rfl
  --> ⊢ ∫ (p : Space × (Fin 11 → Space)), F p = (Cb (f i)) (f (i.succAbove j)) * …
  · rw [Measure.volume_eq_prod, integral_prod _ I]; simp only [F, (h1 _).2]
    --> ⊢ ∫ (x : Space), (f i) x * ((∫ (x_1 : Space), ‖x_1 - x‖⁻¹ * (f (i.succAbove j)) x_1) * ∏ i_1, if i_1 = j then 1 else It (f (i.succAbove i_1))) = …
    simp only [← mul_assoc, integral_mul_const]; congr 1
    --> ⊢ (∏ i_1, …) = …
    rw [Fin.prod_univ_succAbove _ i]; /-> ⊢ … = (if i = i ∨ i = i.succAbove j then 1 else It (f i)) * ∏ i_1, if i.succAbove i_1 = i ∨ i.succAbove i_1 = i.succAbove j then 1 else It (f (i.succAbove i_1)) -/ simp

end LB
end

noncomputable section
namespace LB
open Finset Function
open scoped BoundedContinuousFunction
open Real Equiv

def Pr (f : Fin 12 → SF) (x : Cf) : ℝ := ∏ i, f i (x i)
lemma Pr_cd (f) : ContDiff ℝ (⊤ : ℕ∞) (Pr f) := contDiff_prod fun i _ => ((f i).smooth _).comp (by fun_prop)
lemma pd_Pr (f i k x) : pd (Pr f) i k x = Pr (update f i (dd k (f i))) x := by
  have : HasFDerivAt (Pr f) _ x := HasFDerivAt.finset_prod (u := univ) (g := fun l (x : Cf) => f l (x l))
    fun l _ => ((f l).hasFDerivAt (x l)).comp x (hasFDerivAt_apply l x)
  --> this : HasFDerivAt (Pr f) (∑ i, (∏ j ∈ univ.erase i, (f j) (x j)) • fderiv ℝ (⇑(f i)) (x i) ∘SL ContinuousLinearMap.proj i) x
  rw [pd, this.fderiv, ContinuousLinearMap.sum_apply, sum_eq_single i (fun b _ e => by simp [e]) (by simp), Pr, ← prod_erase_mul univ _ (mem_univ i)]
  --> ⊢ ((∏ j ∈ univ.erase i, (f j) (x j)) • fderiv ℝ (⇑(f i)) (x i) ∘SL ContinuousLinearMap.proj i) (Pi.single i (EuclideanSpace.single k 1)) = (∏ x_1 ∈ univ.erase i, (update f i ((dd k) (f i)) x_1) (x x_1)) * (update f i ((dd k) (f i)) i) (x i)
  simp [dd_apply]; left; /-> ⊢ ∏ j ∈ univ.erase i, (f j) (x j) = ∏ x_1 ∈ univ.erase i, (update f i ((dd k) (f i)) x_1) (x x_1) -/ exact prod_congr rfl fun l hl => by rw [update_of_ne (ne_of_mem_erase hl)]
lemma Pr_mul (f g x) : Pr f x * Pr g x = ∏ i, ml (f i) (g i) (x i) := prod_mul_distrib.symm
lemma HI_Pr (f g) : HI (fun x => Pr f x * Pr g x) (∏ i, So (f i) (g i)) :=
  (HI_prod fun i => HI_It (ml (f i) (g i))).congr (fun x => (Pr_mul f g x).symm) (by simp only [It_ml])

section
variable (Z : ℕ → ℝ) (R : ℕ → Space) (E0 : ℝ)
def potf (x : Cf) : ℝ := 1 / 2 * (∑ i, ∑ j, if i = j then 0 else ‖x i - x j‖⁻¹) - ∑ i, ∑ A ∈ range 6, Z A * ‖x i - R A‖⁻¹ + E0
def hB : SF →ₗ[ℝ] SF →ₗ[ℝ] ℝ := LinearMap.mk₂ ℝ (fun f g => -So (Lap f) g / 2 - ∑ A ∈ range 6, Z A * Pot (R A) (ml f g))
  (by intros; simp [sum_range_succ]; ring) (by intros; simp [sum_range_succ]; ring) (by intros; simp [sum_range_succ]; ring) (by intros; simp [sum_range_succ]; /-> m✝ n✝ : SF  ⊢ (long) -/ ring)
lemma hB_def (f g) : hB Z R f g = -So (Lap f) g / 2 - ∑ A ∈ range 6, Z A * Pot (R A) (ml f g) := rfl
lemma So_Lap (f g) : So (Lap f) g = -∑ k, So (dd k f) (dd k g) := by
  rw [So_comm, Lap_def, map_sum, ← sum_neg_distrib]; /-> ⊢ ∑ x, (So g) ((dd x) ((dd x) f)) = ∑ x, -(So ((dd x) f)) ((dd x) g) -/ exact sum_congr rfl fun k _ => by rw [So_dd, So_comm]

def El (f g : Fin 12 → SF) (i j : Fin 12) : ℝ :=
  (if i = j then hB Z R (f i) (g i) else Cb (ml (f i) (g i)) (ml (f j) (g j)) / 2) * ∏ l, if l = i ∨ l = j then 1 else So (f l) (g l)

lemma elem (f g : Fin 12 → SF) : ∃ K V, HI (fun x => ∑ i, ∑ k, pd (Pr f) i k x * pd (Pr g) i k x) K ∧
    HI (fun x => potf Z R E0 x * (Pr f x * Pr g x)) V ∧ 1 / 2 * K + V = ∑ i, ∑ j, El Z R f g i j + E0 * ∏ i, So (f i) (g i) := by
  have k : ∀ i k, HI (fun x => pd (Pr f) i k x * pd (Pr g) i k x) (So (dd k (f i)) (dd k (g i)) * ∏ l, if l = i then 1 else So (f l) (g l)) := fun i k => by
    --> i : Fin 12;  k : Fin 3
    --> ⊢ HI (fun x => pd (Pr f) i k x * pd (Pr g) i k x) ((So ((dd k) (f i))) ((dd k) (g i)) * ∏ l, if l = i then 1 else (So (f l)) (g l))
    simp only [pd_Pr]; refine (HI_Pr _ _).congr (fun _ => rfl) ?_
    --> ⊢ ∏ i_1, (So (update f i ((dd k) (f i)) i_1)) (update g i ((dd k) (g i)) i_1) = (So ((dd k) (f i))) ((dd k) (g i)) * …
    rw [← mul_prod_erase _ _ (mem_univ i), ← mul_prod_erase univ _ (mem_univ i)]; simp only [update_self, if_true, one_mul]
    --> ⊢ (So ((dd k) (f i))) ((dd k) (g i)) * ∏ x ∈ univ.erase i, (So (update f i ((dd k) (f i)) x)) (update g i ((dd k) (g i)) x) = (So ((dd k) (f i))) ((dd k) (g i)) * ∏ x ∈ univ.erase i, if x = i then 1 else (So (f x)) (g x)
    congr 1; /-> ⊢ ∏ x ∈ univ.erase i, (So (update f i ((dd k) (f i)) x)) (update g i ((dd k) (g i)) x) = ∏ x ∈ univ.erase i, if x = i then 1 else (So (f x)) (g x) -/ exact prod_congr rfl fun l hl => by simp [ne_of_mem_erase hl]
  have v := (((HI.sum univ fun i => HI.sum univ fun j => HI.ite (i = j) fun e => HI_two (fun l => ml (f l) (g l)) e).mul (1 / 2)).sub
    (HI.sum univ fun i => HI.sum (range 6) fun A => (HI_one (fun l => HI_It (ml (f l) (g l))) i (HI.of (pot_ible _ (R A)))).mul (Z A))).add ((HI_Pr f g).mul E0)
  refine ⟨_, _, HI.sum univ fun i => HI.sum univ fun j => k i j, v.congr (fun x => ?_) rfl, ?_⟩
  --> x : Cf
  --> ⊢ (1 / 2 * ∑ i, ∑ i_1, if i = i_1 then 0 else ‖x i - x i_1‖⁻¹ * ∏ l, ((ml (f l)) (g l)) (x l)) - ∑ i, ∑ i_1 ∈ range 6, Z i_1 * (‖x i - R i_1‖⁻¹ * ∏ i, ((ml (f i)) (g i)) (x i)) + E0 * (Pr f x * Pr g x) = potf Z R E0 x * (Pr f x * Pr g x)
  · simp only [potf, Pr_mul, add_mul, sub_mul, sum_mul, mul_assoc, ite_mul, zero_mul]
  · rw [← add_assoc]; congr 1
    rw [mul_sum, mul_sum, ← sum_sub_distrib, ← sum_add_distrib]; refine sum_congr rfl fun i _ => ?_
    --> i : Fin 12;  x✝ : i ∈ univ
    --> ⊢ (1 / 2 * ∑ i_1, (So ((dd i_1) (f i))) ((dd i_1) (g i)) * ∏ l, if l = i then 1 else (So (f l)) (g l)) + ((1 / 2 * ∑ i_1, if i = i_1 then 0 else (Cb ((ml (f i)) (g i))) ((ml (f i_1)) (g i_1)) * ∏ l, if l = i ∨ l = i_1 then 1 else It ((ml (f l)) (g l))) - ∑ i_1 ∈ range 6, Z i_1 * ((∫ (x : Space), ‖x - R i_1‖⁻¹ * ((ml (f i)) (g i)) x) * ∏ i_2, if i_2 = i then 1 else It ((ml (f i_2)) (g i_2)))) = ∑ j, El Z R f g i j
    rw [← add_sum_erase _ (El Z R f g i) (mem_univ i), ← add_sum_erase univ _ (mem_univ i), if_pos rfl, zero_add, mul_sum (univ.erase i), add_sub, add_sub_right_comm]
    --> ⊢ (… - … + ∑ i_1 ∈ univ.erase i, 1 / 2 * if i = i_1 then 0 else (Cb ((ml (f i)) (g i))) ((ml (f i_1)) (g i_1)) * ∏ l, if l = i ∨ l = i_1 then 1 else It ((ml (f l)) (g l))) = El Z R f g i i + ∑ x ∈ univ.erase i, El Z R f g i x
    congr 1
    --> ⊢ … = El Z R f g i i
    · simp only [El, if_true, or_self, hB_def, So_Lap, It_ml, ← mul_assoc, ← sum_mul, Pot_def]; /-> ⊢ (((1 / 2 * ∑ i_1, …) * …) - (∑ i_1 ∈ range 6, Z i_1 * ∫ (x : Space), …) * ∏ l, if l = i then 1 else (So (f l)) (g l)) = ((- -∑ i_1, (So ((dd i_1) (f i))) ((dd i_1) (g i))) / 2 - ∑ A ∈ range 6, Z A * ∫ (x : Space), ‖x - R A‖⁻¹ * ((ml (f i)) (g i)) x) * ∏ x, if x = i then 1 else (So (f x)) (g x) -/ ring
    --> ⊢ (∑ i_1 ∈ univ.erase i, …) = ∑ x ∈ univ.erase i, El Z R f g i x
    · refine sum_congr rfl fun j hj => ?_
      --> j : Fin 12;  hj : j ∈ univ.erase i
      --> ⊢ (1 / 2 * if i = j then 0 else (Cb ((ml (f i)) (g i))) ((ml (f j)) (g j)) * ∏ l, if l = i ∨ l = j then 1 else It ((ml (f l)) (g l))) = El Z R f g i j
      simp only [El, if_neg (ne_of_mem_erase hj).symm, It_ml]; /-> ⊢ 1 / 2 * (… * ∏ x, if x = i ∨ x = j then 1 else (So (f x)) (g x)) = (Cb ((ml (f i)) (g i))) ((ml (f j)) (g j)) / 2 * ∏ l, if l = i ∨ l = j then 1 else (So (f l)) (g l) -/ ring

lemma trial {ι : Type} (s : Finset ι) (c : ι → ℝ) (f : ι → Fin 12 → SF) (hp : ∀ x, (molecule 12 6 nuclei).potential x = potf Z R E0 x)
    (p : Pauli 6 fun x => ∑ a ∈ s, c a * Pr (f a) x) {N H E : ℝ} (hN : ∑ a ∈ s, ∑ b ∈ s, c a * c b * ∏ i, So (f a i) (f b i) = N) (N0 : 0 < N)
    (hH : ∑ a ∈ s, ∑ b ∈ s, c a * c b * ∑ i, ∑ j, El Z R (f a) (f b) i j = N * H) (hE : E0 + H < E) :
    ∃ φ, (molecule 12 6 nuclei).IsState φ ∧ (molecule 12 6 nuclei).energy φ < E := by
  choose K V hK hV e using fun a b => elem Z R E0 (f a) (f b)
  --> K V : ι → ι → ℝ
  --> hK : ∀ (a b : ι), HI (fun x => ∑ i, ∑ k, pd (Pr (f a)) i k x * pd (Pr (f b)) i k x) (K a b)
  --> hV : ∀ (a b : ι), HI (fun x => potf Z R E0 x * (Pr (f a) x * Pr (f b) x)) (V a b)
  --> e : ∀ (a b : ι), 1 / 2 * K a b + V a b = ∑ i, ∑ j, El Z R (f a) (f b) i j + E0 * ∏ i, (So (f a i)) (f b i)
  have d : ∀ i k x, pd (fun x => ∑ a ∈ s, c a * Pr (f a) x) i k x = ∑ a ∈ s, c a * pd (Pr (f a)) i k x := fun i k x => by
    --> i : Fin 12;  k : Fin 3;  x : Cf
    --> ⊢ pd (fun x => ∑ a ∈ s, c a * Pr (f a) x) i k x = ∑ a ∈ s, c a * pd (Pr (f a)) i k x
    rw [pd, (HasFDerivAt.fun_sum fun a _ => (((Pr_cd (f a)).differentiable (by simp) x).hasFDerivAt.const_mul (c a))).fderiv]; /-> ⊢ (∑ i ∈ s, c i • fderiv ℝ (Pr (f i)) x) (Pi.single i (EuclideanSpace.single k 1)) = ∑ a ∈ s, c a * pd (Pr (f a)) i k x -/ simp [pd]
  refine cutoff (ContDiff.sum fun a _ => contDiff_const.mul (Pr_cd _)) p
    ((HI.sum s fun a => HI.sum s fun b => (HI_Pr (f a) (f b)).mul (c a * c b)).congr (fun x => ?_) hN) N0
    ((HI.sum s fun a => HI.sum s fun b => (hK a b).mul (c a * c b)).congr (fun x => ?_) rfl)
    ((HI.sum s fun a => HI.sum s fun b => (hV a b).mul (c a * c b)).congr (fun x => ?_) rfl) ?_
  --> x : Cf
  --> ⊢ ∑ i ∈ s, ∑ i_1 ∈ s, c i * c i_1 * (Pr (f i) x * Pr (f i_1) x) = (∑ i ∈ s, c i * Pr (f i) x) ^ 2
  · rw [sq, sum_mul_sum]; /-> ⊢ … = ∑ i ∈ s, ∑ j ∈ s, c i * Pr (f i) x * (c j * Pr (f j) x) -/ exact sum_congr rfl fun _ _ => sum_congr rfl fun _ _ => by ring
  --> x : Cf
  --> ⊢ ∑ i ∈ s, ∑ i_1 ∈ s, c i * c i_1 * ∑ i_2, ∑ k, pd (Pr (f i)) i_2 k x * pd (Pr (f i_1)) i_2 k x = ∑ i, ∑ k, pd (fun x => ∑ i ∈ s, c i * Pr (f i) x) i k x ^ 2
  · simp only [d, sq, sum_mul_sum]; simp only [mul_sum, sum_comm (s := s) (t := univ)]
    --> ⊢ ∑ x_1, ∑ y, ∑ x_2 ∈ s, ∑ x_3 ∈ s, c x_2 * c x_3 * (pd (Pr (f x_2)) x_1 y x * pd (Pr (f x_3)) x_1 y x) = ∑ x_1, ∑ x_2, ∑ i ∈ s, ∑ j ∈ s, c i * pd (Pr (f i)) x_1 x_2 x * (c j * pd (Pr (f j)) x_1 x_2 x)
    exact sum_congr rfl fun _ _ => sum_congr rfl fun _ _ => sum_congr rfl fun _ _ => sum_congr rfl fun _ _ => by ring
  --> x : Cf
  --> ⊢ ∑ i ∈ s, ∑ i_1 ∈ s, c i * c i_1 * (potf Z R E0 x * (Pr (f i) x * Pr (f i_1) x)) = (molecule 12 6 nuclei).potential x * (∑ i ∈ s, c i * Pr (f i) x) ^ 2
  · rw [hp, sq, sum_mul_sum]; simp only [mul_sum]; /-> ⊢ … = ∑ x_1 ∈ s, ∑ i ∈ s, potf Z R E0 x * (c x_1 * Pr (f x_1) x * (c i * Pr (f i) x)) -/ exact sum_congr rfl fun _ _ => sum_congr rfl fun _ _ => by ring
  --> ⊢ 1 / 2 * ∑ i ∈ s, ∑ i_1 ∈ s, c i * c i_1 * K i i_1 + ∑ i ∈ s, ∑ i_1 ∈ s, c i * c i_1 * V i i_1 < E * N
  · refine lt_of_eq_of_lt (b := N * H + E0 * N) ?_ (by nlinarith)
    --> ⊢ 1 / 2 * ∑ i ∈ s, ∑ i_1 ∈ s, c i * c i_1 * K i i_1 + ∑ i ∈ s, ∑ i_1 ∈ s, c i * c i_1 * V i i_1 = N * H + E0 * N
    rw [← hH, ← hN]; simp only [mul_sum s, ← sum_add_distrib]
    --> ⊢ ∑ x ∈ s, ∑ x_1 ∈ s, (1 / 2 * (c x * c x_1 * K x x_1) + c x * c x_1 * V x x_1) = ∑ x ∈ s, ∑ x_1 ∈ s, (c x * c x_1 * ∑ i, ∑ j, El Z R (f x) (f x_1) i j + E0 * (c x * c x_1 * ∏ i, (So (f x i)) (f x_1 i)))
    exact sum_congr rfl fun a _ => sum_congr rfl fun b _ => by linear_combination c a * c b * e a b
end

def SG : Subgroup (Perm (Fin 12)) where
  carrier := {p | ∀ i, (p i).val < 6 ↔ i.val < 6}
  mul_mem' h k i := (h _).trans (k i)
  one_mem' _ := Iff.rfl
  inv_mem' {p} h i := by simpa using (h (p⁻¹ i)).symm
instance : Fintype SG := Fintype.ofFinite _
def sgn (p : SG) : ℝ := (Perm.sign p.1 : ℤ)
lemma sgn_mul (p q) : sgn (p * q) = sgn p * sgn q := by simp [sgn]
lemma sgn_sq (p) : sgn p * sgn p = 1 := by unfold sgn; norm_cast; simp
lemma swap_SG (i j : Fin 12) : Equiv.swap i j ∈ SG ↔ (i.val < 6 ↔ j.val < 6) :=
  ⟨fun h => by simpa using h j, fun h l => by grind⟩
def st (i : Fin 12) : Fin 6 := ⟨i % 6, by omega⟩

lemma sg_double {κ : Type} [Fintype κ] (C : κ → ℝ) (f : κ → Fin 12 → SF) (M : (Fin 12 → SF) → (Fin 12 → SF) → ℝ)
    (h : ∀ f g (p : Perm (Fin 12)), M (f ∘ p) (g ∘ p) = M f g) :
    ∑ a : κ × SG, ∑ b : κ × SG, (C a.1 * sgn a.2) * (C b.1 * sgn b.2) * M (f a.1 ∘ a.2.1) (f b.1 ∘ b.2.1)
      = Fintype.card SG * ∑ k, ∑ l, C k * C l * ∑ p : SG, sgn p * M (f k) (f l ∘ p.1) := by
  rw [Fintype.sum_prod_type_right, ← nsmul_eq_mul, ← card_univ, ← sum_const]
  --> ⊢ ∑ y, ∑ x, ∑ b, C (x, y).1 * sgn (x, y).2 * (C b.1 * sgn b.2) * M (f (x, y).1 ∘ ⇑↑(x, y).2) (f b.1 ∘ ⇑↑b.2) = ∑ _x, …
  refine sum_congr rfl fun p _ => sum_congr rfl fun k _ => ?_
  --> p : ↥SG;  x✝¹ : p ∈ univ;  k : κ;  x✝ : k ∈ univ
  --> ⊢ ∑ b, C (k, p).1 * sgn (k, p).2 * (C b.1 * sgn b.2) * M (f (k, p).1 ∘ ⇑↑(k, p).2) (f b.1 ∘ ⇑↑b.2) = …
  rw [Fintype.sum_prod_type]; refine sum_congr rfl fun l _ => ?_
  --> l : κ;  x✝ : l ∈ univ
  --> ⊢ ∑ y, C (k, p).1 * sgn (k, p).2 * (C (l, y).1 * sgn (l, y).2) * M (f (k, p).1 ∘ ⇑↑(k, p).2) (f (l, y).1 ∘ ⇑↑(l, y).2) = …
  rw [mul_sum, ← Equiv.sum_comp (Equiv.mulRight p)]; refine sum_congr rfl fun q _ => ?_
  --> q : ↥SG;  x✝ : q ∈ univ
  --> ⊢ C (k, p).1 * sgn (k, p).2 * (C (l, (Equiv.mulRight p) q).1 * sgn (l, (Equiv.mulRight p) q).2) * M (f (k, p).1 ∘ ⇑↑(k, p).2) (f (l, (Equiv.mulRight p) q).1 ∘ ⇑↑(l, (Equiv.mulRight p) q).2) = C k * C l * (sgn q * M (f k) (f l ∘ ⇑↑q))
  rw [← h (f k) _ p.1]; simp only [coe_mulRight, sgn_mul, Subgroup.coe_mul, Perm.coe_mul, comp_assoc]
  --> ⊢ C k * sgn p * (C l * (sgn q * sgn p)) * M (f k ∘ ⇑↑p) (f l ∘ ⇑↑q ∘ ⇑↑p) = C k * C l * (sgn q * M (f k ∘ ⇑↑p) (f l ∘ ⇑↑q ∘ ⇑↑p))
  linear_combination C k * C l * sgn q * M (f k ∘ p.1) (f l ∘ q.1 ∘ p.1) * sgn_sq p

lemma sg_two (i j : Fin 12) (F : Perm (Fin 12) → ℝ) (h : ∀ (p : Perm (Fin 12)) l, l ≠ i → l ≠ j → st l ≠ st (p l) → F p = 0) :
    ∑ p : SG, sgn p * F p.1 = F 1 - if i ≠ j ∧ (i.val < 6 ↔ j.val < 6) then F (Equiv.swap i j) else 0 := by
  have k : ∀ p : SG, p ≠ 1 → p.1 ≠ Equiv.swap i j → sgn p * F p.1 = 0 := by
    intro p a b; by_contra n
    --> p : ↥SG;  a : p ≠ 1;  b : ↑p ≠ Equiv.swap i j;  n : ¬sgn p * F ↑p = 0  ⊢ False
    have fx : ∀ l, l ≠ i → l ≠ j → p.1 l = l := fun l a b => by
      --> l : Fin 12;  a : l ≠ i;  b : l ≠ j  ⊢ ↑p l = l
      have := congrArg Fin.val (not_not.1 fun e => n (by rw [h p l a b e, mul_zero])); have s := p.2 l
      --> this : ↑(st l) = ↑(st (↑p l));  s : ↑(↑p l) < 6 ↔ ↑l < 6
      simp only [st] at this; /-> this : ↑l % 6 = ↑(↑p l) % 6 -/ omega
    have inj := p.1.injective
    --> inj : Injective ⇑↑p
    have h1 : p.1 i = i ∨ p.1 i = j := by by_contra! c; /-> c : ↑p i ≠ i ∧ ↑p i ≠ j  ⊢ False -/ exact c.1 (inj (fx _ c.1 c.2))
    have h2 : p.1 j = i ∨ p.1 j = j := by by_contra! c; /-> c : ↑p j ≠ i ∧ ↑p j ≠ j  ⊢ False -/ exact c.2 (inj (fx _ c.1 c.2))
    have h3 := @inj i j
    --> h3 : ↑p i = ↑p j → i = j
    rcases h1 with h1 | h1
    --> h1 : ↑p i = i
    · exact a (Subtype.ext (Equiv.ext fun l => by have := fx l; show p.1 l = l; clear fx inj h a b n; /-> l : Fin 12;  this : l ≠ i → l ≠ j → ↑p l = l -/ grind))
    --> h1 : ↑p i = j
    · exact b (Equiv.ext fun l => by have := fx l; clear fx inj h a b n; /-> l : Fin 12;  this : l ≠ i → l ≠ j → ↑p l = l  ⊢ ↑p l = (Equiv.swap i j) l -/ grind)
  split_ifs with c
  --> c : i ≠ j ∧ (↑i < 6 ↔ ↑j < 6)  ⊢ ∑ p, sgn p * F ↑p = F 1 - F (Equiv.swap i j)
  · rw [Fintype.sum_eq_add 1 (⟨_, (swap_SG i j).2 c.2⟩ : SG) (fun e => c.1 (swap_eq_one_iff.1 (congrArg Subtype.val e).symm))
      fun p hp => k p hp.1 fun e => hp.2 (Subtype.ext e)]
    --> ⊢ sgn 1 * F ↑1 + sgn ⟨Equiv.swap i j, ⋯⟩ * F ↑⟨Equiv.swap i j, ⋯⟩ = F 1 - F (Equiv.swap i j)
    simp [sgn, c.1, sub_eq_add_neg]
  --> c : ¬(i ≠ j ∧ (↑i < 6 ↔ ↑j < 6))  ⊢ ∑ p, sgn p * F ↑p = F 1 - 0
  · rw [Fintype.sum_eq_single 1 fun p hp => k p hp fun e => c ⟨fun z => hp (Subtype.ext (by rw [e, z, swap_self]; rfl)), (swap_SG i j).1 (e ▸ p.2)⟩]
    --> ⊢ sgn 1 * F ↑1 = F 1 - 0
    simp [sgn]

section
variable {m : ℕ}
lemma avg1 (w : Fin 6 → Fin m → ℝ) (A) (F : Fin m → ℝ) :
    ∑ k : Fin 6 → Fin m, (∏ B, w B (k B)) * F (k A) = (∑ p, w A p * F p) * ∏ B ∈ univ.erase A, ∑ p, w B p := by
  have := Fintype.prod_sum fun B p => w B p * if B = A then F p else 1
  --> this : (∏ i, ∑ j, w i j * if i = A then F j else 1) = ∑ x, ∏ i, w i (x i) * if i = A then F (x i) else 1
  simp only [prod_mul_distrib, prod_ite_eq', mem_univ, if_true] at this
  --> this : (∏ i, ∑ j, w i j * if i = A then F j else 1) = ∑ x, (∏ x_1, w x_1 (x x_1)) * F (x A)
  rw [← this, ← mul_prod_erase _ _ (mem_univ A)]; simp only [if_true]; congr 1
  --> ⊢ (∏ x ∈ univ.erase A, ∑ j, w x j * if x = A then F j else 1) = ∏ B ∈ univ.erase A, ∑ p, w B p
  exact prod_congr rfl fun B hB => by simp [ne_of_mem_erase hB]
variable (c : Fin 6 → Fin m → ℝ) (hc : ∀ A, ∑ p, c A p ^ 2 = 1)
include hc
lemma avgA (A) (F : Fin m → ℝ) : ∑ k : Fin 6 → Fin m, (∏ B, c B (k B)) * (∏ B, c B (k B)) * F (k A) = ∑ p, c A p ^ 2 * F p := by
  simp only [← sq, ← prod_pow]; rw [avg1 fun B p => c B p ^ 2]; /-> ⊢ (∑ p, c A p ^ 2 * F p) * ∏ B ∈ univ.erase A, ∑ p, c B p ^ 2 = ∑ p, c A p ^ 2 * F p -/ simp only [hc, prod_const_one, mul_one]
lemma avgB {A B} (e : B ≠ A) (F : Fin m → Fin m → ℝ) :
    ∑ k : Fin 6 → Fin m, (∏ B, c B (k B)) * (∏ B, c B (k B)) * F (k A) (k B) = ∑ p, c A p ^ 2 * ∑ q, c B q ^ 2 * F p q := by
  have := fun q => avg1 (fun D p => c D p ^ 2 * if D = B then (if p = q then 1 else 0) else 1) A (F · q)
  --> this : ∀ (q : Fin m), ∑ k, (∏ B_1, c B_1 (k B_1) ^ 2 * if B_1 = B then if k B_1 = q then 1 else 0 else 1) * F (k A) q = (∑ p, (c A p ^ 2 * if A = B then if p = q then 1 else 0 else 1) * F p q) * ∏ B_1 ∈ univ.erase A, ∑ p, c B_1 p ^ 2 * if B_1 = B then if p = q then 1 else 0 else 1
  have z : ∀ q, ∏ D ∈ univ.erase A, ∑ p, (c D p ^ 2 * if D = B then (if p = q then 1 else 0) else 1) = c B q ^ 2 := fun q => by
    --> q : Fin m
    --> ⊢ (∏ D ∈ univ.erase A, ∑ p, c D p ^ 2 * if D = B then if p = q then 1 else 0 else 1) = c B q ^ 2
    rw [prod_eq_single_of_mem B (by simpa using e) fun D _ h => by simp [h, hc]]; /-> ⊢ (∑ p, c B p ^ 2 * if B = B then if p = q then 1 else 0 else 1) = c B q ^ 2 -/ simp
  simp only [z, prod_mul_distrib, prod_ite_eq', mem_univ, if_true, if_neg e.symm] at this
  --> this : ∀ (q : Fin m), ∑ x, ((∏ x_1, c x_1 (x x_1) ^ 2) * if x B = q then 1 else 0) * F (x A) q = (∑ x, c A x ^ 2 * 1 * F x q) * c B q ^ 2
  have := sum_congr rfl fun q (_ : q ∈ univ) => this q
  --> this : ∑ q, … = ∑ q, …
  rw [sum_comm] at this
  --> this : ∑ y, ∑ x, ((∏ x, c x (y x) ^ 2) * if y B = x then 1 else 0) * F (y A) x = …
  refine Eq.trans (by simp [← sq, prod_pow]) (this.trans ?_)
  --> ⊢ ∑ q, (∑ x, c A x ^ 2 * 1 * F x q) * c B q ^ 2 = ∑ p, c A p ^ 2 * ∑ q, c B q ^ 2 * F p q
  simp only [sum_mul, mul_sum]; rw [sum_comm]; /-> ⊢ ∑ y, ∑ x, c A y ^ 2 * 1 * F y x * c B x ^ 2 = ∑ x, ∑ i, c A x ^ 2 * (c B i ^ 2 * F x i) -/ exact sum_congr rfl fun _ _ => sum_congr rfl fun _ _ => by ring
lemma avgC (A) (F : Fin m → Fin m → ℝ) : ∑ k : Fin 6 → Fin m, ∑ l : Fin 6 → Fin m, (∏ B, c B (k B)) * (∏ B, c B (l B)) *
    (if ∀ B, B ≠ A → k B = l B then F (k A) (l A) else 0) = ∑ p, c A p * ∑ q, c A q * F p q := by
  have := avg1 (fun B p => c B p * if B = A then 1 else c B p) A fun p => ∑ q, c A q * F p q
  --> this : ∑ k, (∏ B, c B (k B) * if B = A then 1 else c B (k B)) * ∑ q, c A q * F (k A) q = (∑ p, (c A p * if A = A then 1 else c A p) * ∑ q, c A q * F p q) * ∏ B ∈ univ.erase A, ∑ p, c B p * if B = A then 1 else c B p
  rw [prod_eq_one (s := univ.erase A) fun B hB => by simp [ne_of_mem_erase hB, ← sq, hc]] at this
  --> this : ∑ k, (∏ B, c B (k B) * if B = A then 1 else c B (k B)) * ∑ q, c A q * F (k A) q = (∑ p, (c A p * if A = A then 1 else c A p) * ∑ q, c A q * F p q) * 1
  simp only [if_true, mul_one] at this
  --> this : … = ∑ x, c A x * ∑ q, c A q * F x q
  rw [← this]; refine sum_congr rfl fun k _ => ?_
  --> k : Fin 6 → Fin m;  x✝ : k ∈ univ
  --> ⊢ (∑ l, …) = (∏ B, c B (k B) * if B = A then 1 else c B (k B)) * ∑ q, c A q * F (k A) q
  rw [mul_sum]; symm
  --> ⊢ ∑ i, … * (c A i * F (k A) i) = ∑ l, ((∏ B, c B (k B)) * ∏ B, c B (l B)) * if ∀ (B : Fin 6), B ≠ A → k B = l B then F (k A) (l A) else 0
  refine Fintype.sum_of_injective (update k A) (update_injective _ _) _ _ (fun l hl => ?_) fun q => ?_
  --> l : Fin 6 → Fin m;  hl : l ∉ Set.range (update k A)
  --> ⊢ (((∏ B, c B (k B)) * ∏ B, c B (l B)) * if ∀ (B : Fin 6), B ≠ A → k B = l B then F (k A) (l A) else 0) = 0
  · rw [if_neg fun h => hl ⟨l A, by ext1 B; by_cases e : B = A <;> simp [e, h]⟩, mul_zero]
  --> q : Fin m
  --> ⊢ … * (c A q * F (k A) q) = ((∏ B, c B (k B)) * ∏ B, c B (update k A q B)) * if ∀ (B : Fin 6), B ≠ A → k B = update k A q B then F (k A) (update k A q A) else 0
  · rw [if_pos fun B e => by simp [e], prod_mul_distrib, update_self, show ∏ B, c B (update k A q B) = (∏ B, if B = A then 1 else c B (k B)) * c A q by
      rw [← Fintype.prod_ite_eq' A fun B => c B q, ← prod_mul_distrib]; /-> ⊢ ∏ B, c B (update k A q B) = ∏ x, (if x = A then 1 else c x (k x)) * if x = A then c x q else 1 -/ exact prod_congr rfl fun B _ => by by_cases e : B = A <;> simp [e]]
    --> ⊢ ((∏ x, c x (k x)) * ∏ x, if x = A then 1 else c x (k x)) * (c A q * F (k A) q) = (∏ B, c B (k B)) * ((∏ B, if B = A then 1 else c B (k B)) * c A q) * F (k A) q
    ring

theorem apsg (Z R E0) (hp : ∀ x, (molecule 12 6 nuclei).potential x = potf Z R E0 x) (φ : Fin 6 → Fin m → SF)
    (ho : ∀ A p B q, So (φ A p) (φ B q) = if A = B ∧ p = q then 1 else 0) {E : ℝ}
    (hE : E0 + ∑ A, ∑ B, (if A = B then 2 * ∑ p, c A p ^ 2 * hB Z R (φ A p) (φ A p) + ∑ p, c A p * ∑ q, c A q * Cb (ml (φ A p) (φ A q)) (ml (φ A p) (φ A q))
      else 2 * ∑ p, c A p ^ 2 * ∑ q, c B q ^ 2 * Cb (ml (φ A p) (φ A p)) (ml (φ B q) (φ B q))
        - ∑ p, c A p ^ 2 * ∑ q, c B q ^ 2 * Cb (ml (φ A p) (φ B q)) (ml (φ A p) (φ B q))) < E) :
    ∃ φ, (molecule 12 6 nuclei).IsState φ ∧ (molecule 12 6 nuclei).energy φ < E := by
  let f : (Fin 6 → Fin m) → Fin 12 → SF := fun k i => φ (st i) (k (st i))
  let C : (Fin 6 → Fin m) → ℝ := fun k => ∏ B, c B (k B)
  refine trial Z R E0 univ (fun a : (Fin 6 → Fin m) × SG => C a.1 * sgn a.2) (fun a => f a.1 ∘ a.2.1) hp ?_ (N := Fintype.card SG) ?_
    (Nat.cast_pos.2 Fintype.card_pos) ?_ hE
  --> ⊢ Pauli 6 fun x => ∑ a, C a.1 * sgn a.2 * Pr (f a.1 ∘ ⇑↑a.2) x
  · intro i j e h x
    --> i j : Fin 12;  e : i ≠ j;  h : ↑i < 6 ↔ ↑j < 6;  x : Fin 12 → Space
    --> ⊢ (fun x => …) (x ∘ ⇑(Equiv.swap i j)) = -(fun x => ∑ a, C a.1 * sgn a.2 * Pr (f a.1 ∘ ⇑↑a.2) x) x
    simp only [Fintype.sum_prod_type, ← sum_neg_distrib]; refine sum_congr rfl fun k _ => ?_
    --> k : Fin 6 → Fin m;  x✝ : k ∈ univ
    --> ⊢ ∑ x_1, C k * sgn x_1 * Pr (f k ∘ ⇑↑x_1) (x ∘ ⇑(Equiv.swap i j)) = ∑ x_1, -(C k * sgn x_1 * Pr (f k ∘ ⇑↑x_1) x)
    rw [← Equiv.sum_comp (Equiv.mulRight (⟨_, (swap_SG i j).2 h⟩ : SG))]; refine sum_congr rfl fun p _ => ?_
    --> p : ↥SG;  x✝ : p ∈ univ
    --> ⊢ C k * sgn ((Equiv.mulRight ⟨Equiv.swap i j, ⋯⟩) p) * Pr (f k ∘ ⇑↑((Equiv.mulRight ⟨Equiv.swap i j, ⋯⟩) p)) (x ∘ ⇑(Equiv.swap i j)) = -(C k * sgn p * Pr (f k ∘ ⇑↑p) x)
    rw [Pr, Pr, ← Equiv.prod_comp (Equiv.swap i j) fun l => (f k ∘ p.1) l (x l)]; /-> ⊢ … * ∏ i_1, (… i_1) ((x ∘ ⇑(Equiv.swap i j)) i_1) = -(C k * sgn p * ∏ i_1, ((f k ∘ ⇑↑p) ((Equiv.swap i j) i_1)) (x ((Equiv.swap i j) i_1))) -/ simp [sgn, e]
  --> ⊢ ∑ a, ∑ b, C a.1 * sgn a.2 * (C b.1 * sgn b.2) * ∏ i, (So ((f a.1 ∘ ⇑↑a.2) i)) ((f b.1 ∘ ⇑↑b.2) i) = ↑(Fintype.card ↥SG)
  · refine (sg_double C f (fun f g => ∏ i, So (f i) (g i)) fun f g p => Equiv.prod_comp p fun i => So (f i) (g i)).trans ?_
    --> ⊢ ↑(Fintype.card ↥SG) * ∑ k, ∑ l, C k * C l * ∑ p, sgn p * ∏ i, (So (f k i)) ((f l ∘ ⇑↑p) i) = ↑(Fintype.card ↥SG)
    have : ∀ k l, ∑ p : SG, sgn p * ∏ i, So (f k i) ((f l ∘ p.1) i) = if k = l then 1 else 0 := fun k l => by
      --> k l : Fin 6 → Fin m  ⊢ ∑ p, sgn p * ∏ i, (So (f k i)) ((f l ∘ ⇑↑p) i) = if k = l then 1 else 0
      rw [sg_two 0 0 (fun p => ∏ i, So (f k i) ((f l ∘ p) i)) fun p i _ _ e => prod_eq_zero (mem_univ i) (by simp [f, ho, e])]
      --> ⊢ (∏ i, (So (f k i)) ((f l ∘ ⇑1) i) - if 0 ≠ 0 ∧ (↑0 < 6 ↔ ↑0 < 6) then ∏ i, (So (f k i)) ((f l ∘ ⇑(Equiv.swap 0 0)) i) else 0) = if k = l then 1 else 0
      have s : Surjective st := by decide
      simp [f, ho, prod_boole, funext_iff, s.forall]
    simp only [this, mul_ite, mul_one, mul_zero, sum_ite_eq, mem_univ, if_true, C, ← sq, ← prod_pow]
    --> ⊢ ↑(Fintype.card ↥SG) * ∑ x, ∏ x_1, c x_1 (x x_1) ^ 2 = ↑(Fintype.card ↥SG)
    rw [← Fintype.prod_sum fun B p => c B p ^ 2]; /-> ⊢ ↑(Fintype.card ↥SG) * ∏ i, ∑ j, c i j ^ 2 = ↑(Fintype.card ↥SG) -/ simp only [hc, prod_const_one, mul_one]
  refine (sg_double C f (fun f g => ∑ i, ∑ j, El Z R f g i j) fun f g p => ?_).trans ?_
  --> f g : Fin 12 → SF;  p : Perm (Fin 12)
  --> ⊢ ∑ i, ∑ j, El Z R (f ∘ ⇑p) (g ∘ ⇑p) i j = ∑ i, ∑ j, El Z R f g i j
  · refine Fintype.sum_equiv p _ _ fun i => Fintype.sum_equiv p _ _ fun j => ?_
    --> i j : Fin 12  ⊢ El Z R (f ∘ ⇑p) (g ∘ ⇑p) i j = El Z R f g (p i) (p j)
    rw [El, El, ← Equiv.prod_comp p fun l => if l = p i ∨ l = p j then 1 else So (f l) (g l)]; /-> ⊢ ((if i = j then ((hB Z R) ((f ∘ ⇑p) i)) ((g ∘ ⇑p) i) else (Cb ((ml ((f ∘ ⇑p) i)) ((g ∘ ⇑p) i))) ((ml ((f ∘ ⇑p) j)) ((g ∘ ⇑p) j)) / 2) * ∏ l, if l = i ∨ l = j then 1 else (So ((f ∘ ⇑p) l)) ((g ∘ ⇑p) l)) = (if p i = p j then ((hB Z R) (f (p i))) (g (p i)) else (Cb ((ml (f (p i))) (g (p i)))) ((ml (f (p j))) (g (p j))) / 2) * ∏ i_1, if p i_1 = p i ∨ p i_1 = p j then 1 else (So (f (p i_1))) (g (p i_1)) -/ simp only [comp, p.apply_eq_iff_eq]
  congr 1
  --> ⊢ ∑ k, ∑ l, C k * C l * ∑ p, sgn p * ∑ i, ∑ j, El Z R (f k) (f l ∘ ⇑↑p) i j = ∑ A, ∑ B, if A = B then 2 * ∑ p, c A p ^ 2 * ((hB Z R) (φ A p)) (φ A p) + ∑ p, c A p * ∑ q, c A q * (Cb ((ml (φ A p)) (φ A q))) ((ml (φ A p)) (φ A q)) else 2 * ∑ p, c A p ^ 2 * ∑ q, c B q ^ 2 * (Cb ((ml (φ A p)) (φ A p))) ((ml (φ B q)) (φ B q)) - ∑ p, c A p ^ 2 * ∑ q, c B q ^ 2 * (Cb ((ml (φ A p)) (φ B q))) ((ml (φ A p)) (φ B q))
  have s1 : ∀ i j : Fin 12, ∀ B, (∃ l, ¬(l = i ∨ l = j) ∧ st l = B) ↔ ¬(i ≠ j ∧ st i = st j ∧ B = st i) := by decide +kernel
  have pr : ∀ i j k l, (∏ t, if t = i ∨ t = j then 1 else So (f k t) (f l t)) = if ∀ B, ¬(i ≠ j ∧ st i = st j ∧ B = st i) → k B = l B then 1 else 0 := by
    intro i j k l
    --> i j : Fin 12;  k l : Fin 6 → Fin m
    rw [prod_congr rfl fun t _ => show _ = if ¬(t = i ∨ t = j) → k (st t) = l (st t) then (1 : ℝ) else 0 by
      by_cases e : t = i ∨ t = j <;> simp only [e, f, ho] <;> simp, Fintype.prod_boole]
    --> ⊢ (if ∀ (i_1 : Fin 12), ¬(i_1 = i ∨ i_1 = j) → k (st i_1) = l (st i_1) then 1 else 0) = …
    simp only [← s1, forall_exists_index, and_imp, forall_apply_eq_imp_iff₂]; /-> ⊢ … = if ∀ (i_1 : Fin 12), ¬(i_1 = i ∨ i_1 = j) → k (st i_1) = l (st i_1) then 1 else 0 -/ congr
  have e1 : ∀ i j k l, ∑ p : SG, sgn p * El Z R (f k) (f l ∘ p.1) i j = if ∀ B, ¬(i ≠ j ∧ st i = st j ∧ B = st i) → k B = l B then
      (if i = j then hB Z R (f k i) (f l i) else Cb (ml (f k i) (f l i)) (ml (f k j) (f l j)) / 2) -
      if i ≠ j ∧ (i.val < 6 ↔ j.val < 6) then Cb (ml (f k i) (f l j)) (ml (f l i) (f k j)) / 2 else 0 else 0 := by
    intro i j k l
    --> i j : Fin 12;  k l : Fin 6 → Fin m
    rw [sg_two i j (fun p => El Z R (f k) (f l ∘ p) i j) fun p t a b e => mul_eq_zero_of_right _ (prod_eq_zero (mem_univ t) (by simp [f, ho, e, a, b]))]
    --> ⊢ (El Z R (f k) (f l ∘ ⇑1) i j - if i ≠ j ∧ (↑i < 6 ↔ ↑j < 6) then El Z R (f k) (f l ∘ ⇑(Equiv.swap i j)) i j else 0) = …
    rw [← mul_boole (∀ B, _), ← pr, sub_mul]; congr 1
    --> ⊢ (if i ≠ j ∧ (↑i < 6 ↔ ↑j < 6) then … else 0) = (if i ≠ j ∧ (↑i < 6 ↔ ↑j < 6) then … else 0) * ∏ t, if t = i ∨ t = j then 1 else (So (f k t)) (f l t)
    split_ifs with h
    --> h : i ≠ j ∧ (↑i < 6 ↔ ↑j < 6)
    --> ⊢ El Z R (f k) (f l ∘ ⇑(Equiv.swap i j)) i j = (Cb ((ml (f k i)) (f l j))) ((ml (f l i)) (f k j)) / 2 * ∏ t, if t = i ∨ t = j then 1 else (So (f k t)) (f l t)
    · simp only [El, if_neg h.1, comp, swap_apply_left, swap_apply_right, ml_comm (f l i)]; congr 1
      --> ⊢ (∏ x, if x = i ∨ x = j then 1 else (So (f k x)) (f l ((Equiv.swap i j) x))) = …
      exact prod_congr rfl fun t _ => by split_ifs with e; rfl; /-> t : Fin 12;  x✝ : t ∈ univ;  e : ¬(t = i ∨ t = j)  ⊢ (So (f k t)) (f l ((Equiv.swap i j) t)) = (So (f k t)) (f l t) -/ rw [swap_apply_of_ne_of_ne (not_or.1 e).1 (not_or.1 e).2]
    --> h : ¬(i ≠ j ∧ (↑i < 6 ↔ ↑j < 6))  ⊢ 0 = 0 * ∏ t, if t = i ∨ t = j then 1 else (So (f k t)) (f l t)
    · rw [zero_mul]
  obtain ⟨H, hH⟩ : ∃ H : Fin 6 → ℝ, ∀ A, ∑ p, c A p ^ 2 * hB Z R (φ A p) (φ A p) = H A := ⟨_, fun _ => rfl⟩
  obtain ⟨P, hP⟩ : ∃ H : Fin 6 → ℝ, ∀ A, ∑ p, c A p * ∑ q, c A q * Cb (ml (φ A p) (φ A q)) (ml (φ A p) (φ A q)) = H A := ⟨_, fun _ => rfl⟩
  obtain ⟨J, hJ⟩ : ∃ H : Fin 6 → Fin 6 → ℝ, ∀ A B, ∑ p, c A p ^ 2 * ∑ q, c B q ^ 2 * Cb (ml (φ A p) (φ A p)) (ml (φ B q) (φ B q)) = H A B := ⟨_, fun _ _ => rfl⟩
  obtain ⟨K, hK⟩ : ∃ H : Fin 6 → Fin 6 → ℝ, ∀ A B, ∑ p, c A p ^ 2 * ∑ q, c B q ^ 2 * Cb (ml (φ A p) (φ B q)) (ml (φ A p) (φ B q)) = H A B := ⟨_, fun _ _ => rfl⟩
  have e2 : ∀ i j, ∑ k, ∑ l, C k * C l * ∑ p : SG, sgn p * El Z R (f k) (f l ∘ p.1) i j = if i = j then H (st i) else if st i = st j then P (st i) / 2
      else J (st i) (st j) / 2 - if (i.val < 6 ↔ j.val < 6) then K (st i) (st j) / 2 else 0 := by
    intro i j; simp only [e1]; clear e1 pr s1 hE ho hp
    --> i j : Fin 12
    --> ⊢ (∑ x, ∑ x_1, C x * C x_1 * if ∀ (B : Fin 6), ¬(i ≠ j ∧ st i = st j ∧ B = st i) → x B = x_1 B then (if i = j then ((hB Z R) (f x i)) (f x_1 i) else (Cb ((ml (f x i)) (f x_1 i))) ((ml (f x j)) (f x_1 j)) / 2) - if i ≠ j ∧ (↑i < 6 ↔ ↑j < 6) then (Cb ((ml (f x i)) (f x_1 j))) ((ml (f x_1 i)) (f x j)) / 2 else 0 else 0) = …
    by_cases a : i = j
    --> a : i = j
    · subst a; rw [if_pos rfl, ← hH, ← avgA c hc]; /-> ⊢ (∑ x, ∑ x_1, C x * C x_1 * if ∀ (B : Fin 6), ¬(i ≠ i ∧ st i = st i ∧ B = st i) → x B = x_1 B then (if i = i then ((hB Z R) (f x i)) (f x_1 i) else (Cb ((ml (f x i)) (f x_1 i))) ((ml (f x i)) (f x_1 i)) / 2) - if i ≠ i ∧ (↑i < 6 ↔ ↑i < 6) then (Cb ((ml (f x i)) (f x_1 i))) ((ml (f x_1 i)) (f x i)) / 2 else 0 else 0) = ∑ k, ((∏ B, c B (k B)) * ∏ B, c B (k B)) * ((hB Z R) (φ (st i) (k (st i)))) (φ (st i) (k (st i))) -/ simp [← funext_iff, C, f]
    --> a : ¬i = j
    by_cases b : st i = st j
    --> b : st i = st j
    · have : ¬(i.val < 6 ↔ j.val < 6) := by have := congrArg Fin.val b; simp only [st] at this; /-> this : ↑i % 6 = ↑j % 6 -/ omega
      rw [if_neg a, if_pos b, ← hP, ← avgC c hc]; simp only [sum_div]
      --> ⊢ … = ∑ x, ∑ i_1, (((∏ B, c B (x B)) * ∏ B, c B (i_1 B)) * if ∀ (B : Fin 6), B ≠ st i → x B = i_1 B then (Cb ((ml (φ (st i) (x (st i)))) (φ (st i) (i_1 (st i))))) ((ml (φ (st i) (x (st i)))) (φ (st i) (i_1 (st i)))) else 0) / 2
      refine sum_congr rfl fun k _ => sum_congr rfl fun l _ => ?_
      --> k : Fin 6 → Fin m;  x✝¹ : k ∈ univ;  l : Fin 6 → Fin m;  x✝ : l ∈ univ  ⊢ (long)
      simp only [ne_eq, a, ← b, this, not_false_eq_true, true_and, if_false, and_false, C, f]; /-> ⊢ (((∏ B, c B (k B)) * ∏ B, c B (l B)) * if ∀ (B : Fin 6), ¬B = st i → k B = l B then (Cb ((ml (φ (st i) (k (st i)))) (φ (st i) (l (st i))))) ((ml (φ (st i) (k (st i)))) (φ (st i) (l (st i)))) / 2 - 0 else 0) = (((∏ B, c B (k B)) * ∏ B, c B (l B)) * if ∀ (B : Fin 6), ¬B = st i → k B = l B then (Cb ((ml (φ (st i) (k (st i)))) (φ (st i) (l (st i))))) ((ml (φ (st i) (k (st i)))) (φ (st i) (l (st i)))) else 0) / 2 -/ split_ifs <;> ring
    --> b : ¬st i = st j
    · rw [if_neg a, if_neg b, ← hJ, ← hK, ← avgB c hc (Ne.symm b), ← avgB c hc (Ne.symm b)]
      --> ⊢ … = (∑ k, ((∏ B, c B (k B)) * ∏ B, c B (k B)) * (Cb ((ml (φ (st i) (k (st i)))) (φ (st i) (k (st i))))) ((ml (φ (st j) (k (st j)))) (φ (st j) (k (st j))))) / 2 - if ↑i < 6 ↔ ↑j < 6 then (∑ k, ((∏ B, c B (k B)) * ∏ B, c B (k B)) * (Cb ((ml (φ (st i) (k (st i)))) (φ (st j) (k (st j))))) ((ml (φ (st i) (k (st i)))) (φ (st j) (k (st j))))) / 2 else 0
      by_cases s : (i.val < 6 ↔ j.val < 6) <;> simp only [s, ne_eq, a, b] <;> simp [← funext_iff, C, f, sum_div, mul_sub, mul_div_assoc]
  simp only [hH, hP, hJ, hK]
  --> ⊢ … = ∑ x, ∑ x_1, if x = x_1 then 2 * H x + P x else 2 * J x x_1 - K x x_1
  refine Eq.trans ?_ ((sum_congr rfl fun i (_ : i ∈ univ) => sum_congr rfl fun j (_ : j ∈ univ) => e2 i j).trans ?_)
  --> ⊢ … = ∑ i, ∑ j, ∑ k, ∑ l, C k * C l * ∑ p, sgn p * El Z R (f k) (f l ∘ ⇑↑p) i j
  · simp only [mul_sum, sum_comm (s := (univ : Finset SG)) (t := (univ : Finset (Fin 12))), sum_comm (s := (univ : Finset (Fin 6 → Fin m))) (t := (univ : Finset (Fin 12)))]
  --> ⊢ (∑ i, ∑ j, if i = j then H (st i) else if st i = st j then P (st i) / 2 else J (st i) (st j) / 2 - if ↑i < 6 ↔ ↑j < 6 then K (st i) (st j) / 2 else 0) = …
  clear e2 e1 pr s1 hE ho hp hH hP hJ hK
  have sp : ∀ F : Fin 12 → ℝ, ∑ i, F i = ∑ A : Fin 6, (F (Fin.castAdd 6 A) + F (Fin.natAdd 6 A)) := fun F => by rw [sum_add_distrib]; /-> F : Fin 12 → ℝ  ⊢ ∑ i, F i = ∑ x, F (Fin.castAdd 6 x) + ∑ x, F (Fin.natAdd 6 x) -/ exact Fin.sum_univ_add (a := 6) (b := 6) F
  rw [sp]; refine sum_congr rfl fun A _ => ?_
  --> A : Fin 6;  x✝ : A ∈ univ  ⊢ (long)
  rw [sp, sp, ← sum_add_distrib]; refine sum_congr rfl fun B _ => ?_
  --> B : Fin 6;  x✝ : B ∈ univ  ⊢ (long)
  have t : ∀ A B : Fin 6, st (Fin.castAdd 6 A) = A ∧ st (Fin.natAdd 6 A) = A ∧ (Fin.castAdd 6 A).val < 6 ∧ ¬(Fin.natAdd 6 A).val < 6 ∧
    ¬(@Eq (Fin 12) (Fin.castAdd 6 A) (Fin.natAdd 6 B)) ∧ ¬(@Eq (Fin 12) (Fin.natAdd 6 A) (Fin.castAdd 6 B)) ∧
    (@Eq (Fin 12) (Fin.natAdd 6 A) (Fin.natAdd 6 B) ↔ A = B) ∧ (@Eq (Fin 12) (Fin.castAdd 6 A) (Fin.castAdd 6 B) ↔ A = B) := by decide +kernel
  simp only [t A B, t B A]; by_cases e : A = B <;> simp [e] <;> ring
end

end LB
end

noncomputable section
namespace LB
open Finset Function
open scoped BoundedContinuousFunction
open Numerics
lemma NN_eq : NN = N3 := rfl
lemma EB_eq : EB = Eb := rfl
lemma FB_eq : FB = Fb := rfl
def G' (v : ℝ) (c : ℕ → ℝ) : SF := G v fun d => c d
lemma ds_D3 (a b : ℕ → ℝ) : ds (fun d => a d) (fun d => b d) = D3 (a 0 - b 0) (a 1 - b 1) (a 2 - b 2) := by
  simp [ds, Fin.sum_univ_three, D3, sq]
section
variable {v w : ℝ} (hv : 0 < v) (hw : 0 < w) (a b : ℕ → ℝ)
include hv hw
lemma G'_mul : ml (G' v a) (G' w b) = NN (v + w) (D3 (a 0 - b 0) (a 1 - b 1) (a 2 - b 2)) • G' (v * w / (v + w)) fun d => (w * a d + v * b d) / (v + w) := by
  rw [← ds_D3]; /-> ⊢ (ml (G' v a)) (G' w b) = NN (v + w) (ds (fun d => a ↑d) fun d => b ↑d) • … -/ exact G_mul hv hw _ _
lemma G'_So : So (G' v a) (G' w b) = NN (v + w) (D3 (a 0 - b 0) (a 1 - b 1) (a 2 - b 2)) := by rw [← ds_D3]; /-> ⊢ (So (G' v a)) (G' w b) = NN (v + w) (ds (fun d => a ↑d) fun d => b ↑d) -/ exact So_GG hv hw _ _
lemma G'_L1 : So (Lap (G' v a)) (G' w b) = Numerics.L1 (v + w) (D3 (a 0 - b 0) (a 1 - b 1) (a 2 - b 2)) := by rw [← ds_D3]; /-> ⊢ (So (Lap (G' v a))) (G' w b) = L1 (v + w) (ds (fun d => a ↑d) fun d => b ↑d) -/ exact So_LG hv hw _ _
lemma G'_L2 : So (Lap (G' v a)) (Lap (G' w b)) = Numerics.L2 (v + w) (D3 (a 0 - b 0) (a 1 - b 1) (a 2 - b 2)) := by rw [← ds_D3]; /-> ⊢ (So (Lap (G' v a))) (Lap (G' w b)) = L2 (v + w) (ds (fun d => a ↑d) fun d => b ↑d) -/ exact So_LL hv hw _ _
lemma G'_Ht {s : ℝ} (hs : 0 < s) : HtB hs (G' v a) (G' w b) = NN (v + w + s) (D3 (a 0 - b 0) (a 1 - b 1) (a 2 - b 2)) := by
  rw [← ds_D3]; /-> ⊢ ((HtB hs) (G' v a)) (G' w b) = NN (v + w + s) (ds (fun d => a ↑d) fun d => b ↑d) -/ exact Ht_GG hs hv hw _ _
end

lemma sc {n : ℕ} {M : Type} [AddCommMonoid M] {f g : ℕ → M} (h : ∀ i < n, f i = g i) : ∑ i ∈ range n, f i = ∑ i ∈ range n, g i :=
  sum_congr rfl fun i hi => h i (mem_range.1 hi)
lemma tri_sum (n : ℕ) (f : ℕ → ℕ → ℝ) (h : ∀ i j, f i j = f j i) :
    ∑ i ∈ range n, ∑ j ∈ range n, (if i < j then 0 else tw i j * f i j) = ∑ i ∈ range n, ∑ j ∈ range n, f i j := by
  have : ∑ i ∈ range n, ∑ j ∈ range n, ((if i < j then 0 else tw i j * f i j) + (if j < i then 0 else tw j i * f j i)) = ∑ i ∈ range n, ∑ j ∈ range n, (f i j + f i j) :=
    sc fun i _ => sc fun j _ => by rw [h j i]; unfold tw; split_ifs <;> first | omega | ring
  simp only [sum_add_distrib] at this
  rw [sum_comm (f := fun i j => if j < i then 0 else tw j i * f j i)] at this; linarith
lemma maxmin {T f : ℕ → ℕ → ℝ} (h : ∀ i j, ¬ i < j → T i j = f i j) (s : ∀ i j, f i j = f j i) (i j) : T (max i j) (min i j) = f i j := by
  rw [h _ _ (by omega)]; /-> ⊢ f (max i j) (min i j) = f i j -/ rcases le_total i j with e | e <;> simp [e, s j i]
lemma flat {M : Type} [AddCommMonoid M] (a b : ℕ) (f : ℕ → ℕ → M) : ∑ t ∈ range (a * b), f (t / b) (t % b) = ∑ A ∈ range a, ∑ k ∈ range b, f A k := by
  induction a with
  | zero => simp
  | succ a ih =>
    rw [add_one_mul, sum_range_add, ih, sum_range_succ]; congr 1
    exact sc fun k hk => by rw [Nat.mul_add_mod_of_lt hk, add_comm, Nat.add_mul_div_right _ _ (by omega), Nat.div_eq_of_lt hk, zero_add]

def RA (A : ℕ) : Space := WithLp.toLp 2 fun d => RX A d
lemma RA_dist (A B) : ‖RA A - RA B‖ = √(RD A B) := by rw [RD, ← ds_D3, ← Real.sqrt_sq (norm_nonneg _), ← ds_norm]; /-> ⊢ √(ds (RA A).ofLp (RA B).ofLp) = √(ds (fun d => RX A ↑d) fun d => RX B ↑d) -/ rfl
lemma nuclei_eq : nuclei = [(ZN 0, RA 0), (ZN 1, RA 1), (ZN 2, RA 2), (ZN 3, RA 3), (ZN 4, RA 4), (ZN 5, RA 5)] := by
  simp [nuclei, ZN, RA, RX, sel, funext_iff, Fin.forall_fin_succ]
lemma pot_eq (x : Cf) : (molecule 12 6 nuclei).potential x = potf ZN RA ENN x := by
  show coulomb nuclei x + nuclearRepulsion nuclei = _
  --> ⊢ coulomb nuclei x + nuclearRepulsion nuclei = potf ZN RA ENN x
  unfold potf; congr 1
  --> ⊢ coulomb nuclei x = (1 / 2 * ∑ i, ∑ j, if i = j then 0 else ‖x i - x j‖⁻¹) - ∑ i, ∑ A ∈ range 6, ZN A * ‖x i - RA A‖⁻¹
  · rw [coulomb, sum_sub_distrib]; congr 1
    --> ⊢ ∑ x_1, ∑ j < x_1, 1 / ‖x x_1 - x j‖ = 1 / 2 * ∑ i, ∑ j, if i = j then 0 else ‖x i - x j‖⁻¹
    · have : ∀ i j : Fin 12, (if i = j then 0 else ‖x i - x j‖⁻¹) = (if j < i then ‖x i - x j‖⁻¹ else 0) + (if i < j then ‖x j - x i‖⁻¹ else 0) := fun i j => by
        --> i j : Fin 12
        --> ⊢ (if i = j then 0 else ‖x i - x j‖⁻¹) = (if j < i then ‖x i - x j‖⁻¹ else 0) + if i < j then ‖x j - x i‖⁻¹ else 0
        rw [norm_sub_rev (x j)]; /-> ⊢ … = … + if i < j then ‖x i - x j‖⁻¹ else 0 -/ split_ifs <;> first | omega | ring
      simp only [this, sum_add_distrib]; rw [sum_comm (f := fun i j : Fin 12 => if i < j then ‖x j - x i‖⁻¹ else 0)]
      --> ⊢ ∑ x_1, ∑ j < x_1, 1 / ‖x x_1 - x j‖ = 1 / 2 * ((∑ x_1, ∑ x_2, if x_2 < x_1 then ‖x x_1 - x x_2‖⁻¹ else 0) + ∑ y, ∑ x_1, if x_1 < y then ‖x y - x x_1‖⁻¹ else 0)
      simp only [← sum_filter, filter_gt_eq_Iio, one_div]; /-> ⊢ ∑ x_1, ∑ x_2 < x_1, ‖x x_1 - x x_2‖⁻¹ = 2⁻¹ * (∑ x_1, ∑ x_2 < x_1, ‖x x_1 - x x_2‖⁻¹ + ∑ x_1, ∑ x_2 < x_1, ‖x x_1 - x x_2‖⁻¹) -/ ring
    --> ⊢ ∑ x_1, (List.map (fun n => n.1 / ‖x x_1 - n.2‖) nuclei).sum = ∑ i, ∑ A ∈ range 6, ZN A * ‖x i - RA A‖⁻¹
    · refine sum_congr rfl fun i _ => ?_
      --> i : Fin 12;  x✝ : i ∈ univ
      --> ⊢ (List.map (fun n => n.1 / ‖x i - n.2‖) nuclei).sum = ∑ A ∈ range 6, ZN A * ‖x i - RA A‖⁻¹
      simp [nuclei_eq, sum_range_succ]; /-> ⊢ ZN 0 / ‖x i - RA 0‖ + (ZN 1 / ‖x i - RA 1‖ + (ZN 2 / ‖x i - RA 2‖ + (ZN 3 / ‖x i - RA 3‖ + (ZN 4 / ‖x i - RA 4‖ + ZN 5 / ‖x i - RA 5‖)))) = ZN 0 * ‖x i - RA 0‖⁻¹ + ZN 1 * ‖x i - RA 1‖⁻¹ + ZN 2 * ‖x i - RA 2‖⁻¹ + ZN 3 * ‖x i - RA 3‖⁻¹ + ZN 4 * ‖x i - RA 4‖⁻¹ + ZN 5 * ‖x i - RA 5‖⁻¹ -/ ring
  --> ⊢ nuclearRepulsion nuclei = ENN
  · simp [nuclei_eq, nuclearRepulsion, ENN, sum_range_succ, RA_dist]; ring

lemma gv_pos (e k) : 0 < gv e k := Real.exp_pos _
lemma Av_pos (A k) : 0 < Av A k := by unfold Av; split_ifs; /-> h✝ : k < gn 0  ⊢ 0 < gv 0 k -/ exacts [gv_pos _ _, add_pos (gv_pos _ _) (gv_pos _ _)]
lemma Uv_pos (t) : 0 < Uv t := Av_pos _ _
lemma Wv_pos (t s) : 0 < Wv t s := by have := Uv_pos t; have := Uv_pos s; unfold Wv; /-> this✝ : 0 < Uv t;  this : 0 < Uv s  ⊢ 0 < Uv t * Uv s / (Uv t + Uv s) -/ positivity
def U : SF := ∑ t ∈ range nU, Uc t • G' (Uv t) (RX (t / nk))
lemma U_apply (x : Space) : U x = ∑ A ∈ range 6, gsum nk (Ac A) (Av A) (ds x (RA A)) := by
  rw [show U = _ from flat 6 nk fun A k => Ac A k • G' (Av A k) (RX A)]
  --> ⊢ (∑ A ∈ range 6, ∑ k ∈ range nk, Ac A k • G' (Av A k) (RX A)) x = …
  simp [G', G_apply (Av_pos _ _), gsum, RA]
lemma UU_eq (L : SF →ₗ[ℝ] ℝ) : L (ml U U) = ∑ t ∈ range nU, ∑ s ∈ range nU, if t < s then 0 else Wq t s * L (G' (Wv t s) (Wx t s)) := by
  refine Eq.trans ?_ ((tri_sum nU (fun t s => Uc t * Uc s * L (ml (G' (Uv t) (RX (t / nk))) (G' (Uv s) (RX (s / nk))))) fun t s => by rw [ml_comm]; ring).symm.trans ?_)
  --> ⊢ L ((ml U) U) = ∑ i ∈ range nU, ∑ j ∈ range nU, Uc i * Uc j * L ((ml (G' (Uv i) (RX (i / nk)))) (G' (Uv j) (RX (j / nk))))
  · rw [U, map_sum ml, LinearMap.sum_apply]; simp only [map_sum, map_smul, LinearMap.smul_apply, smul_eq_mul]
    --> ⊢ ∑ x ∈ range nU, ∑ x_1 ∈ range nU, Uc x_1 * (Uc x * L ((ml (G' (Uv x) (RX (x / nk)))) (G' (Uv x_1) (RX (x_1 / nk))))) = …
    exact sc fun _ _ => sc fun _ _ => by ring
  --> ⊢ (∑ i ∈ range nU, ∑ j ∈ range nU, if i < j then 0 else tw i j * (Uc i * Uc j * L ((ml (G' (Uv i) (RX (i / nk)))) (G' (Uv j) (RX (j / nk)))))) = …
  · refine sc fun t _ => sc fun s _ => ?_
    --> t : ℕ;  x✝¹ : t < nU;  s : ℕ;  x✝ : s < nU
    --> ⊢ (if t < s then 0 else tw t s * (Uc t * Uc s * L ((ml (G' (Uv t) (RX (t / nk)))) (G' (Uv s) (RX (s / nk)))))) = …
    rw [G'_mul (Uv_pos _) (Uv_pos _), map_smul, smul_eq_mul, Wq]; simp only [mul_assoc]; /-> ⊢ (if t < s then 0 else tw t s * (Uc t * (Uc s * (NN (Uv t + Uv s) (D3 (RX (t / nk) 0 - RX (s / nk) 0) (RX (t / nk) 1 - RX (s / nk) 1) (RX (t / nk) 2 - RX (s / nk) 2)) * L (G' (Uv t * Uv s / (Uv t + Uv s)) fun d => (Uv s * RX (t / nk) d + Uv t * RX (s / nk) d) / (Uv t + Uv s)))))) = if t < s then 0 else tw t s * (Uc t * (Uc s * (NN (Uv t + Uv s) (RD (t / nk) (s / nk)) * L (G' (Wv t s) (Wx t s))))) -/ rfl

lemma rg_nn (e i) : 0 ≤ rg e i := abs_nonneg _
lemma GA_le (e) {a t} (h : a ≤ t) : |GS e t| ≤ GA e a := gabs_le _ _ (gv_pos e) h
lemma GE_le (e) {a b t} (h : a ≤ t) (k : t ≤ b) : |GS e t - GS e a| ≤ GEr e a b := gerr_le _ _ (gv_pos e) h k

lemma nuc_le (F : Facts) {r : ℝ} (h : 0 < r) : r⁻¹ ≤ g0 0 + GS 0 (r ^ 2) + eh * (r ^ 2)⁻¹ := by
  obtain ⟨h0, h1, h2⟩ := F.2.1
  --> h0 : rg 0 0 ≤ 0;  h1 : 1 < rg 0 (dim 0) * (g0 0 - GA 0 (rg 0 (dim 0) ^ 2))
  --> h2 : ∀ i < dim 0, 0 < nucok (rg 0 i) (rg 0 (i + 1))
  have e := F.1.1
  --> e : 0 < eh
  suffices 1 ≤ r * (g0 0 + GS 0 (r ^ 2)) + eh / r by
    --> this : 1 ≤ r * (g0 0 + GS 0 (r ^ 2)) + eh / r
    rw [inv_le_iff_one_le_mul₀' h]; refine this.trans_eq ?_; /-> ⊢ r * (g0 0 + GS 0 (r ^ 2)) + eh / r = r * (g0 0 + GS 0 (r ^ 2) + eh * (r ^ 2)⁻¹) -/ field_simp
  rcases cover (rg 0) (dim 0) (h0.trans h.le) with k | ⟨i, hi, a, b⟩
  --> k : rg 0 (dim 0) ≤ r
  · have := (abs_le.1 (GA_le 0 (pow_le_pow_left₀ (rg_nn _ _) k 2))).1
    --> this : -GA 0 (rg 0 (dim 0) ^ 2) ≤ GS 0 (r ^ 2)
    have p := pos_of_mul_pos_right (one_pos.trans h1) (rg_nn _ _)
    --> p : 0 < g0 0 - GA 0 (rg 0 (dim 0) ^ 2)
    nlinarith [div_pos e h]
  --> i : ℕ;  hi : i < dim 0;  a : rg 0 i ≤ r;  b : r ≤ rg 0 (i + 1)
  · have := (glo_le (gn 0) (gc 0) (gv_pos 0) (pow_le_pow_left₀ (rg_nn _ _) a 2) (pow_le_pow_left₀ h.le b 2)).1
    --> this : glo (gn 0) (gc 0) (gv 0) (rg 0 i ^ 2) (rg 0 (i + 1) ^ 2) ≤ gsum (gn 0) (gc 0) (gv 0) (r ^ 2)
    change GLo _ _ ≤ GS 0 _ at this
    --> this : GLo (rg 0 i ^ 2) (rg 0 (i + 1) ^ 2) ≤ GS 0 (r ^ 2)
    obtain ⟨p, q⟩ := lt_min_iff.1 (h2 i hi)
    --> p : 0 < g0 0 + GLo (rg 0 i ^ 2) (rg 0 (i + 1) ^ 2)
    --> q : 0 < rg 0 i * (g0 0 + GLo (rg 0 i ^ 2) (rg 0 (i + 1) ^ 2)) + eh / rg 0 (i + 1) - 1
    nlinarith [div_le_div_of_nonneg_left e.le h b]

lemma rep_le (F : Facts) {r : ℝ} (h : 0 ≤ r) : 0.001 < g0 2 + GS 2 (r ^ 2) ∧ (0 < r → GS 1 (r ^ 2) - g0 1 + (g0 2 + GS 2 (r ^ 2))⁻¹ ≤ r⁻¹) := by
  obtain ⟨h0, h1, h2, -⟩ := F.2.2.1
  --> h0 : rg 1 0 ≤ 0;  h1 : 0 < repend (rg 1 (dim 1));  h2 : ∀ i < dim 1, 0 < repok (rg 1 i) (rg 1 (i + 1))
  have iv : ∀ a b : ℝ, 0 < a - 0.001 → a ≤ b → b⁻¹ ≤ 1 / a := fun a b p q => by rw [one_div]; /-> a b : ℝ;  p : 0 < a - 1e-3;  q : a ≤ b  ⊢ b⁻¹ ≤ a⁻¹ -/ exact inv_anti₀ (by linarith) q
  rcases cover (rg 1) (dim 1) (h0.trans h) with k | ⟨i, hi, a, b⟩
  --> k : rg 1 (dim 1) ≤ r
  · have := fun e => abs_le.1 (GA_le e (pow_le_pow_left₀ (rg_nn _ _) k 2))
    --> this : ∀ (e : ℕ), -GA e (rg 1 (dim 1) ^ 2) ≤ GS e (r ^ 2) ∧ GS e (r ^ 2) ≤ GA e (rg 1 (dim 1) ^ 2)
    obtain ⟨p, q⟩ := lt_min_iff.1 h1
    --> p : 0 < g0 2 - GA 2 (rg 1 (dim 1) ^ 2) - 1e-3
    --> q : 0 < g0 1 - GA 1 (rg 1 (dim 1) ^ 2) - 1 / (g0 2 - GA 2 (rg 1 (dim 1) ^ 2))
    exact ⟨by linarith [(this 2).1], fun _ => by linarith [iv _ (g0 2 + GS 2 (r ^ 2)) p (by linarith [(this 2).1]), (this 1).2, inv_nonneg.2 h]⟩
  --> i : ℕ;  hi : i < dim 1;  a : rg 1 i ≤ r;  b : r ≤ rg 1 (i + 1)
  · have := fun e => abs_le.1 (GE_le e (pow_le_pow_left₀ (rg_nn _ _) a 2) (pow_le_pow_left₀ h b 2))
    --> this : ∀ (e : ℕ), -GEr e (rg 1 i ^ 2) (rg 1 (i + 1) ^ 2) ≤ GS e (r ^ 2) - GS e (rg 1 i ^ 2) ∧ GS e (r ^ 2) - GS e (rg 1 i ^ 2) ≤ GEr e (rg 1 i ^ 2) (rg 1 (i + 1) ^ 2)
    obtain ⟨p, q⟩ := lt_min_iff.1 (h2 i hi)
    --> p : 0 < g0 2 + GS 2 (rg 1 i ^ 2) - GEr 2 (rg 1 i ^ 2) (rg 1 (i + 1) ^ 2) - 1e-3
    --> q : 0 < 1 / rg 1 (i + 1) - (GS 1 (rg 1 i ^ 2) + GEr 1 (rg 1 i ^ 2) (rg 1 (i + 1) ^ 2) - g0 1 + 1 / (g0 2 + GS 2 (rg 1 i ^ 2) - GEr 2 (rg 1 i ^ 2) (rg 1 (i + 1) ^ 2)))
    exact ⟨by linarith [(this 2).1], fun h => by
      --> h : 0 < r  ⊢ GS 1 (r ^ 2) - g0 1 + (g0 2 + GS 2 (r ^ 2))⁻¹ ≤ r⁻¹
      linarith [iv _ (g0 2 + GS 2 (r ^ 2)) p (by linarith [(this 2).1]), (this 1).2, inv_anti₀ h b, one_div (rg 1 (i + 1))]⟩

def cl (w : ℝ) : SF := ∑ A ∈ range 6, gc 5 A • G (w / 2 + gv 5 A) (RA A)
def ch (w : ℝ) (x : Cf) : SF := ∑ i, G (w / 2) (x i) - cl w
def Ons (x : Cf) := ∑ k ∈ range (gn 1), gc 1 k * So (ch (gv 1 k) x) (ch (gv 1 k) x)
lemma onsager {w : ℝ} (hw : 0 < w) (x : Cf) : So (ch w x) (ch w x) = ∑ i, ∑ j, N3 w (‖x i - x j‖ ^ 2) - 2 * ∑ i, ∑ A ∈ range 6, gc 5 A * N3 (w + gv 5 A) (‖x i - RA A‖ ^ 2)
    + ∑ A ∈ range 6, ∑ B ∈ range 6, gc 5 A * gc 5 B * NN (w + gv 5 A + gv 5 B) (RD A B) := by
  have p := half_pos hw
  --> p : 0 < w / 2
  have q := fun A => add_pos p (gv_pos 5 A)
  --> q : ∀ (A : ℕ), 0 < w / 2 + gv 5 A
  have k : ∀ f g, So (f - g) (f - g) = So f f - 2 * So f g + So g g := fun f g => by
    --> f g : SF  ⊢ (So (f - g)) (f - g) = (So f) f - 2 * (So f) g + (So g) g
    simp only [map_sub, LinearMap.sub_apply, So_comm g f]; /-> ⊢ (So f) f - (So f) g - ((So f) g - (So g) g) = (So f) f - 2 * (So f) g + (So g) g -/ ring
  rw [ch, k, cl]
  --> ⊢ (So (∑ i, G (w / 2) (x i).ofLp)) (∑ i, G (w / 2) (x i).ofLp) - 2 * (So (∑ i, G (w / 2) (x i).ofLp)) (∑ A ∈ range 6, gc 5 A • G (w / 2 + gv 5 A) (RA A).ofLp) + (So (∑ A ∈ range 6, gc 5 A • G (w / 2 + gv 5 A) (RA A).ofLp)) (∑ A ∈ range 6, gc 5 A • G (w / 2 + gv 5 A) (RA A).ofLp) = …
  simp only [map_sum So, LinearMap.sum_apply]; simp only [map_sum, map_smul, LinearMap.smul_apply, smul_eq_mul]
  --> ⊢ ∑ x_1, ∑ x_2, (So (G (w / 2) (x x_1).ofLp)) (G (w / 2) (x x_2).ofLp) - 2 * ∑ x_1, ∑ x_2 ∈ range 6, gc 5 x_2 * (So (G (w / 2) (x x_1).ofLp)) (G (w / 2 + gv 5 x_2) (RA x_2).ofLp) + ∑ x ∈ range 6, ∑ x_1 ∈ range 6, gc 5 x_1 * (gc 5 x * (So (G (w / 2 + gv 5 x) (RA x).ofLp)) (G (w / 2 + gv 5 x_1) (RA x_1).ofLp)) = …
  congr 1
  --> ⊢ ∑ x_1, ∑ x_2, (So (G (w / 2) (x x_1).ofLp)) (G (w / 2) (x x_2).ofLp) - 2 * ∑ x_1, ∑ x_2 ∈ range 6, gc 5 x_2 * (So (G (w / 2) (x x_1).ofLp)) (G (w / 2 + gv 5 x_2) (RA x_2).ofLp) = ∑ i, ∑ j, N3 w (‖x i - x j‖ ^ 2) - 2 * ∑ i, ∑ A ∈ range 6, gc 5 A * N3 (w + gv 5 A) (‖x i - RA A‖ ^ 2)
  · simp only [So_GG p p, So_GG p (q _), ← add_assoc, add_halves, ds_norm]
  --> ⊢ ∑ x ∈ range 6, ∑ x_1 ∈ range 6, gc 5 x_1 * (gc 5 x * (So (G (w / 2 + gv 5 x) (RA x).ofLp)) (G (w / 2 + gv 5 x_1) (RA x_1).ofLp)) = ∑ A ∈ range 6, ∑ B ∈ range 6, gc 5 A * gc 5 B * NN (w + gv 5 A + gv 5 B) (RD A B)
  · refine sc fun A _ => sc fun B _ => ?_
    --> A : ℕ;  x✝¹ : A < 6;  B : ℕ;  x✝ : B < 6
    --> ⊢ gc 5 B * (gc 5 A * (So (G (w / 2 + gv 5 A) (RA A).ofLp)) (G (w / 2 + gv 5 B) (RA B).ofLp)) = …
    rw [So_GG (q _) (q _), RD, ← ds_D3, NN_eq, show w / 2 + gv 5 A + (w / 2 + gv 5 B) = w + gv 5 A + gv 5 B by ring]; simp only [RA]; /-> ⊢ gc 5 B * (gc 5 A * N3 (w + gv 5 A + gv 5 B) (ds (fun d => RX A ↑d) fun d => RX B ↑d)) = gc 5 A * gc 5 B * N3 (w + gv 5 A + gv 5 B) (ds (fun d => RX A ↑d) fun d => RX B ↑d) -/ ring

def rhf (p : Space × Space) : ℝ := g0 2 + GS 2 (‖p.1 - p.2‖ ^ 2)
lemma ex_rW (F : Facts) : ∃ r W : Space × Space →ᵇ ℝ, (∀ x, r x = rhf x) ∧ (∀ x, 0 < r x) ∧ ∀ x, W x = (r x)⁻¹ := by
  have c : Continuous rhf := continuous_const.add ((gsum_cont (gn 2) (gc 2) (gv 2)).comp (by fun_prop))
  have p : ∀ x, 0.001 < rhf x := fun x => (rep_le F (norm_nonneg _)).1
  have q : ∀ x, 0 < rhf x := fun x => by linarith [p x]
  exact ⟨.ofNormedAddCommGroup rhf c (|g0 2| + GA 2 0) fun x => (abs_add_le _ _).trans (add_le_add le_rfl (GA_le 2 (sq_nonneg _))),
    .ofNormedAddCommGroup (fun x => (rhf x)⁻¹) (c.inv₀ fun x => (q x).ne') 0.001⁻¹ fun x => by
      --> x : Space × Space  ⊢ ‖(rhf x)⁻¹‖ ≤ 1e-3⁻¹
      rw [Real.norm_of_nonneg (inv_pos.2 (q x)).le]; exact inv_anti₀ (by norm_num) (p x).le, fun _ => rfl, q, fun _ => rfl⟩

lemma ZN_pos (A) : 0 < ZN A := by unfold ZN; positivity
lemma ZN_sum : ∑ A ∈ range 6, ZN A = 14 := by norm_num [sum_range_succ, ZN]

lemma pot_le (F : Facts) (x : Cf) (h1 : ∀ i A, 0 < ‖x i - RA A‖) (h2 : ∀ i j, i ≠ j → 0 < ‖x i - x j‖) :
    1 / 2 * (∑ i, ∑ j, if i = j then 0 else (rhf (x i, x j))⁻¹) - ∑ i, (u1 + U (x i)) - eh * ∑ i, ∑ A ∈ range 6, ZN A * (‖x i - RA A‖ ^ 2)⁻¹
      + (ENN - EK + 12 * (u1 - 14 * g0 0)) + 1 / 2 * Ons x ≤ potf ZN RA ENN x := by
  have a := sum_le_sum fun i (_ : i ∈ univ) => sum_le_sum fun j (_ : j ∈ univ) =>
    show GS 1 (‖x i - x j‖ ^ 2) - g0 1 + (if i = j then 0 else (rhf (x i, x j))⁻¹) - (if i = j then GS 1 0 - g0 1 else 0) ≤ if i = j then 0 else ‖x i - x j‖⁻¹ by
      split_ifs with e
      --> e : i = j  ⊢ GS 1 (‖x i - x j‖ ^ 2) - g0 1 + 0 - (GS 1 0 - g0 1) ≤ 0
      · simp [e]
      --> e : ¬i = j  ⊢ GS 1 (‖x i - x j‖ ^ 2) - g0 1 + (rhf (x i, x j))⁻¹ - 0 ≤ ‖x i - x j‖⁻¹
      · rw [sub_zero]; /-> ⊢ GS 1 (‖x i - x j‖ ^ 2) - g0 1 + (rhf (x i, x j))⁻¹ ≤ ‖x i - x j‖⁻¹ -/ exact (rep_le F (norm_nonneg _)).2 (h2 i j e)
  --> a : ∑ i, ∑ i_1, ((GS 1 (‖x i - x i_1‖ ^ 2) - g0 1 + if i = i_1 then 0 else (rhf (x i, x i_1))⁻¹) - if i = i_1 then GS 1 0 - g0 1 else 0) ≤ ∑ i, ∑ i_1, if i = i_1 then 0 else ‖x i - x i_1‖⁻¹
  simp only [sum_sub_distrib, sum_add_distrib, sum_ite_eq, mem_univ, if_true, sum_const, card_univ, Fintype.card_fin, nsmul_eq_mul] at a
  --> a : (∑ x_1, ∑ x_2, GS 1 (‖x x_1 - x x_2‖ ^ 2) - ↑12 * (↑12 * g0 1) + ∑ x_1, ∑ x_2, if x_1 = x_2 then 0 else (rhf (x x_1, x x_2))⁻¹) - (↑12 * GS 1 0 - ↑12 * g0 1) ≤ …
  have b := sum_le_sum fun i (_ : i ∈ univ) => sum_le_sum fun A (_ : A ∈ range 6) =>
    show ZN A * ‖x i - RA A‖⁻¹ ≤ ZN A * g0 0 + gsum nk (Ac A) (Av A) (ds (x i) (RA A))
      + ∑ k ∈ range (gn 1), gc 1 k * (gc 5 A * N3 (gv 1 k + gv 5 A) (‖x i - RA A‖ ^ 2)) + eh * (ZN A * (‖x i - RA A‖ ^ 2)⁻¹) by
      refine (mul_le_mul_of_nonneg_left (nuc_le F (h1 i A)) (ZN_pos A).le).trans_eq ?_
      --> ⊢ ZN A * (g0 0 + GS 0 (‖x i - RA A‖ ^ 2) + eh * (‖x i - RA A‖ ^ 2)⁻¹) = …
      have : gsum nk (Ac A) (Av A) (ds (x i) (RA A)) = ZN A * GS 0 (‖x i - RA A‖ ^ 2) + -∑ k ∈ range (gn 1), gc 1 k * (gc 5 A * N3 (gv 1 k + gv 5 A) (‖x i - RA A‖ ^ 2)) := by
        rw [gsum, nk, sum_range_add, GS, mul_sum, ← sum_neg_distrib, ds_norm]; /-> ⊢ ∑ x_1 ∈ range (gn 0), Ac A x_1 * N3 (Av A x_1) (‖x i - RA A‖ ^ 2) + ∑ x_1 ∈ range (gn 1), Ac A (gn 0 + x_1) * N3 (Av A (gn 0 + x_1)) (‖x i - RA A‖ ^ 2) = ∑ i_1 ∈ range (gn 0), ZN A * (gc 0 i_1 * NN (gv 0 i_1) (‖x i - RA A‖ ^ 2)) + ∑ x_1 ∈ range (gn 1), -(gc 1 x_1 * (gc 5 A * N3 (gv 1 x_1 + gv 5 A) (‖x i - RA A‖ ^ 2))) -/ congr 1 <;> refine sc fun k hk => ?_ <;> simp [Ac, Av, hk, NN_eq] <;> ring
      rw [this]; /-> ⊢ … = ZN A * g0 0 + (ZN A * GS 0 (‖x i - RA A‖ ^ 2) + -…) + ∑ k ∈ range (gn 1), gc 1 k * (gc 5 A * N3 (gv 1 k + gv 5 A) (‖x i - RA A‖ ^ 2)) + eh * (ZN A * (‖x i - RA A‖ ^ 2)⁻¹) -/ ring
  --> b : ∑ i, ∑ i_1 ∈ range 6, ZN i_1 * ‖x i - RA i_1‖⁻¹ ≤ ∑ i, ∑ i_1 ∈ range 6, (ZN i_1 * g0 0 + gsum nk (Ac i_1) (Av i_1) (ds (x i).ofLp (RA i_1).ofLp) + ∑ k ∈ range (gn 1), gc 1 k * (gc 5 i_1 * N3 (gv 1 k + gv 5 i_1) (‖x i - RA i_1‖ ^ 2)) + eh * (ZN i_1 * (‖x i - RA i_1‖ ^ 2)⁻¹))
  simp only [sum_add_distrib, ← U_apply, ← sum_mul, ZN_sum, ← mul_sum _ _ eh, sum_const, card_univ, Fintype.card_fin, nsmul_eq_mul,
    sum_comm (s := range 6) (t := range (gn 1)), sum_comm (s := univ) (t := range (gn 1))] at b
  --> b : … ≤ ↑12 * 14 * g0 0 + ∑ x_1, U (x x_1) + ∑ y ∈ range (gn 1), ∑ x_1, ∑ x_2 ∈ range 6, gc 1 y * (gc 5 x_2 * N3 (gv 1 y + gv 5 x_2) (‖x x_1 - RA x_2‖ ^ 2)) + eh * ∑ i, ∑ i_1 ∈ range 6, ZN i_1 * (‖x i - RA i_1‖ ^ 2)⁻¹
  simp only [← mul_sum] at b
  --> b : … ≤ ↑12 * 14 * g0 0 + ∑ x_1, U (x x_1) + ∑ x_1 ∈ range (gn 1), gc 1 x_1 * ∑ i, ∑ i_1 ∈ range 6, gc 5 i_1 * N3 (gv 1 x_1 + gv 5 i_1) (‖x i - RA i_1‖ ^ 2) + …
  have c := Ons.eq_1 x
  --> c : Ons x = ∑ k ∈ range (gn 1), gc 1 k * (So (ch (gv 1 k) x)) (ch (gv 1 k) x)
  simp only [onsager (gv_pos 1 _)] at c
  --> c : Ons x = ∑ x_1 ∈ range (gn 1), gc 1 x_1 * (∑ i, ∑ j, N3 (gv 1 x_1) (‖x i - x j‖ ^ 2) - 2 * ∑ i, ∑ A ∈ range 6, gc 5 A * N3 (gv 1 x_1 + gv 5 A) (‖x i - RA A‖ ^ 2) + ∑ A ∈ range 6, ∑ B ∈ range 6, gc 5 A * gc 5 B * NN (gv 1 x_1 + gv 5 A + gv 5 B) (RD A B))
  have d : ∑ i, ∑ j, GS 1 (‖x i - x j‖ ^ 2) = ∑ k ∈ range (gn 1), gc 1 k * ∑ i, ∑ j, N3 (gv 1 k) (‖x i - x j‖ ^ 2) := by
    simp only [GS, NN_eq, sum_comm (s := univ) (t := range (gn 1)), mul_sum]
  simp only [mul_add, mul_sub, sum_add_distrib, sum_sub_distrib, mul_left_comm (gc 1 _) (2 : ℝ), ← mul_sum _ _ (2 : ℝ)] at c
  --> c : Ons x = ∑ x_1 ∈ range (gn 1), gc 1 x_1 * … - 2 * ∑ i ∈ range (gn 1), gc 1 i * ∑ i_1, ∑ A ∈ range 6, gc 5 A * N3 (gv 1 i + gv 5 A) (‖x i_1 - RA A‖ ^ 2) + ∑ x ∈ range (gn 1), gc 1 x * ∑ A ∈ range 6, ∑ B ∈ range 6, gc 5 A * gc 5 B * NN (gv 1 x + gv 5 A + gv 5 B) (RD A B)
  simp only [potf, EK, sum_add_distrib, sum_const, card_univ, Fintype.card_fin, nsmul_eq_mul]; push_cast at *; linarith

def bL (t : ℕ) (d : Fin 3) := BL t d
def bU (t : ℕ) (d : Fin 3) := BU t d
lemma box_lt (F : Facts) {t} (h : t < nN) (d) : bL t d < bU t d := (F.2.2.2.2.1.2.2 t h).2.2 d d.2
lemma leaf_lt (F : Facts) {k} (h : k < nI + 1) (d) : bL (leaf k) d < bU (leaf k) d := box_lt F (F.2.2.2.2.1.2.2 _ (by unfold nN; omega)).1 d
lemma VOL_eq (t) : ∏ d, (bU t d - bL t d) = VOL t := Fin.prod_univ_three _
lemma IB_G' {t} (h : ∀ d, bL t d < bU t d) {v} (hv : 0 < v) (c) : IB (bL t) (bU t) (G' v c) =
    (EB v (BU t 0 - c 0) - EB v (BL t 0 - c 0)) * (EB v (BU t 1 - c 1) - EB v (BL t 1 - c 1)) * (EB v (BU t 2 - c 2) - EB v (BL t 2 - c 2)) :=
  (Bx_G h hv _).trans (Fin.prod_univ_three _)

lemma U_box (F : Facts) {k} (h : k < nI + 1) (x : Space) (hx : x ∈ Bx (bL (leaf k)) (bU (leaf k))) : u0 + U x ≤ if k < nc2 then cmx k else 0 := by
  obtain ⟨p, H⟩ := F.2.2.2.2.2.2.2.1 k h
  --> p : 0 < aux (leaf k)
  --> H : ∀ i < aux (leaf k), ∀ j < aux (leaf k), ∀ l < aux (leaf k), u0 + UB (leaf k) i j l < if k < nc2 then cmx k else 0
  generalize leaf k = t at *
  --> t : ℕ;  hx : x ∈ Bx (bL t) (bU t);  p : 0 < aux t
  --> H : ∀ i < aux t, ∀ j < aux t, ∀ l < aux t, u0 + UB t i j l < if k < nc2 then cmx k else 0
  have : ∀ d : Fin 3, ∃ i < aux t, cut t d i ≤ x d ∧ x d ≤ cut t d (i + 1) := fun d => by
    --> d : Fin 3  ⊢ ∃ i < aux t, cut t (↑d) i ≤ x.ofLp d ∧ x.ofLp d ≤ cut t (↑d) (i + 1)
    rcases cover (cut t d) (aux t - 1) (r := x d) (by simpa [cut, bL] using (hx d).1.le) with k | ⟨i, a, b⟩
    --> h : k✝ < nI + 1
    --> H : ∀ i < aux t, ∀ j < aux t, ∀ l < aux t, u0 + UB t i j l < if k✝ < nc2 then cmx k✝ else 0
    --> k : cut t (↑d) (aux t - 1) ≤ x.ofLp d
    · refine ⟨_, by omega, k, ?_⟩
      --> ⊢ x.ofLp d ≤ cut t (↑d) (aux t - 1 + 1)
      rw [Nat.sub_add_cancel p]; /-> ⊢ x.ofLp d ≤ cut t (↑d) (aux t) -/ simpa [cut, bU, p.ne'] using (hx d).2
    --> i : ℕ;  a : i < aux t - 1;  b : cut t (↑d) i ≤ x.ofLp d ∧ x.ofLp d ≤ cut t (↑d) (i + 1)
    · exact ⟨i, by omega, b⟩
  choose i hi a b using this
  --> i : Fin 3 → ℕ;  hi : ∀ (d : Fin 3), i d < aux t;  a : ∀ (d : Fin 3), cut t (↑d) (i d) ≤ x.ofLp d
  --> b : ∀ (d : Fin 3), x.ofLp d ≤ cut t (↑d) (i d + 1)
  refine le_trans (add_le_add le_rfl ?_) (H _ (hi 0) _ (hi 1) _ (hi 2)).le
  --> ⊢ U x ≤ UB t (i 0) (i 1) (i 2)
  rw [U_apply]; refine sum_le_sum fun A _ => (glo_le nk (Ac A) (Av_pos A) ?_ ?_).2
  --> A : ℕ;  x✝ : A ∈ range 6
  --> ⊢ D3 (near t A 0 (i 0)) (near t A 1 (i 1)) (near t A 2 (i 2)) ≤ ds x.ofLp (RA A).ofLp
  · have : ∀ d : Fin 3, near t A d (i d) * near t A d (i d) ≤ (x d - RX A d) ^ 2 := fun d => by
      --> d : Fin 3  ⊢ near t A (↑d) (i d) * near t A (↑d) (i d) ≤ (x.ofLp d - RX A ↑d) ^ 2
      rw [← sq_abs, sq]; refine mul_self_le_mul_self (le_max_left _ _) (max_le (abs_nonneg _) (max_le ?_ ?_)) <;>
        linarith [a d, b d, le_abs_self (x d - RX A d), neg_le_abs (x d - RX A d)]
    rw [ds, Fin.sum_univ_three]; /-> ⊢ … ≤ (x.ofLp 0 - (RA A).ofLp 0) ^ 2 + (x.ofLp 1 - (RA A).ofLp 1) ^ 2 + (x.ofLp 2 - (RA A).ofLp 2) ^ 2 -/ exact add_le_add (add_le_add (this 0) (this 1)) (this 2)
  --> A : ℕ;  x✝ : A ∈ range 6
  --> ⊢ ds x.ofLp (RA A).ofLp ≤ D3 (far t A 0 (i 0)) (far t A 1 (i 1)) (far t A 2 (i 2))
  · have : ∀ d : Fin 3, (x d - RX A d) ^ 2 ≤ far t A d (i d) * far t A d (i d) := fun d => by
      --> d : Fin 3  ⊢ (x.ofLp d - RX A ↑d) ^ 2 ≤ far t A (↑d) (i d) * far t A (↑d) (i d)
      rw [← sq]; have := max_le_iff.1 (le_refl (far t A d (i d))); /-> this : RX A ↑d - cut t (↑d) (i d) ≤ far t A (↑d) (i d) ∧ cut t (↑d) (i d + 1) - RX A ↑d ≤ far t A (↑d) (i d)  ⊢ (x.ofLp d - RX A ↑d) ^ 2 ≤ far t A (↑d) (i d) ^ 2 -/ refine sq_le_sq' ?_ ?_ <;> linarith [a d, b d, this.1, this.2]
    rw [ds, Fin.sum_univ_three]; /-> ⊢ (x.ofLp 0 - (RA A).ofLp 0) ^ 2 + (x.ofLp 1 - (RA A).ofLp 1) ^ 2 + (x.ofLp 2 - (RA A).ofLp 2) ^ 2 ≤ … -/ exact add_le_add (add_le_add (this 0) (this 1)) (this 2)

lemma tree_sum (F : Facts) (f : SF) : IB (bL 0) (bU 0) f = ∑ k ∈ range (nI + 1), IB (bL (leaf k)) (bU (leaf k)) f := by
  let D := fun t => IB (bL t) (bU t) f
  have H := F.2.2.2.2.1.2.2
  --> H : ∀ i < nN, node i < nN ∧ place (node i) = i ∧ ∀ d < 3, BL i d < BU i d
  have inj : Set.InjOn node (range nN) := fun a ha b hb e => by rw [← (H a (mem_range.1 ha)).2.1, e, (H b (mem_range.1 hb)).2.1]
  have a : ∑ i ∈ range nN, D (node i) = ∑ i ∈ range nN, D i := by
    rw [← sum_image inj]; congr 1
    --> ⊢ image node (range nN) = range nN
    exact eq_of_subset_of_card_le (image_subset_iff.2 fun i hi => mem_range.2 (H i (mem_range.1 hi)).1) (card_image_of_injOn inj).ge
  have b : ∀ n, ∑ i ∈ range (2 * n + 1), D i = D 0 + ∑ i ∈ range n, (D (2 * i + 1) + D (2 * i + 2)) := fun n => by
    --> n : ℕ  ⊢ ∑ i ∈ range (2 * n + 1), D i = D 0 + ∑ i ∈ range n, (D (2 * i + 1) + D (2 * i + 2))
    induction n with
    --> ⊢ ∑ i ∈ range (2 * 0 + 1), D i = D 0 + ∑ i ∈ range 0, (D (2 * i + 1) + D (2 * i + 2))
    | zero => simp
    --> ih : ∑ i ∈ range (2 * n + 1), D i = D 0 + ∑ i ∈ range n, (D (2 * i + 1) + D (2 * i + 2))
    --> ⊢ ∑ i ∈ range (2 * (n + 1) + 1), D i = D 0 + ∑ i ∈ range (n + 1), (D (2 * i + 1) + D (2 * i + 2))
    | succ n ih => rw [show 2 * (n + 1) + 1 = 2 * n + 1 + 1 + 1 by ring, sum_range_succ, sum_range_succ, ih, sum_range_succ]; /-> ⊢ D 0 + ∑ i ∈ range n, (D (2 * i + 1) + D (2 * i + 2)) + D (2 * n + 1) + D (2 * n + 2) = D 0 + (∑ x ∈ range n, (D (2 * x + 1) + D (2 * x + 2)) + (D (2 * n + 1) + D (2 * n + 2))) -/ ring
  have c : ∑ i ∈ range nI, D (node i) = ∑ i ∈ range nI, (D (2 * i + 1) + D (2 * i + 2)) := sc fun i hi => by
    --> i : ℕ;  hi : i < nI  ⊢ D (node i) = D (2 * i + 1) + D (2 * i + 2)
    obtain ⟨h3, m, h⟩ := F.2.2.2.2.2.1 i hi
    --> h3 : aux (node i) < 3;  m : Numerics.hi (2 * i + 1) (aux (node i)) = lo (2 * i + 2) (aux (node i))
    --> h : ∀ d < 3, lo (2 * i + 1) d = lo (node i) d ∧ Numerics.hi (2 * i + 2) d = Numerics.hi (node i) d ∧ (d = aux (node i) ∨ Numerics.hi (2 * i + 1) d = Numerics.hi (node i) d ∧ lo (2 * i + 2) d = lo (node i) d)
    have l : bL (2 * i + 1) = bL (node i) := funext fun d => congrArg (bp d) (h d d.2).1
    have u : bU (2 * i + 2) = bU (node i) := funext fun d => congrArg (bp d) (h d d.2).2.1
    simp only [D, l, u]
    --> ⊢ (IB (bL (node i)) (bU (node i))) f = (IB (bL (node i)) (bU (2 * i + 1))) f + (IB (bL (2 * i + 2)) (bU (node i))) f
    refine IB_split ⟨_, h3⟩ (fun d e => ?_) (congrArg (bp _) m) (l ▸ box_lt F (by unfold nN; omega) _) (u ▸ box_lt F (by unfold nN; omega) _) f
    --> d : Fin 3;  e : d ≠ ⟨aux (node i), h3⟩
    --> ⊢ bU (2 * i + 1) d = bU (node i) d ∧ bL (2 * i + 2) d = bL (node i) d
    have := (h d d.2).2.2.resolve_left fun k => e (Fin.ext k)
    --> this : Numerics.hi (2 * i + 1) ↑d = Numerics.hi (node i) ↑d ∧ lo (2 * i + 2) ↑d = lo (node i) ↑d
    exact ⟨congrArg (bp d) this.1, congrArg (bp d) this.2⟩
  rw [nN, b, show 2 * nI + 1 = nI + (nI + 1) by ring, sum_range_add, c] at a
  --> a : ∑ i ∈ range nI, (D (2 * i + 1) + D (2 * i + 2)) + ∑ x ∈ range (nI + 1), D (node (nI + x)) = D 0 + ∑ i ∈ range nI, (D (2 * i + 1) + D (2 * i + 2))
  show D 0 = ∑ k ∈ range (nI + 1), D (node (nI + k)); linarith

lemma sum_lt {M : Type} [AddCommMonoid M] {m n : ℕ} (h : m ≤ n) (f : ℕ → M) : ∑ i ∈ range n, (if i < m then f i else 0) = ∑ i ∈ range m, f i := by
  rw [← sum_filter]; congr 1; ext; simp; omega

theorem cells (F : Facts) (f : SF) : u0 * So f f + So U (ml f f) - eta * Kin f ≤ ∑ k ∈ range nc, cm k * IB (bL (leaf k)) (bU (leaf k)) f ^ 2 := by
  have e := F.1.2.1.le
  --> e : 0 ≤ eta
  have n1 := F.2.2.2.2.1.1; have n2 := F.2.2.2.2.1.2.1
  --> n1 : nc ≤ nc2;  n2 : nc2 ≤ nI + 1
  rw [← It_dfc]; refine (It_le_IB (bL 0) (bU 0) _ fun x hx => dfc_neg e _ _ ?_).trans ?_
  --> x : Space;  hx : x ∉ Bx (bL 0) (bU 0)  ⊢ u0 + U x ≤ 0
  · refine le_trans (add_le_add le_rfl ?_) F.2.2.2.2.2.2.1.1.le
    --> ⊢ U x ≤ ∑ A ∈ range 6, ∑ k ∈ range nk, max (Ac A k) 0 * NN (Av A k) 6400
    rw [U_apply]; refine sum_le_sum fun A hA => sum_le_sum fun k _ => mul_le_mul (le_max_left _ _) (N3_anti (Av_pos _ _) ?_) (N3_pos (Av_pos _ _) _).le (le_max_right _ _)
    --> A : ℕ;  hA : A ∈ range 6;  k : ℕ;  x✝ : k ∈ range nk  ⊢ 6400 ≤ ds x.ofLp (RA A).ofLp
    obtain ⟨d, hd⟩ := not_forall.1 hx
    --> d : Fin 3;  hd : ¬(bL 0 d < x.ofLp d ∧ x.ofLp d ≤ bU 0 d)
    refine le_trans ?_ (single_le_sum (f := fun d : Fin 3 => (x d - RX A d) ^ 2) (fun _ _ => sq_nonneg _) (mem_univ d))
    --> ⊢ 6400 ≤ (x.ofLp d - RX A ↑d) ^ 2
    obtain ⟨a, b⟩ := F.2.2.2.2.2.2.1.2 A (mem_range.1 hA) d d.2
    --> a : BL 0 ↑d + 80 < RX A ↑d;  b : RX A ↑d + 80 < BU 0 ↑d
    rcases not_and_or.1 hd with h | h <;> simp only [bL, bU] at h <;> nlinarith
  --> ⊢ (IB (bL 0) (bU 0)) (dfc u0 eta U f) ≤ ∑ k ∈ range nc, cm k * (IB (bL (leaf k)) (bU (leaf k))) f ^ 2
  rw [tree_sum F, ← sum_lt (n1.trans n2)]; refine sum_le_sum fun k hk => ?_
  --> k : ℕ;  hk : k ∈ range (nI + 1)
  --> ⊢ (IB (bL (leaf k)) (bU (leaf k))) (dfc u0 eta U f) ≤ if k < nc then … else 0
  have hk := mem_range.1 hk
  --> hk : k < nI + 1
  have B := U_box F hk
  --> B : ∀ x ∈ Bx (bL (leaf k)) (bU (leaf k)), u0 + U x ≤ if k < nc2 then cmx k else 0
  by_cases c : k < nc2
  --> c : k < nc2
  · obtain ⟨a, b, d, m⟩ := F.2.2.2.2.2.2.2.2.1.2 k c
    --> a : 0 < ck k;  b : ∀ d < 3, ck k * (BU (leaf k) d - BL (leaf k) d) < PI;  d : cmx k < eta * ck k ^ 2
    --> m : CM k < if k < nc then cm k else 0
    simp only [if_pos c] at B
    --> B : ∀ x ∈ Bx (bL (leaf k)) (bU (leaf k)), u0 + U x ≤ cmx k
    refine (cell (leaf_lt F hk) a.le (fun d => b d d.2) e U f B d).trans ?_
    --> ⊢ (u0 * ∏ d, (bU (leaf k) d - bL (leaf k) d) + (IB (bL (leaf k)) (bU (leaf k))) U + ((IB (bL (leaf k)) (bU (leaf k))) ((ml U) U) - (IB (bL (leaf k)) (bU (leaf k))) U ^ 2 / ∏ d, (bU (leaf k) d - bL (leaf k) d)) / (eta * ck k ^ 2 - cmx k)) / (∏ d, (bU (leaf k) d - bL (leaf k) d)) ^ 2 * … ≤ if k < nc then cm k * (IB (bL (leaf k)) (bU (leaf k))) f ^ 2 else 0
    rw [← ite_zero_mul]; refine mul_le_mul_of_nonneg_right (le_trans (le_of_eq ?_) m.le) (sq_nonneg _)
    --> ⊢ (u0 * ∏ d, (bU (leaf k) d - bL (leaf k) d) + (IB (bL (leaf k)) (bU (leaf k))) U + ((IB (bL (leaf k)) (bU (leaf k))) ((ml U) U) - (IB (bL (leaf k)) (bU (leaf k))) U ^ 2 / ∏ d, (bU (leaf k) d - bL (leaf k) d)) / (eta * ck k ^ 2 - cmx k)) / (∏ d, (bU (leaf k) d - bL (leaf k) d)) ^ 2 = CM k
    have i1 : IB (bL (leaf k)) (bU (leaf k)) U = IU (leaf k) := by
      rw [U, map_sum]; /-> ⊢ ∑ x ∈ range nU, (IB (bL (leaf k)) (bU (leaf k))) (Uc x • G' (Uv x) (RX (x / nk))) = IU (leaf k) -/ exact sc fun t _ => by rw [map_smul, IB_G' (leaf_lt F hk) (Uv_pos _)]; /-> t : ℕ;  x✝ : t < nU  ⊢ (long) -/ rfl
    have i2 : IB (bL (leaf k)) (bU (leaf k)) (ml U U) = IW (leaf k) := by
      rw [UU_eq]; /-> ⊢ (∑ t ∈ range nU, ∑ s ∈ range nU, if t < s then 0 else Wq t s * (IB (bL (leaf k)) (bU (leaf k))) (G' (Wv t s) (Wx t s))) = IW (leaf k) -/ exact sc fun t _ => sc fun s _ => by rw [IB_G' (leaf_lt F hk) (Wv_pos _ _)]; unfold WE; /-> t : ℕ;  x✝¹ : t < nU;  s : ℕ;  x✝ : s < nU  ⊢ (long) -/ split_ifs <;> rfl
    rw [VOL_eq, i1, i2, CM]
  --> c : ¬k < nc2
  · simp only [if_neg c] at B
    --> B : ∀ x ∈ Bx (bL (leaf k)) (bU (leaf k)), u0 + U x ≤ 0
    rw [if_neg (by omega)]; /-> ⊢ (IB (bL (leaf k)) (bU (leaf k))) (dfc u0 eta U f) ≤ 0 -/ exact setIntegral_nonpos (Bx_meas _ _) fun x hx => dfc_neg e _ _ (B x hx)

lemma pv_pos (i) : 0 < pv i := Real.exp_pos _
lemma qv_pos (i j) : 0 < qv i j := by have := pv_pos i; have := pv_pos j; unfold qv; /-> this✝ : 0 < pv i;  this : 0 < pv j  ⊢ 0 < pv i * pv j / (pv i + pv j) -/ positivity
def gp (i : ℕ) : SF := G' (pv i) (px i)
def bas (a : ℕ) : SF := ∑ i ∈ range (bl a), pc (bo a + i) • gp (bo a + i)
def fn (f : ℕ) : SF := ∑ a ∈ range (FL f), FC f a • bas (LI (FS f) a)
section
variable {V W : Type} [AddCommGroup V] [Module ℝ V] [AddCommGroup W] [Module ℝ W]
lemma sumR (L : V →ₗ[ℝ] ℝ) (n : ℕ) (c : ℕ → ℝ) (f : ℕ → V) : L (∑ i ∈ range n, c i • f i) = ∑ i ∈ range n, c i * L (f i) := by simp
lemma sumL (B : V →ₗ[ℝ] W →ₗ[ℝ] ℝ) (n : ℕ) (c : ℕ → ℝ) (f : ℕ → V) (x) : B (∑ i ∈ range n, c i • f i) x = ∑ i ∈ range n, c i * B (f i) x := by simp
lemma sumLR (B : V →ₗ[ℝ] W →ₗ[ℝ] ℝ) (n m : ℕ) (c d : ℕ → ℝ) (f : ℕ → V) (g : ℕ → W) :
    B (∑ i ∈ range n, c i • f i) (∑ i ∈ range m, d i • g i) = ∑ i ∈ range n, c i * ∑ j ∈ range m, d j * B (f i) (g j) := by rw [sumL]; /-> ⊢ ∑ i ∈ range n, c i * (B (f i)) (∑ i ∈ range m, d i • g i) = … -/ simp only [sumR]
def qf (n : ℕ) (M : ℕ → ℕ → ℝ) (x y : ℕ → ℝ) := ∑ i ∈ range n, ∑ j ∈ range n, x i * M i j * y j
lemma sumQ (B : V →ₗ[ℝ] W →ₗ[ℝ] ℝ) (n : ℕ) (c d : ℕ → ℝ) (f : ℕ → V) (g : ℕ → W) :
    B (∑ i ∈ range n, c i • f i) (∑ i ∈ range n, d i • g i) = qf n (fun i j => B (f i) (g j)) c d := by
  rw [sumLR]; simp only [mul_sum]; /-> ⊢ ∑ x ∈ range n, ∑ i ∈ range n, c x * (d i * (B (f x)) (g i)) = qf n (fun i j => (B (f i)) (g j)) c d -/ exact sc fun _ _ => sc fun _ _ => by ring
end
lemma gp_mul (i j) : ml (gp i) (gp j) = qq i j • G' (qv i j) (qx i j) := G'_mul (pv_pos _) (pv_pos _) _ _
lemma SP_eq (i j) : SP i j = So (gp i) (gp j) := (G'_So (pv_pos _) (pv_pos _) _ _).symm
lemma SB_eq (a b) : SB a b = So (bas a) (bas b) := by rw [bas, bas, sumLR]; /-> ⊢ SB a b = ∑ i ∈ range (bl a), pc (bo a + i) * ∑ j ∈ range (bl b), pc (bo b + j) * (So (gp (bo a + i))) (gp (bo b + j)) -/ simp only [SB, SP_eq]
lemma S1_eq (f b) : S1 f b = So (fn f) (bas b) := by rw [So_comm, fn, sumR]; /-> ⊢ S1 f b = ∑ i ∈ range (FL f), FC f i * (So (bas b)) (bas (LI (FS f) i)) -/ simp only [S1, SB_eq]
lemma SF_eq (f g) : SFn f g = So (fn f) (fn g) := by rw [fn.eq_1 g, sumR]; /-> ⊢ SFn f g = ∑ i ∈ range (FL g), FC g i * (So (fn f)) (bas (LI (FS g) i)) -/ simp only [SFn, S1_eq]
lemma offs (n : ℕ) (a b : ℕ → ℝ) (o p s t : ℝ) : ∑ i ∈ range n, s * (a i - o) * (t * (b i - p)) =
    s * t * (∑ i ∈ range n, a i * b i - p * ∑ i ∈ range n, a i - o * ∑ i ∈ range n, b i + n * o * p) := by
  induction n with
  --> ⊢ ∑ i ∈ range 0, s * (a i - o) * (t * (b i - p)) = s * t * (∑ i ∈ range 0, a i * b i - p * ∑ i ∈ range 0, a i - o * ∑ i ∈ range 0, b i + ↑0 * o * p)
  | zero => simp
  --> ih : ∑ i ∈ range n, s * (a i - o) * (t * (b i - p)) = s * t * (∑ i ∈ range n, a i * b i - p * ∑ i ∈ range n, a i - o * ∑ i ∈ range n, b i + ↑n * o * p)
  --> ⊢ ∑ i ∈ range (n + 1), s * (a i - o) * (t * (b i - p)) = s * t * (∑ i ∈ range (n + 1), a i * b i - p * ∑ i ∈ range (n + 1), a i - o * ∑ i ∈ range (n + 1), b i + ↑(n + 1) * o * p)
  | succ n ih => simp only [sum_range_succ, ih]; push_cast; /-> ⊢ s * t * (∑ i ∈ range n, a i * b i - p * ∑ i ∈ range n, a i - o * ∑ i ∈ range n, b i + ↑n * o * p) + s * (a n - o) * (t * (b n - p)) = s * t * (∑ i ∈ range n, a i * b i + a n * b n - p * (∑ i ∈ range n, a i + a n) - o * (∑ i ∈ range n, b i + b n) + (↑n + 1) * o * p) -/ ring
def OB (B : ℕ → ℕ → ℝ) := ∑ p ∈ range no, ∑ q ∈ range no, M1 p q * B p q + ∑ k ∈ range na, B (nB + (nB + k)) (nB + (nB + k))
def OX (B : ℕ → ℕ → ℝ) := ∑ p ∈ range nB, ∑ q ∈ range nB, MX p q * B p q + ∑ k ∈ range na, B (nB + (nB + k)) (nB + (nB + k))
lemma sum4_swap {α β γ δ : Type} (s : Finset α) (t : Finset β) (u : Finset γ) (v : Finset δ) (f : α → β → γ → δ → ℝ) :
    ∑ i ∈ s, ∑ j ∈ t, ∑ a ∈ u, ∑ b ∈ v, f i j a b = ∑ a ∈ u, ∑ b ∈ v, ∑ i ∈ s, ∑ j ∈ t, f i j a b := by
  simp only [sum_comm (s := t) (t := u), sum_comm (s := t) (t := v), sum_comm (s := s) (t := u), sum_comm (s := s) (t := v)]

end LB
end

noncomputable section
namespace LB
open Finset Function
open scoped BoundedContinuousFunction
open Numerics
def Rh : SF →ₗ[ℝ] SF := th • Lap + u1 • LinearMap.id + ml U
lemma Rh_So (f g) : So (Rh f) g = th * So (Lap f) g + u1 * So f g + So (ml U f) g := by simp [Rh]
lemma So_ml (u f g) : So (ml u f) g = So u (ml f g) := by simp only [So_def, ml_apply, mul_assoc]
lemma Rh_sym (f g) : So (Rh f) g = So (Rh g) f := by simp only [Rh_So, So_Lap, So_ml, ml_comm f, So_comm f, So_comm (dd _ f)]
lemma Pv_pos (i t) : 0 < Pv i t := by have := pv_pos i; have := Uv_pos t; unfold Pv; /-> this✝ : 0 < pv i;  this : 0 < Uv t  ⊢ 0 < Uv t * pv i / (Uv t + pv i) -/ positivity
lemma U_gp (i) : ml U (gp i) = ∑ t ∈ range nU, Pq i t • G' (Pv i t) (Px i t) := by
  rw [U, map_sum, LinearMap.sum_apply]; refine sc fun t _ => ?_
  --> t : ℕ;  x✝ : t < nU  ⊢ (ml (Uc t • G' (Uv t) (RX (t / nk)))) (gp i) = Pq i t • G' (Pv i t) (Px i t)
  rw [map_smul, LinearMap.smul_apply, gp, G'_mul (Uv_pos _) (pv_pos _), smul_smul]; /-> ⊢ ((Uc t * NN (Uv t + pv i) (D3 (RX (t / nk) 0 - px i 0) (RX (t / nk) 1 - px i 1) (RX (t / nk) 2 - px i 2))) • G' (Uv t * pv i / (Uv t + pv i)) fun d => (pv i * RX (t / nk) d + Uv t * px i d) / (Uv t + pv i)) = Pq i t • G' (Pv i t) (Px i t) -/ rfl
lemma VP_eq (i j) : VP i j = So (ml U (gp i)) (gp j) := by rw [U_gp, sumL]; /-> ⊢ VP i j = ∑ i_1 ∈ range nU, Pq i i_1 * (So (G' (Pv i i_1) (Px i i_1))) (gp j) -/ simp only [gp, G'_So (Pv_pos _ _) (pv_pos _), VP]
lemma LU_eq (j i) : LU j i = So (Lap (gp j)) (ml U (gp i)) := by rw [U_gp, sumR]; /-> ⊢ LU j i = ∑ i_1 ∈ range nU, Pq i i_1 * (So (Lap (gp j))) (G' (Pv i i_1) (Px i i_1)) -/ simp only [gp, G'_L1 (pv_pos _) (Pv_pos _ _), LU]
lemma L1_eq (i j) : Numerics.L1 (pv i + pv j) (PD i j) = So (Lap (gp i)) (gp j) := (G'_L1 (pv_pos _) (pv_pos _) _ _).symm
lemma L2_eq (i j) : Numerics.L2 (pv i + pv j) (PD i j) = So (Lap (gp i)) (Lap (gp j)) := (G'_L2 (pv_pos _) (pv_pos _) _ _).symm
def Wsk : SF := ∑ t ∈ range nU, ∑ s ∈ range nU, (if t < s then 0 else if Wk t s = 0 then Wq t s else 0) • G' (Wv t s) (Wx t s)
def Xs : SF →ₗ[ℝ] SF →ₗ[ℝ] ℝ := WD • So - ml.compr₂ (So.flip Wsk)
lemma Xs_def (f g) : Xs f g = WD * So f g - So (ml f g) Wsk := rfl
lemma Xs_nn (f) : 0 ≤ Xs f f := by
  rw [Xs_def, sub_nonneg, ← It_ml, ← It_ml]; refine (HI_It _).le ((HI_It _).mul WD) (ae_of_all _ fun x => ?_)
  --> x : Space  ⊢ ((ml ((ml f) f)) Wsk) x ≤ WD * ((ml f) f) x
  simp only [ml_apply]; rw [mul_comm WD]; refine mul_le_mul_of_nonneg_left ?_ (mul_self_nonneg _)
  --> ⊢ Wsk x ≤ WD
  simp only [Wsk, _root_.sum_apply, _root_.smul_apply, smul_eq_mul, G', G_apply (Wv_pos _ _)]
  --> ⊢ ∑ x_1 ∈ range nU, ∑ x_2 ∈ range nU, (if x_1 < x_2 then 0 else if Wk x_1 x_2 = 0 then Wq x_1 x_2 else 0) * N3 (Wv x_1 x_2) (ds x.ofLp fun d => Wx x_1 x_2 ↑d) ≤ WD
  refine sum_le_sum fun t _ => sum_le_sum fun s _ => ?_
  --> t : ℕ;  x✝¹ : t ∈ range nU;  s : ℕ;  x✝ : s ∈ range nU
  --> ⊢ (if t < s then 0 else if Wk t s = 0 then Wq t s else 0) * N3 (Wv t s) (ds x.ofLp fun d => Wx t s ↑d) ≤ if t < s then 0 else if Wk t s = 0 then |Wq t s| * NN (Wv t s) 0 else 0
  split_ifs
  --> h✝ : t < s  ⊢ 0 * N3 (Wv t s) (ds x.ofLp fun d => Wx t s ↑d) ≤ 0
  exacts [by simp, mul_le_mul (le_abs_self _) (N3_anti (Wv_pos _ _) (ds_nn _ _)) (N3_pos (Wv_pos _ _) _).le (abs_nonneg _), by simp]
lemma UUP_eq (i j) : UU (max i j) (min i j) = So (ml U (gp i)) (ml U (gp j)) - So (ml (gp i) (gp j)) Wsk := by
  refine maxmin (f := fun i j => So (ml U (gp i)) (ml U (gp j)) - So (ml (gp i) (gp j)) Wsk) (fun i j h => ?_) (fun i j => by rw [So_comm, ml_comm (gp i)]) i j
  --> h : ¬i < j  ⊢ UU i j = (So ((ml U) (gp i))) ((ml U) (gp j)) - (So ((ml (gp i)) (gp j))) Wsk
  rw [show So (ml U (gp i)) (ml U (gp j)) = So (ml (gp i) (gp j)) (ml U U) by simp only [So_def, ml_apply]; congr 1; ext; /-> x✝ : Space  ⊢ U x✝ * (gp i) x✝ * (U x✝ * (gp j) x✝) = (gp i) x✝ * (gp j) x✝ * (U x✝ * U x✝) -/ ring,
    ← map_sub, gp_mul, map_smul, LinearMap.smul_apply, map_sub, UU_eq, UU, if_neg h, Wsk]
  simp only [map_sum, map_smul, G'_So (qv_pos _ _) (Wv_pos _ _), smul_eq_mul, ← sum_sub_distrib]
  exact congrArg _ (sc fun t _ => sc fun s _ => by split_ifs <;> ring)
lemma HP_eq (i j) : HP i j = So.comp Rh (gp i) (gp j) := by rw [LinearMap.comp_apply, Rh_So, HP, L1_eq, SP_eq, VP_eq]
lemma RP_eq (i j) : RP i j = (So.compl₁₂ Rh Rh + Xs) (gp i) (gp j) := by
  rw [RP, L1_eq, L2_eq, LU_eq, LU_eq, HP_eq, VP_eq, UUP_eq]
  --> ⊢ th * (th * (So (Lap (gp i))) (Lap (gp j)) + u1 * (So (Lap (gp j))) (gp i) + (So (Lap (gp j))) ((ml U) (gp i)) + (So (Lap (gp i))) ((ml U) (gp j))) + u1 * (((So ∘ₗ Rh) (gp i)) (gp j) + (So ((ml U) (gp j))) (gp i)) + ((So ((ml U) (gp i))) ((ml U) (gp j)) - (So ((ml (gp i)) (gp j))) Wsk) + WD * SP i j = …
  simp [Rh, Xs_def, SP_eq, So_comm (Lap (gp j)), So_comm (ml U (gp j))]; ring
lemma HF_eq (f g) : HF f g = So (Rh (fn (tf f))) (fn g) := by
  have a : ∀ a b, HB a b = So.comp Rh (bas a) (bas b) := fun a b => by rw [bas, bas, sumLR]; /-> a b : ℕ  ⊢ HB a b = ∑ i ∈ range (bl a), pc (bo a + i) * ∑ j ∈ range (bl b), pc (bo b + j) * ((So ∘ₗ Rh) (gp (bo a + i))) (gp (bo b + j)) -/ simp only [HB, HP_eq]
  have b : ∀ b, H1 f b = So.comp Rh (fn (tf f)) (bas b) := fun b => by rw [fn, sumL]; /-> b : ℕ  ⊢ H1 f b = ∑ i ∈ range (FL (tf f)), FC (tf f) i * ((So ∘ₗ Rh) (bas (LI (FS (tf f)) i))) (bas b) -/ simp only [H1, a]
  rw [fn.eq_1 g, sumR]; /-> ⊢ HF f g = ∑ i ∈ range (FL g), FC g i * (So (Rh (fn (tf f)))) (bas (LI (FS g) i)) -/ simp only [HF, b, LinearMap.comp_apply]
lemma RF_eq (f g) : RF f g = (So.compl₁₂ Rh Rh + Xs) (fn (tf f)) (fn (tf g)) := by
  have a : ∀ a b, RB a b = (So.compl₁₂ Rh Rh + Xs) (bas a) (bas b) := fun a b => by rw [bas, bas, sumLR]; /-> a b : ℕ  ⊢ RB a b = ∑ i ∈ range (bl a), pc (bo a + i) * ∑ j ∈ range (bl b), pc (bo b + j) * ((So.compl₁₂ Rh Rh + Xs) (gp (bo a + i))) (gp (bo b + j)) -/ simp only [RB, RP_eq]
  have b : ∀ b, R1 f b = (So.compl₁₂ Rh Rh + Xs) (fn (tf f)) (bas b) := fun b => by rw [fn, sumL]; /-> b : ℕ  ⊢ R1 f b = ∑ i ∈ range (FL (tf f)), FC (tf f) i * ((So.compl₁₂ Rh Rh + Xs) (bas (LI (FS (tf f)) i))) (bas b) -/ simp only [R1, a]
  rw [fn.eq_1 (tf g), sumR]; /-> ⊢ RF f g = ∑ i ∈ range (FL (tf g)), FC (tf g) i * ((So.compl₁₂ Rh Rh + Xs) (fn (tf f))) (bas (LI (FS (tf g)) i)) -/ simp only [RF, b]
lemma RG_eq (p q) : RG p q = So (Rh (fn (tf p)) - fn (nB + p)) (Rh (fn (tf q)) - fn (nB + q)) + Xs (fn (tf p)) (fn (tf q)) := by
  simp [RG, RF_eq, HF_eq, SF_eq, So_comm (Rh (fn (tf q)))]; /-> ⊢ (So (Rh (fn (tf p)))) (Rh (fn (tf q))) + (Xs (fn (tf p))) (fn (tf q)) - (So (Rh (fn (tf p)))) (fn (nB + q)) - (So (fn (nB + p))) (Rh (fn (tf q))) + (So (fn (nB + p))) (fn (nB + q)) = (So (Rh (fn (tf p)))) (Rh (fn (tf q))) - (So (Rh (fn (tf p)))) (fn (nB + q)) - ((So (fn (nB + p))) (Rh (fn (tf q))) - (So (fn (nB + p))) (fn (nB + q))) + (Xs (fn (tf p))) (fn (tf q)) -/ ring

def Gr : SF →ₗ[ℝ] SF →ₗ[ℝ] ℝ := ∑ k ∈ range (gn 3), gv 4 k • HtB (gv_pos 3 k)
def Gh (f g : Space → ℝ) := ∑ k ∈ range (gn 3), gv 4 k * Ht (gv 3 k) f g
lemma Gh_comm (f g) : Gh f g = Gh g f := by simp only [Gh, Ht_comm _ f]
lemma Gr_eq (f g : SF) : Gr f g = Gh f g := by simp [Gr, Gh, HtB_apply]
lemma GF_eq (f g) : GF f g = Gh (fn f) (fn g) := by
  have s : ∀ f g, Gr f g = Gr g f := fun f g => by rw [Gr_eq, Gr_eq, Gh_comm]
  have p : ∀ i j, GP i j = Gr (gp i) (gp j) := maxmin (fun i j h => by
    --> i j : ℕ;  h : ¬i < j  ⊢ GP0 i j = (Gr (gp i)) (gp j)
    simp [GP0, h, Gr, gp, G'_Ht (pv_pos _) (pv_pos _), PD]) fun _ _ => s _ _
  have a : ∀ a b, GB a b = Gr (bas a) (bas b) := fun a b => by rw [bas, bas, sumLR]; /-> a b : ℕ  ⊢ GB a b = ∑ i ∈ range (bl a), pc (bo a + i) * ∑ j ∈ range (bl b), pc (bo b + j) * (Gr (gp (bo a + i))) (gp (bo b + j)) -/ simp only [GB, p]
  have b : ∀ b, G1 f b = Gr (fn f) (bas b) := fun b => by rw [s, fn, sumR]; /-> b : ℕ  ⊢ G1 f b = ∑ i ∈ range (FL f), FC f i * (Gr (bas b)) (bas (LI (FS f) i)) -/ simp only [G1, a]
  rw [← Gr_eq, fn.eq_1 g, sumR]; /-> ⊢ GF f g = ∑ i ∈ range (FL g), FC g i * (Gr (fn f)) (bas (LI (FS g) i)) -/ simp only [GF, b]
lemma CF_eq (F : Facts) {c} (h : c < nI + 1) (f) : CF c f = Gh (ind (bL (leaf c)) (bU (leaf c))) (fn f) := by
  let L : SF →ₗ[ℝ] ℝ := ∑ k ∈ range (gn 3), gv 4 k • HtL (gv_pos 3 k) (ind_ible (bL (leaf c)) (bU (leaf c)))
  have e : ∀ g : SF, L g = Gh (ind (bL (leaf c)) (bU (leaf c))) g := fun g => by simp [L, Gh, HtL_apply]
  have p : ∀ i, CP (leaf c) i = L (gp i) := fun i => by
    --> i : ℕ  ⊢ CP (leaf c) i = L (gp i)
    rw [e]; refine sc fun k _ => ?_
    --> k : ℕ;  x✝ : k < gn 3
    --> ⊢ gv 4 k * ((PE 0 (hi (leaf c) 0) i k - PE 0 (lo (leaf c) 0) i k) * (PE 1 (hi (leaf c) 1) i k - PE 1 (lo (leaf c) 1) i k) * (PE 2 (hi (leaf c) 2) i k - PE 2 (lo (leaf c) 2) i k)) = gv 4 k * Ht (gv 3 k) (ind (bL (leaf c)) (bU (leaf c))) ⇑(gp i)
    rw [gp, G', Ht_G (gv_pos _ _) (pv_pos _) (ind_ible _ _), ind_mul, ← IB_def, ← G', IB_G' (leaf_lt F h) (add_pos (pv_pos _) (gv_pos _ _))]; /-> ⊢ … = gv 4 k * ((EB (pv i + gv 3 k) (BU (leaf c) 0 - px i 0) - EB (pv i + gv 3 k) (BL (leaf c) 0 - px i 0)) * (EB (pv i + gv 3 k) (BU (leaf c) 1 - px i 1) - EB (pv i + gv 3 k) (BL (leaf c) 1 - px i 1)) * (EB (pv i + gv 3 k) (BU (leaf c) 2 - px i 2) - EB (pv i + gv 3 k) (BL (leaf c) 2 - px i 2))) -/ rfl
  rw [← e]; /-> ⊢ CF c f = L (fn f) -/ simp only [fn, bas, sumR, CF, CB, p]
lemma CC_eq (F : Facts) {a b} (ha : a < nI + 1) (hb : b < nI + 1) :
    CC (leaf a) (leaf b) = Gh (ind (bL (leaf a)) (bU (leaf a))) (ind (bL (leaf b)) (bU (leaf b))) :=
  sc fun k _ => by rw [Ht_BB (leaf_lt F ha) (leaf_lt F hb) (gv_pos _ _), Fin.prod_univ_three]; rfl

def ww (i : ℕ) : Space → ℝ := if i < ng then fn i else ind (bL (leaf (i - ng))) (bU (leaf (i - ng)))
lemma ww_ible (i) : Integrable (ww i) := by unfold ww; split_ifs; /-> h✝ : i < ng  ⊢ Integrable (⇑(fn i)) volume -/ exacts [(fn i).integrable, ind_ible _ _]
lemma ww_sq (i) : Integrable fun x => ww i x ^ 2 := by
  unfold ww; split_ifs
  --> h✝ : i < ng  ⊢ Integrable (fun x => (fn i) x ^ 2) volume
  · simp only [sq]; /-> ⊢ Integrable (fun x => (fn i) x * (fn i) x) volume -/ exact (ml _ _).integrable
  --> h✝ : ¬i < ng  ⊢ Integrable (fun x => ind (bL (leaf (i - ng))) (bU (leaf (i - ng))) x ^ 2) volume
  · simp only [ind_sq]; /-> ⊢ Integrable (fun x => ind (bL (leaf (i - ng))) (bU (leaf (i - ng))) x) volume -/ exact ind_ible _ _
def GMs (i j : ℕ) := GM (max i j) (min i j)
lemma GMs_comm (i j) : GMs i j = GMs j i := by rw [GMs, max_comm, min_comm, GMs]
lemma GMs_of {i j} (h : j ≤ i) : GMs i j = GM i j := by simp [GMs, h]
lemma GMs_eq (F : Facts) {i j} (hi : i < nB + nv) (hj : j < nB + nv) :
    GMs i j = Gh (ww i) (ww j) + if i = j then eps * (nB + nv : ℕ) * ∫ x, ww i x ^ 2 else 0 := by
  wlog h : j ≤ i
  --> this : Facts → ∀ {i j : ℕ}, i < nB + nv → j < nB + nv → j ≤ i → GMs i j = Gh (ww i) (ww j) + if i = j then eps * ↑(nB + nv) * ∫ (x : Space), ww i x ^ 2 else 0
  --> h : ¬j ≤ i
  · rw [GMs_comm, this F hj hi (by omega), Gh_comm, if_neg (by omega), if_neg (by omega)]
  --> h : j ≤ i
  have n : ∀ i < nB + nv, i - ng < nI + 1 := fun i hi => by have := F.2.2.2.2.1.1; have := F.2.2.2.2.1.2.1; unfold nv at hi; unfold ng; /-> hi✝ : i✝ < nB + nv;  h : j ≤ i✝;  hi : i < nB + (nB + na + nc);  this✝ : nc ≤ nc2;  this : nc2 ≤ nI + 1  ⊢ i - (nB + (nB + na)) < nI + 1 -/ omega
  rw [GMs_of h, GM]; congr 1
  --> ⊢ (if i < ng then GF i j else if j < ng then CF (i - ng) j else CC (leaf (i - ng)) (leaf (j - ng))) = Gh (ww i) (ww j)
  · unfold ww; split_ifs
    --> h✝¹ : i < ng;  h✝ : j < ng  ⊢ GF i j = Gh ⇑(fn i) ⇑(fn j)
    exacts [GF_eq _ _, by omega, CF_eq F (n i hi) _, CC_eq F (n i hi) (n j hj)]
  --> ⊢ (if i = j then eps * ↑(nB + nv) * if i < ng then SFn i i else VOL (leaf (i - ng)) else 0) = …
  · congr 2; unfold ww; split_ifs
    --> h✝ : i < ng  ⊢ SFn i i = ∫ (x : Space), (fn i) x ^ 2
    · simp only [SF_eq, So_def, sq]
    --> h✝ : ¬i < ng
    --> ⊢ VOL (leaf (i - ng)) = ∫ (x : Space), ind (bL (leaf (i - ng))) (bU (leaf (i - ng))) x ^ 2
    · have := ind_mul (bL (leaf (i - ng))) (bU (leaf (i - ng))) fun _ => 1
      --> this : ∫ (x : Space), ind (bL (leaf (i - ng))) (bU (leaf (i - ng))) x * 1 = ∫ (x : Space) in Bx (bL (leaf (i - ng))) (bU (leaf (i - ng))), 1
      rw [Bx_vol (leaf_lt F (n i hi)), VOL_eq] at this; /-> this : ∫ (x : Space), ind (bL (leaf (i - ng))) (bU (leaf (i - ng))) x * 1 = VOL (leaf (i - ng)) * 1 -/ simpa only [ind_sq, mul_one] using this.symm

lemma green' (F : Facts) (f : SF) (t : ℕ → ℝ) :
    2 * ∑ i ∈ range (nB + nv), t i * ∫ x, ww i x * f x ≤ qf (nB + nv) GMs t t + ((th - eta) * Kin f + kap * So f f) := by
  obtain ⟨-, -, k0, -, e0, t0⟩ := F.1
  --> k0 : 0 < kap;  e0 : 0 < eps;  t0 : eta < th
  rw [show qf (nB + nv) GMs t t = _ from sc fun i hi => sc fun j hj => by rw [GMs_eq F hi hj]]
  --> ⊢ … ≤ ∑ i ∈ range (nB + nv), ∑ i_1 ∈ range (nB + nv), t i * (Gh (ww i) (ww i_1) + if i = i_1 then eps * ↑(nB + nv) * ∫ (x : Space), ww i x ^ 2 else 0) * t i_1 + …
  generalize nB + nv = N
  --> N : ℕ
  --> ⊢ 2 * ∑ i ∈ range N, t i * ∫ (x : Space), ww i x * f x ≤ ∑ i ∈ range N, ∑ i_1 ∈ range N, t i * (Gh (ww i) (ww i_1) + if i = i_1 then eps * ↑N * ∫ (x : Space), ww i x ^ 2 else 0) * t i_1 + …
  have w := HI.sum (range N) fun i => (HI.of (ww_ible i)).mul (t i)
  --> w : HI (fun x => ∑ i ∈ range N, t i * ww i x) (∑ i ∈ range N, t i * ∫ (x : Space), ww i x)
  have b := (HI.sum (range N) fun i => (HI.of (ww_sq i)).mul (t i ^ 2)).mul N
  --> b : HI (fun x => ↑N * ∑ i ∈ range N, t i ^ 2 * ww i x ^ 2) (↑N * ∑ i ∈ range N, t i ^ 2 * ∫ (x : Space), ww i x ^ 2)
  have le : ∀ x, (∑ i ∈ range N, t i * ww i x) ^ 2 ≤ N * ∑ i ∈ range N, t i ^ 2 * ww i x ^ 2 := fun x => by
    --> x : Space  ⊢ (∑ i ∈ range N, t i * ww i x) ^ 2 ≤ ↑N * ∑ i ∈ range N, t i ^ 2 * ww i x ^ 2
    simpa [mul_pow] using sq_sum_le_card_mul_sum_sq (s := range N) (f := fun i => t i * ww i x)
  have w2 : Integrable fun x => (∑ i ∈ range N, t i * ww i x) ^ 2 := b.1.mono' (w.1.1.pow 2) (ae_of_all _ fun x => by simpa using le x)
  have g := green w.1 w2 f (gn 3) (gv 4) (gv 3) eps (th - eta) kap (gv_pos 4) (gv_pos 3) e0 fun t ht => by
    --> w : HI (fun x => ∑ i ∈ range N, t✝ i * ww i x) (∑ i ∈ range N, t✝ i * ∫ (x : Space), ww i x)
    --> b : HI (fun x => ↑N * ∑ i ∈ range N, t✝ i ^ 2 * ww i x ^ 2) (↑N * ∑ i ∈ range N, t✝ i ^ 2 * ∫ (x : Space), ww i x ^ 2)
    --> le : ∀ (x : Space), (∑ i ∈ range N, t✝ i * ww i x) ^ 2 ≤ ↑N * ∑ i ∈ range N, t✝ i ^ 2 * ww i x ^ 2
    --> w2 : Integrable (fun x => (∑ i ∈ range N, t✝ i * ww i x) ^ 2) volume;  t : ℝ;  ht : 0 ≤ t
    --> ⊢ 1 ≤ (∑ j ∈ range (gn 3), gv 4 j * Real.exp (-gv 3 j * t) + eps) * (4 * (th - eta) * t + kap)
    obtain ⟨h0, h1, h2⟩ := F.2.2.2.1
    --> h0 : rg 2 0 ≤ 0;  h1 : 1 < eps * (4 * (th - eta) * rg 2 (dim 2) + kap)
    --> h2 : ∀ i < dim 2, 1 < (∑ j ∈ range (gn 3), gv 4 j * Real.exp (-gv 3 j * rg 2 (i + 1)) + eps) * (4 * (th - eta) * rg 2 i + kap)
    have t1 := sub_pos.2 t0
    --> t1 : 0 < th - eta
    have p := gv_pos 4
    --> p : ∀ (k : ℕ), 0 < gv 4 k
    have s : ∀ t, 0 ≤ ∑ j ∈ range (gn 3), gv 4 j * Real.exp (-gv 3 j * t) := fun t => sum_nonneg fun j _ => (mul_pos (p j) (Real.exp_pos _)).le
    rcases cover (rg 2) (dim 2) (h0.trans ht) with k | ⟨i, hi, a, b⟩
    --> k : rg 2 (dim 2) ≤ t
    · have := rg_nn 2 (dim 2); have := s t
      --> this✝ : 0 ≤ rg 2 (dim 2);  this : 0 ≤ ∑ j ∈ range (gn 3), gv 4 j * Real.exp (-gv 3 j * t)
      refine h1.le.trans ?_; gcongr; /-> ⊢ eps ≤ ∑ j ∈ range (gn 3), gv 4 j * Real.exp (-gv 3 j * t) + eps -/ linarith
    --> i : ℕ;  hi : i < dim 2;  a : rg 2 i ≤ t;  b : t ≤ rg 2 (i + 1)
    · have := rg_nn 2 i; have := s t
      --> this✝ : 0 ≤ rg 2 i;  this : 0 ≤ ∑ j ∈ range (gn 3), gv 4 j * Real.exp (-gv 3 j * t)
      refine (h2 i hi).le.trans (mul_le_mul (add_le_add (sum_le_sum fun j _ => mul_le_mul_of_nonneg_left (Real.exp_le_exp.2 ?_) (p j).le) le_rfl)
        (by gcongr) (by positivity) (by positivity))
      --> j : ℕ;  x✝ : j ∈ range (gn 3)  ⊢ -gv 3 j * rg 2 (i + 1) ≤ -gv 3 j * t
      nlinarith [gv_pos 3 j]
  --> g : 2 * ∫ (x : Space), (∑ i ∈ range N, t i * ww i x) * f x ≤ ((∑ j ∈ range (gn 3), gv 4 j * Ht (gv 3 j) (fun x => ∑ i ∈ range N, t i * ww i x) fun x => ∑ i ∈ range N, t i * ww i x) + eps * ∫ (x : Space), (∑ i ∈ range N, t i * ww i x) ^ 2) + ((th - eta) * Kin f + kap * (So f) f)
  have e1 := ((HI.sum (range N) fun i => (HI.of ((ww_ible i).mul_bdd f.continuous.aestronglyMeasurable (ae_of_all _ (f.norm_le_seminorm ℝ)))).mul (t i)).congr
    (g := fun x => (∑ i ∈ range N, t i * ww i x) * f x) (fun x => by simp only [sum_mul, mul_assoc]) rfl).2
  --> e1 : ∫ (x : Space), (fun x => (∑ i ∈ range N, t i * ww i x) * f x) x = ∑ i ∈ range N, t i * ∫ (x : Space), ww i x * f x
  have e2 : ∀ k, Ht (gv 3 k) (fun x => ∑ i ∈ range N, t i * ww i x) (fun x => ∑ i ∈ range N, t i * ww i x) = ∑ i ∈ range N, ∑ j ∈ range N, t i * t j * Ht (gv 3 k) (ww i) (ww j) := fun k =>
    ((HI.sum (range N) fun i => HI.sum (range N) fun j => (HI.of (Ht_ible (gv_pos 3 k) (ww_ible i) (ww_ible j))).mul (t i * t j)).congr
      (fun x => by rw [sum_mul_sum]; simp only [mul_sum]; exact sc fun _ _ => sc fun _ _ => by ring) rfl).2
  have e3 := mul_le_mul_of_nonneg_left ((HI.of w2).le b (ae_of_all _ le)) e0.le
  --> e3 : eps * ∫ (x : Space), (∑ i ∈ range N, t i * ww i x) ^ 2 ≤ eps * (↑N * ∑ i ∈ range N, t i ^ 2 * ∫ (x : Space), ww i x ^ 2)
  rw [e1] at g; refine g.trans (add_le_add ((add_le_add le_rfl e3).trans_eq ?_) le_rfl)
  --> g : 2 * ∑ i ∈ range N, t i * ∫ (x : Space), ww i x * f x ≤ …
  --> ⊢ (∑ j ∈ range (gn 3), gv 4 j * Ht (gv 3 j) (fun x => ∑ i ∈ range N, t i * ww i x) fun x => ∑ i ∈ range N, t i * ww i x) + eps * (↑N * ∑ i ∈ range N, t i ^ 2 * ∫ (x : Space), ww i x ^ 2) = …
  simp only [e2, mul_add, add_mul, sum_add_distrib]; congr 1
  --> ⊢ ∑ x ∈ range (gn 3), gv 4 x * ∑ i ∈ range N, ∑ j ∈ range N, t i * t j * Ht (gv 3 x) (ww i) (ww j) = ∑ x ∈ range N, ∑ x_1 ∈ range N, t x * Gh (ww x) (ww x_1) * t x_1
  · simp only [Gh, mul_sum, sum_mul]; rw [sum_comm]; refine sc fun _ _ => ?_
    --> x✝ : x✝¹ < N
    --> ⊢ ∑ x ∈ range (gn 3), ∑ i ∈ range N, gv 4 x * (t x✝¹ * t i * Ht (gv 3 x) (ww x✝¹) (ww i)) = ∑ x ∈ range N, ∑ i ∈ range (gn 3), t x✝¹ * (gv 4 i * Ht (gv 3 i) (ww x✝¹) (ww x)) * t x
    rw [sum_comm]; /-> ⊢ ∑ y ∈ range N, ∑ x ∈ range (gn 3), gv 4 x * (t x✝¹ * t y * Ht (gv 3 x) (ww x✝¹) (ww y)) = … -/ exact sc fun _ _ => sc fun _ _ => by ring
  --> ⊢ … = ∑ x ∈ range N, ∑ x_1 ∈ range N, (t x * if x = x_1 then eps * ↑N * ∫ (x_2 : Space), ww x x_2 ^ 2 else 0) * t x_1
  · simp only [mul_sum]; refine sc fun i hi => ?_
    --> i : ℕ;  hi : i < N
    --> ⊢ eps * (↑N * (t i ^ 2 * ∫ (x : Space), ww i x ^ 2)) = ∑ x ∈ range N, (t i * if i = x then eps * ↑N * ∫ (x : Space), ww i x ^ 2 else 0) * t x
    simp [hi]; /-> ⊢ eps * (↑N * (t i ^ 2 * ∫ (x : Space), ww i x ^ 2)) = t i * (eps * ↑N * ∫ (x : Space), ww i x ^ 2) * t i -/ ring

lemma qf_qf (n m : ℕ) (M A : ℕ → ℕ → ℝ) (x : ℕ → ℝ) : qf n (fun i j => ∑ a ∈ range m, A i a * ∑ b ∈ range m, M a b * A j b) x x
    = qf m M (fun a => ∑ i ∈ range n, A i a * x i) (fun a => ∑ i ∈ range n, A i a * x i) := by
  simp only [qf, sum_mul (range n)]; simp only [mul_sum, sum_mul]; rw [sum4_swap]
  --> ⊢ ∑ a ∈ range m, ∑ b ∈ range m, ∑ i ∈ range n, ∑ j ∈ range n, x i * (A i a * (M a b * A j b)) * x j = ∑ x_1 ∈ range m, ∑ x_2 ∈ range m, ∑ x_3 ∈ range n, ∑ i ∈ range n, A x_3 x_1 * x x_3 * M x_1 x_2 * (A i x_2 * x i)
  exact sc fun _ _ => sc fun _ _ => sc fun _ _ => sc fun _ _ => by ring
lemma qf_add (n M N x y) : qf n (fun i j => M i j + N i j) x y = qf n M x y + qf n N x y := by simp only [qf, mul_add, add_mul, sum_add_distrib]
lemma qf_sub (n M N x y) : qf n (fun i j => M i j - N i j) x y = qf n M x y - qf n N x y := by simp only [qf, mul_sub, sub_mul, sum_sub_distrib]
lemma sand_sym (m : ℕ) {M : ℕ → ℕ → ℝ} (h : ∀ a b, M a b = M b a) (x y : ℕ → ℝ) :
    ∑ a ∈ range m, x a * ∑ b ∈ range m, M a b * y b = ∑ a ∈ range m, y a * ∑ b ∈ range m, M a b * x b := by
  simp only [mul_sum]; rw [sum_comm]; /-> ⊢ ∑ y_1 ∈ range m, ∑ x_1 ∈ range m, x x_1 * (M x_1 y_1 * y y_1) = ∑ x_1 ∈ range m, ∑ i ∈ range m, y x_1 * (M x_1 i * x i) -/ exact sc fun a _ => sc fun b _ => by rw [h]; /-> a : ℕ;  x✝¹ : a < m;  b : ℕ;  x✝ : b < m  ⊢ x b * (M a b * y a) = y a * (M a b * x b) -/ ring

lemma big (F : Facts) (x v : ℕ → ℝ) (K : ℝ) (g : ∀ t : ℕ → ℝ, 2 * ∑ i ∈ range (nB + nv), t i * v i ≤ qf (nB + nv) GMs t t + K)
    (hv : ∀ a < nB, v a = x a - ∑ q ∈ range nB, x q * SFn a (tf q)) :
    2 * ∑ i ∈ range nv, x i * v (nB + i) ≤ K + ∑ i ∈ range nv, x i * (∑ j ∈ range nB, COL i j * x j + DG i * x i) := by
  have nn : nB ≤ nv := by unfold nv; /-> ⊢ nB ≤ nB + na + nc -/ omega
  let B := fun a => ∑ i ∈ range nv, BM i a * x i
  let w := fun a => ∑ i ∈ range nv, YB i a * x i
  let z := fun a => ∑ b ∈ range nB, YY a b * w b
  have p : 0 ≤ qf nv _ x x := F.2.2.2.2.2.2.2.2.2.2.2.2.2.2.2.2.2.2.1 x
  --> p : 0 ≤ qf nv (fun i j => (((if i < j then 0 else tw i j * (YP i j - GM (nB + i) (nB + j))) + if j < nB then COL i j else 0) + if j = i then DG i else 0) - if j = i then YE i else 0) x x
  rw [qf_sub, qf_add, qf_add] at p
  --> p : 0 ≤ qf nv (fun i j => if i < j then 0 else …) x x + qf nv (fun i j => if j < nB then COL i j else 0) x x + qf nv (fun i j => if j = i then DG i else 0) x x - qf nv (fun i j => if j = i then YE i else 0) x x
  have e1 : qf nv (fun i j => if i < j then 0 else tw i j * (YP i j - GM (nB + i) (nB + j))) x x
      = ∑ a ∈ range nB, (∑ i ∈ range nv, YQ i a * x i) ^ 2 - qf nv (fun i j => GMs (nB + i) (nB + j)) x x := by
    rw [show ∑ a ∈ range nB, (∑ i ∈ range nv, YQ i a * x i) ^ 2 = qf nv (fun i j => ∑ a ∈ range nB, YQ i a * YQ j a) x x by
      simp only [sq, sum_mul_sum]; rw [sum_comm]; refine sc fun i _ => ?_
      --> i : ℕ;  x✝ : i < nv
      --> ⊢ ∑ x_1 ∈ range nB, ∑ j ∈ range nv, YQ i x_1 * x i * (YQ j x_1 * x j) = ∑ j ∈ range nv, x i * … i j * x j
      rw [sum_comm]; refine sc fun j _ => ?_
      --> j : ℕ;  x✝ : j < nv  ⊢ ∑ x_1 ∈ range nB, YQ i x_1 * x i * (YQ j x_1 * x j) = …
      simp only [mul_sum, sum_mul]; exact sc fun _ _ => by ring, ← qf_sub]
    --> ⊢ … = qf nv (fun i j => ∑ a ∈ range nB, YQ i a * YQ j a - GMs (nB + i) (nB + j)) x x
    refine Eq.trans (sc fun i _ => sc fun j _ => ?_) (tri_sum _ _ fun i j => ?_)
    --> i : ℕ;  x✝¹ : i < nv;  j : ℕ;  x✝ : j < nv
    --> ⊢ x i * … i j * x j = if i < j then 0 else tw i j * (x i * … i j * x j)
    · dsimp only; split_ifs with h; /-> h : i < j  ⊢ x i * 0 * x j = 0 -/ ring
      --> h : ¬i < j
      --> ⊢ x i * (tw i j * (YP i j - GM (nB + i) (nB + j))) * x j = tw i j * (x i * (∑ a ∈ range nB, YQ i a * YQ j a - GMs (nB + i) (nB + j)) * x j)
      rw [GMs_of (by omega), show YP i j = ∑ a ∈ range nB, YQ i a * YQ j a by
        unfold YP; split_ifs with k; rfl; simp only [YQ, if_neg k, if_neg (show ¬ i < nB by omega), offs, YT]; push_cast; rfl]; /-> ⊢ x i * (tw i j * (∑ a ∈ range nB, YQ i a * YQ j a - GM (nB + i) (nB + j))) * x j = tw i j * (x i * (∑ a ∈ range nB, YQ i a * YQ j a - GM (nB + i) (nB + j)) * x j) -/ ring
    --> i j : ℕ
    --> ⊢ x i * … i j * x j = x j * (fun i j => ∑ a ∈ range nB, YQ i a * YQ j a - GMs (nB + i) (nB + j)) j i * x i
    · simp only [mul_comm (YQ i _), GMs_comm (nB + i)]; /-> ⊢ x i * (∑ x ∈ range nB, YQ j x * YQ i x - GMs (nB + j) (nB + i)) * x j = x j * (∑ a ∈ range nB, YQ j a * YQ i a - GMs (nB + j) (nB + i)) * x i -/ ring
  have e2 : ∑ a ∈ range nB, (∑ i ∈ range nv, YQ i a * x i) ^ 2 - qf nv (fun i j => if j = i then YE i else 0) x x ≤ 2 * ∑ a ∈ range nB, z a * B a - qf nB GMs z z := by
    have a : 0 ≤ qf nB _ w w := F.2.2.2.2.2.2.2.2.2.2.2.2.2.2.2.2.2.1 w
    --> a : 0 ≤ qf nB (fun a b => (if b = a then 0.9999999 else 0) - ∑ c ∈ range nB, YY c a * GY c b) w w
    simp only [GY, ← GMs.eq_1] at a; rw [qf_sub, qf_qf nB nB GMs (fun i a => YY a i) w] at a
    --> a : 0 ≤ qf nB (fun a b => if b = a then 0.9999999 else 0) w w - qf nB GMs (fun a => ∑ i ∈ range nB, YY a i * w i) fun a => ∑ i ∈ range nB, YY a i * w i
    have dg : ∀ n (d x : ℕ → ℝ), qf n (fun i j => if j = i then d i else 0) x x = ∑ i ∈ range n, d i * x i ^ 2 := fun n d x => sc fun i hi => by simp [hi]; /-> hv : ∀ a < nB, v a = x✝ a - ∑ q ∈ range nB, x✝ q * SFn a (tf q);  p : 0 ≤ qf nv … x✝ x✝ + qf nv … x✝ x✝ + qf nv … x✝ x✝ - qf nv … x✝ x✝;  e1 : qf nv … x✝ x✝ = ∑ a ∈ range nB, (∑ i ∈ range nv, YQ i a * x✝ i) ^ 2 - qf nv (fun i j => GMs (nB + i) (nB + j)) x✝ x✝;  n : ℕ;  d : ℕ → ℝ;  i : ℕ;  hi : i < n  ⊢ x i * d i * x i = d i * x i ^ 2 -/ ring
    have b : ∑ a ∈ range nB, z a * B a = ∑ a ∈ range nB, w a ^ 2 := by
      simp only [z, sum_mul]; rw [sum_comm]; refine sc fun b _ => ?_
      --> b : ℕ;  x✝ : b < nB  ⊢ ∑ x ∈ range nB, YY x b * w b * B x = w b ^ 2
      simp only [mul_right_comm _ (w b), ← sum_mul, sq]; congr 1
      --> ⊢ ∑ i ∈ range nB, YY i b * B i = w b
      simp only [w, B, YB, mul_sum, sum_mul, mul_assoc]; /-> ⊢ ∑ x_1 ∈ range nB, ∑ i ∈ range nv, YY x_1 b * (BM i x_1 * x i) = ∑ i ∈ range nv, ∑ x_1 ∈ range nB, YY x_1 b * (BM i x_1 * x i) -/ exact sum_comm
    have c := sum_le_sum fun a (_ : a ∈ range nB) => show (∑ i ∈ range nv, YQ i a * x i) ^ 2 ≤ 1.0000001 * w a ^ 2 + 10000001 * (nv * ∑ i ∈ range nv, ((YQ i a - YB i a) * x i) ^ 2) by
      have := sq_sum_le_card_mul_sum_sq (s := range nv) (f := fun i => (YQ i a - YB i a) * x i)
      --> this : (∑ i ∈ range nv, (YQ i a - YB i a) * x i) ^ 2 ≤ ↑(#(range nv)) * ∑ i ∈ range nv, ((YQ i a - YB i a) * x i) ^ 2
      rw [card_range, show ∑ i ∈ range nv, (YQ i a - YB i a) * x i = ∑ i ∈ range nv, YQ i a * x i - w a by simp only [sub_mul, sum_sub_distrib, w]] at this
      --> this : (∑ i ∈ range nv, YQ i a * x i - w a) ^ 2 ≤ ↑nv * ∑ i ∈ range nv, ((YQ i a - YB i a) * x i) ^ 2
      linarith [sq_nonneg (w a - 10000000 * (∑ i ∈ range nv, YQ i a * x i - w a))]
    --> c : ∑ i ∈ range nB, (∑ i_1 ∈ range nv, YQ i_1 i * x i_1) ^ 2 ≤ ∑ i ∈ range nB, (1.0000001 * w i ^ 2 + 10000001 * (↑nv * ∑ i_1 ∈ range nv, ((YQ i_1 i - YB i_1 i) * x i_1) ^ 2))
    have d : ∑ a ∈ range nB, 10000001 * (nv * ∑ i ∈ range nv, ((YQ i a - YB i a) * x i) ^ 2) = ∑ i ∈ range nv, YE i * x i ^ 2 := by
      simp only [YE, mul_sum, sum_mul, mul_pow, mul_assoc]; /-> ⊢ ∑ x_1 ∈ range nB, ∑ i ∈ range nv, 10000001 * (↑nv * ((YQ i x_1 - YB i x_1) ^ 2 * x i ^ 2)) = ∑ x_1 ∈ range nv, ∑ x_2 ∈ range nB, 10000001 * (↑nv * ((YQ x_1 x_2 - YB x_1 x_2) ^ 2 * x x_1 ^ 2)) -/ exact sum_comm
    rw [dg, ← mul_sum] at a; rw [sum_add_distrib, d, ← mul_sum] at c; rw [dg, b]; /-> a : 0 ≤ 0.9999999 * ∑ i ∈ range nB, w i ^ 2 - …;  c : … ≤ 1.0000001 * ∑ i ∈ range nB, w i ^ 2 + ∑ i ∈ range nv, YE i * x i ^ 2  ⊢ … - ∑ i ∈ range nv, YE i * x i ^ 2 ≤ 2 * ∑ a ∈ range nB, w a ^ 2 - qf nB GMs z z -/ linarith
  have e3 : ∑ a ∈ range nB, ∑ i ∈ range nv, z a * GMs (nB + i) a * x i = ∑ a ∈ range nB, z a * B a + ∑ a ∈ range nB, z a * v a := by
    rw [← sum_add_distrib]; refine sc fun a ha => ?_
    --> a : ℕ;  ha : a < nB  ⊢ ∑ i ∈ range nv, z a * GMs (nB + i) a * x i = z a * B a + z a * v a
    simp only [mul_assoc, ← mul_sum, ← mul_add, B, BM, hv a ha, sub_mul, sum_sub_distrib, ite_mul, zero_mul, sum_lt nn, fun i => GMs_of (show a ≤ nB + i by omega)]
    --> ⊢ z a * ∑ i ∈ range nv, GM (nB + i) a * x i = z a * (∑ x_1 ∈ range nv, GM (nB + x_1) a * x x_1 - ((∑ x_1 ∈ range nB, if x_1 = a then 1 * x x_1 else 0) - ∑ x_1 ∈ range nB, SFn a (tf x_1) * x x_1) + (x a - ∑ q ∈ range nB, x q * SFn a (tf q)))
    simp [ha, mul_comm]
  have e4 : ∑ i ∈ range nv, ∑ a ∈ range nB, x i * GMs (nB + i) a * z a = ∑ a ∈ range nB, ∑ i ∈ range nv, z a * GMs (nB + i) a * x i := by
    rw [sum_comm]; /-> ⊢ ∑ y ∈ range nB, ∑ x_1 ∈ range nv, x x_1 * GMs (nB + x_1) y * z y = … -/ exact sc fun _ _ => sc fun _ _ => by ring
  have e5 : ∑ a ∈ range nB, ∑ i ∈ range nv, z a * GMs a (nB + i) * x i = ∑ a ∈ range nB, ∑ i ∈ range nv, z a * GMs (nB + i) a * x i :=
    sc fun _ _ => sc fun _ _ => by rw [GMs_comm]
  have e6 : qf nv (fun i j => if j < nB then COL i j else 0) x x + qf nv (fun i j => if j = i then DG i else 0) x x
      = ∑ i ∈ range nv, x i * (∑ j ∈ range nB, COL i j * x j + DG i * x i) := by
    rw [qf, qf, ← sum_add_distrib]; refine sc fun i hi => ?_
    --> i : ℕ;  hi : i < nv
    --> ⊢ ∑ j ∈ range nv, (x i * if j < nB then COL i j else 0) * x j + ∑ j ∈ range nv, (x i * if j = i then DG i else 0) * x j = …
    simp only [mul_ite, ite_mul, mul_zero, zero_mul, sum_lt nn]; /-> ⊢ (∑ i_1 ∈ range nB, x i * COL i i_1 * x i_1 + ∑ x_1 ∈ range nv, if x_1 = i then x i * DG i * x x_1 else 0) = … -/ simp [hi, mul_add, mul_sum, mul_assoc]
  obtain ⟨t, ht⟩ : ∃ t : ℕ → ℝ, ∀ f : ℕ → ℝ → ℝ, ∑ i ∈ range (nB + nv), f i (t i) = ∑ i ∈ range nB, f i (-z i) + ∑ i ∈ range nv, f (nB + i) (x i) :=
    ⟨fun i => if i < nB then -z i else x (i - nB), fun f => by rw [sum_range_add]; /-> f : ℕ → ℝ → ℝ  ⊢ ∑ x_1 ∈ range nB, f x_1 ((fun i => if i < nB then -z i else x (i - nB)) x_1) + ∑ x_1 ∈ range nv, f (nB + x_1) ((fun i => if i < nB then -z i else x (i - nB)) (nB + x_1)) = ∑ i ∈ range nB, f i (-z i) + ∑ i ∈ range nv, f (nB + i) (x i) -/ congr 1 <;> exact sc fun i hi => by simp [hi]⟩
  have g := g t
  --> g : 2 * ∑ i ∈ range (nB + nv), t i * v i ≤ qf (nB + nv) GMs t t + K
  rw [ht fun i t => t * v i, qf, ht fun i s => ∑ j ∈ range (nB + nv), s * GMs i j * t j] at g
  --> g : 2 * (∑ i ∈ range nB, -z i * v i + ∑ i ∈ range nv, x i * v (nB + i)) ≤ ∑ i ∈ range nB, ∑ j ∈ range (nB + nv), -z i * GMs i j * t j + ∑ i ∈ range nv, ∑ j ∈ range (nB + nv), x i * GMs (nB + i) j * t j + K
  simp only [fun s i => ht fun j t => s * GMs i j * t] at g
  --> g : … ≤ ∑ x_1 ∈ range nB, (∑ i ∈ range nB, -z x_1 * GMs x_1 i * -z i + ∑ i ∈ range nv, -z x_1 * GMs x_1 (nB + i) * x i) + ∑ x_1 ∈ range nv, (∑ i ∈ range nB, x x_1 * GMs (nB + x_1) i * -z i + ∑ i ∈ range nv, x x_1 * GMs (nB + x_1) (nB + i) * x i) + K
  simp only [sum_add_distrib, neg_mul, mul_neg, sum_neg_distrib, neg_neg] at g
  --> g : 2 * (-∑ x ∈ range nB, z x * v x + ∑ i ∈ range nv, x i * v (nB + i)) ≤ ∑ x ∈ range nB, ∑ x_1 ∈ range nB, z x * GMs x x_1 * z x_1 + -∑ x_1 ∈ range nB, ∑ x_2 ∈ range nv, z x_1 * GMs x_1 (nB + x_2) * x x_2 + (-∑ x_1 ∈ range nv, ∑ x_2 ∈ range nB, x x_1 * GMs (nB + x_1) x_2 * z x_2 + ∑ x_1 ∈ range nv, …) + K
  rw [e1, add_assoc, e6] at p; simp only [qf] at p e2; linarith

theorem oneb (F : Facts) (φ : SF) : OX (fun a b => So (fn a) φ * So (fn b) φ) + (u1 * So φ φ + So U (ml φ φ)) ≤ th * Kin φ := by
  have rq : ∀ f, So (Rh f) f = -th * Kin f + u1 * So f f + So U (ml f f) := fun f => by rw [Rh_So, So_Lap, So_ml, Kin]; /-> f : SF  ⊢ th * -∑ k, (So ((dd k) f)) ((dd k) f) + u1 * (So f) f + (So U) ((ml f) f) = -th * ∑ k, (So ((dd k) f)) ((dd k) f) + u1 * (So f) f + (So U) ((ml f) f) -/ ring
  obtain ⟨y, hy⟩ : ∃ y : ℕ → ℝ, ∀ a, So (fn a) φ = y a := ⟨_, fun _ => rfl⟩
  obtain ⟨b, hb⟩ : ∃ b, b = ∑ p ∈ range nB, y p • fn (tf p) := ⟨_, rfl⟩
  obtain ⟨w, hw⟩ : ∃ b, b = ∑ p ∈ range nB, y p • fn (nB + p) := ⟨_, rfl⟩
  obtain ⟨f, hf⟩ : ∃ f, f = φ - b := ⟨_, rfl⟩
  have d0 := F.1.2.2.2.1
  --> d0 : 0 < de
  have a1 : So (Rh φ) φ = So (Rh f) f + 2 * So (Rh b) f + So (Rh b) b := by
    rw [show φ = f + b by rw [hf]; abel]; simp only [map_add, LinearMap.add_apply, Rh_sym f b]; /-> ⊢ (So (Rh f)) f + (So (Rh b)) f + ((So (Rh b)) f + (So (Rh b)) b) = … -/ ring
  have rb : Rh b = ∑ p ∈ range nB, y p • Rh (fn (tf p)) := by simp [hb]
  have a2 : So (Rh b) b = qf nB (fun i j => HF i (tf j)) y y := by rw [rb, hb, sumQ]; /-> ⊢ qf nB (fun i j => (So (Rh (fn (tf i)))) (fn (tf j))) y y = qf nB (fun i j => HF i (tf j)) y y -/ simp only [← HF_eq]
  have a3 : So (Rh b - w) (Rh b - w) + Xs b b = qf nB RG y y := by
    rw [rb, hw, ← sum_sub_distrib]; simp only [← smul_sub]; rw [sumQ, hb, sumQ, ← qf_add]; /-> ⊢ qf nB (fun i j => (So (Rh (fn (tf i)) - fn (nB + i))) (Rh (fn (tf j)) - fn (nB + j)) + (Xs (fn (tf i))) (fn (tf j))) y y = qf nB RG y y -/ simp only [← RG_eq]
  have a4 : 2 * So (Rh b - w) f - de * So f f ≤ qf nB RG y y / de := by
    rw [← a3, le_div_iff₀ d0]; generalize Rh b - w = r
    --> r : SF  ⊢ (2 * (So r) f - de * (So f) f) * de ≤ (So r) r + (Xs b) b
    have := (PK.bil So So_nn).two r f 1 (-de); rw [So_comm f r] at this; /-> this : 0 ≤ 1 * 1 * (So r) r + 1 * -de * ((So r) f + (So r) f) + -de * -de * (So f) f -/ linarith [Xs_nn b]
  rw [map_sub, LinearMap.sub_apply, hw, sumL] at a4
  --> a4 : 2 * ((So (Rh b)) f - ∑ i ∈ range nB, y i * (So (fn (nB + i))) f) - de * (So f) f ≤ qf nB RG y y / de
  have c := cells F f
  --> c : u0 * (So f) f + (So U) ((ml f) f) - eta * Kin f ≤ ∑ k ∈ range nc, cm k * (IB (bL (leaf k)) (bU (leaf k))) f ^ 2
  have vf : ∀ i, So (fn i) f = y i - ∑ q ∈ range nB, y q * SFn i (tf q) := fun i => by rw [hf, map_sub, hb, sumR, hy]; /-> i : ℕ  ⊢ y i - ∑ i_1 ∈ range nB, y i_1 * (So (fn i)) (fn (tf i_1)) = y i - ∑ q ∈ range nB, y q * SFn i (tf q) -/ simp only [SF_eq]
  have v1 : ∀ i < ng, ∫ x, ww i x * f x = So (fn i) f := fun i hi => by rw [ww, if_pos hi, So_def]
  obtain ⟨x, x1, x2, x3⟩ : ∃ x : ℕ → ℝ, (∀ i < nB, x i = y i) ∧ (∀ k < na, x (nB + k) = y (nB + (nB + k))) ∧ ∀ k, x (nB + na + k) = cm k * IB (bL (leaf k)) (bU (leaf k)) f :=
    ⟨fun i => if i < nB then y i else if i < nB + na then y (nB + i) else cm (i - (nB + na)) * IB (bL (leaf (i - (nB + na)))) (bU (leaf (i - (nB + na)))) f,
      fun i h => if_pos h, fun k h => by simp [h], fun k => by dsimp only; rw [if_neg (by omega)]; /-> k : ℕ  ⊢ (if nB + na + k < nB + na then y (nB + (nB + na + k)) else cm (nB + na + k - (nB + na)) * (IB (bL (leaf (nB + na + k - (nB + na)))) (bU (leaf (nB + na + k - (nB + na))))) f) = cm k * (IB (bL (leaf k)) (bU (leaf k))) f -/ simp⟩
  have B := big F x _ _ (green' F f) fun a ha => by
    --> a : ℕ;  ha : a < nB  ⊢ ∫ (x : Space), ww a x * f x = x a - ∑ q ∈ range nB, x q * SFn a (tf q)
    rw [v1 a (by unfold ng; omega), vf, x1 a ha]; congr 1; /-> ⊢ ∑ q ∈ range nB, y q * SFn a (tf q) = ∑ q ∈ range nB, x q * SFn a (tf q) -/ exact sc fun q hq => by rw [x1 q hq]
  --> B : 2 * ∑ i ∈ range nv, x i * ∫ (x : Space), ww (nB + i) x * f x ≤ (th - eta) * Kin f + kap * (So f) f + ∑ i ∈ range nv, x i * (∑ j ∈ range nB, COL i j * x j + DG i * x i)
  have E : ∑ i ∈ range nv, (2 * (x i * ∫ z, ww (nB + i) z * f z) - x i * (∑ j ∈ range nB, COL i j * x j + DG i * x i)) =
      (2 * ∑ i ∈ range nB, y i * So (fn (nB + i)) f + (qf nB (fun i j => HF i (tf j)) y y + qf nB RG y y / de + qf nB MX y y))
      + ∑ k ∈ range na, y (nB + (nB + k)) * y (nB + (nB + k)) + ∑ k ∈ range nc, cm k * IB (bL (leaf k)) (bU (leaf k)) f ^ 2 := by
    rw [nv, sum_range_add, sum_range_add]; congr 1; congr 1
    --> ⊢ ∑ x_1 ∈ range nB, (2 * (x x_1 * ∫ (z : Space), ww (nB + x_1) z * f z) - x x_1 * (∑ j ∈ range nB, COL x_1 j * x j + DG x_1 * x x_1)) = …
    · simp only [qf, sum_div, mul_sum _ _ (2 : ℝ), ← sum_add_distrib]; refine sc fun i hi => ?_
      --> i : ℕ;  hi : i < nB
      --> ⊢ 2 * (x i * ∫ (z : Space), ww (nB + i) z * f z) - x i * (∑ j ∈ range nB, COL i j * x j + DG i * x i) = 2 * (y i * (So (fn (nB + i))) f) + ∑ x ∈ range nB, (y i * HF i (tf x) * y x + y i * RG i x * y x / de + y i * MX i x * y x)
      rw [v1 _ (by unfold ng; omega), x1 i hi, DG, if_pos hi, zero_mul, add_zero, sub_eq_add_neg, mul_sum, ← sum_neg_distrib]; congr 1
      --> ⊢ ∑ x_1 ∈ range nB, -(y i * (COL i x_1 * x x_1)) = …
      exact sc fun j hj => by rw [COL, if_pos hi, x1 j hj]; /-> j : ℕ;  hj : j < nB  ⊢ -(y i * ((-HF i (tf j) - RG i j / de - MX i j) * y j)) = y i * HF i (tf j) * y j + y i * RG i j * y j / de + y i * MX i j * y j -/ ring
    --> ⊢ ∑ x_1 ∈ range na, (2 * (x (nB + x_1) * ∫ (z : Space), ww (nB + (nB + x_1)) z * f z) - x (nB + x_1) * (∑ j ∈ range nB, COL (nB + x_1) j * x j + DG (nB + x_1) * x (nB + x_1))) = …
    · refine sc fun k hk => ?_
      --> k : ℕ;  hk : k < na
      --> ⊢ 2 * (x (nB + k) * ∫ (z : Space), ww (nB + (nB + k)) z * f z) - x (nB + k) * (∑ j ∈ range nB, COL (nB + k) j * x j + DG (nB + k) * x (nB + k)) = …
      rw [v1 _ (by unfold ng; omega), vf, x2 k hk, show ∑ j ∈ range nB, COL (nB + k) j * x j = -2 * ∑ q ∈ range nB, y q * SFn (nB + (nB + k)) (tf q) by
        rw [mul_sum]; /-> ⊢ ∑ j ∈ range nB, COL (nB + k) j * x j = ∑ i ∈ range nB, -2 * (y i * SFn (nB + (nB + k)) (tf i)) -/ exact sc fun j hj => by simp [COL, hk, x1 j hj]; /-> j : ℕ;  hj : j < nB  ⊢ 2 * SFn (nB + (nB + k)) (tf j) * y j = 2 * (y j * SFn (nB + (nB + k)) (tf j)) -/ ring]
      --> ⊢ 2 * (y (nB + (nB + k)) * (y (nB + (nB + k)) - ∑ q ∈ range nB, y q * SFn (nB + (nB + k)) (tf q))) - y (nB + (nB + k)) * (-2 * ∑ q ∈ range nB, y q * SFn (nB + (nB + k)) (tf q) + DG (nB + k) * y (nB + (nB + k))) = …
      simp [DG, hk]; /-> ⊢ … - y (nB + (nB + k)) * (-(2 * …) + y (nB + (nB + k))) = … -/ ring
    --> ⊢ ∑ x_1 ∈ range nc, (2 * (x (nB + na + x_1) * ∫ (z : Space), ww (nB + (nB + na + x_1)) z * f z) - x (nB + na + x_1) * (∑ j ∈ range nB, COL (nB + na + x_1) j * x j + DG (nB + na + x_1) * x (nB + na + x_1))) = …
    · refine sc fun k hk => ?_
      --> k : ℕ;  hk : k < nc
      --> ⊢ 2 * (x (nB + na + k) * ∫ (z : Space), ww (nB + (nB + na + k)) z * f z) - x (nB + na + k) * (∑ j ∈ range nB, COL (nB + na + k) j * x j + DG (nB + na + k) * x (nB + na + k)) = …
      have n1 : ¬ nB + na + k < nB := by omega
      have := F.2.2.2.2.2.2.2.2.1.1 k hk
      --> this : 0 < cm k
      rw [x3, show nB + (nB + na + k) = ng + k by unfold ng; omega]; simp [ww, ind_mul, ← IB_def, COL, DG, n1]; field_simp; /-> ⊢ (IB (bL (leaf k)) (bU (leaf k))) f ^ 2 * (2 - 1) = (IB (bL (leaf k)) (bU (leaf k))) f ^ 2 -/ ring
  have M : qf nB MX y y = ∑ p ∈ range nB, ∑ q ∈ range nB, MX p q * (y p * y q) := by
    exact sc fun _ _ => sc fun _ _ => by ring
  rw [sum_sub_distrib, ← mul_sum] at E
  --> E : (2 * ∑ i ∈ range nv, x i * ∫ (z : Space), ww (nB + i) z * f z) - ∑ x_1 ∈ range nv, x x_1 * (∑ j ∈ range nB, COL x_1 j * x j + DG x_1 * x x_1) = …
  simp only [OX, hy]; rw [rq φ, rq f] at a1; rw [u0] at c; /-> a1 : -th * Kin φ + u1 * (So φ) φ + (So U) ((ml φ) φ) = -th * Kin f + u1 * (So f) f + (So U) ((ml f) f) + 2 * (So (Rh b)) f + (So (Rh b)) b;  c : (u1 + kap + de) * (So f) f + (So U) ((ml f) f) - eta * Kin f ≤ …  ⊢ ∑ x ∈ range nB, ∑ x_1 ∈ range nB, MX x x_1 * (y x * y x_1) + ∑ x ∈ range na, y (nB + (nB + x)) * y (nB + (nB + x)) + (u1 * (So φ) φ + (So U) ((ml φ) φ)) ≤ th * Kin φ -/ linarith

end LB
end

noncomputable section
namespace LB
open Finset Function
open scoped BoundedContinuousFunction
open Numerics
open scoped TensorProduct
abbrev B2 := Space × Space →ᵇ ℝ
def tt : SF →ₗ[ℝ] SF →ₗ[ℝ] B2 := tp.compl₁₂ tb tb
lemma tt_eq (a b) : tp (tb a) (tb b) = tt a b := rfl
def sy : SF →ₗ[ℝ] SF →ₗ[ℝ] B2 := tt + tt.flip
lemma sy_eq (a b) : sy a b = tt a b + tt b a := rfl
def ga (D : RDM mu) : SF →ₗ[ℝ] SF →ₗ[ℝ] ℝ := D.γ.compl₁₂ tb tb
lemma ga_eq (D : RDM mu) (a b) : D.γ (tb a) (tb b) = ga D a b := rfl
lemma ga_comm (D a b) : ga D a b = ga D b a := D.γs _ _
abbrev T2 := SF ⊗[ℝ] SF
def tl : T2 →ₗ[ℝ] B2 := TensorProduct.lift tt
lemma tl_tmul (a b) : tl (a ⊗ₜ b) = tt a b := rfl
def ts : SF →ₗ[ℝ] SF →ₗ[ℝ] T2 := TensorProduct.mk ℝ SF SF + (TensorProduct.mk ℝ SF SF).flip
lemma ts_eq (a b) : ts a b = a ⊗ₜ b + b ⊗ₜ a := rfl
lemma tl_ts (a b) : tl (ts a b) = sy a b := by rw [ts_eq, map_add]; /-> ⊢ tl (a ⊗ₜ[ℝ] b) + tl (b ⊗ₜ[ℝ] a) = (sy a) b -/ rfl
def TB (A : SF →ₗ[ℝ] SF →ₗ[ℝ] ℝ) : T2 →ₗ[ℝ] T2 →ₗ[ℝ] ℝ := LinearMap.BilinForm.tmul A So
lemma TB_tmul (A a b c d) : TB A (a ⊗ₜ b) (c ⊗ₜ d) = So b d * A a c := rfl
lemma TB_comm {A} (h : ∀ a b, A a b = A b a) (x y) : TB A x y = TB A y x := by
  obtain ⟨s, rfl⟩ := TensorProduct.exists_finset x; obtain ⟨t, rfl⟩ := TensorProduct.exists_finset y
  --> s t : Finset (SF × SF)
  --> ⊢ ((TB A) (∑ i ∈ s, i.1 ⊗ₜ[ℝ] i.2)) (∑ i ∈ t, i.1 ⊗ₜ[ℝ] i.2) = ((TB A) (∑ i ∈ t, i.1 ⊗ₜ[ℝ] i.2)) (∑ i ∈ s, i.1 ⊗ₜ[ℝ] i.2)
  simp only [map_sum, LinearMap.sum_apply, TB_tmul]; rw [sum_comm]
  --> ⊢ ∑ y ∈ s, ∑ x ∈ t, (So y.2) x.2 * (A y.1) x.1 = ∑ x ∈ s, ∑ d ∈ t, (So d.2) x.2 * (A d.1) x.1
  exact sum_congr rfl fun _ _ => sum_congr rfl fun _ _ => by rw [h, So_comm]
lemma T2_pos (B : T2 →ₗ[ℝ] T2 →ₗ[ℝ] ℝ) (h : PK fun a b : SF × SF => B (a.1 ⊗ₜ a.2) (b.1 ⊗ₜ b.2)) (x) : 0 ≤ B x x := by
  obtain ⟨s, rfl⟩ := TensorProduct.exists_finset x
  --> s : Finset (SF × SF)  ⊢ 0 ≤ (B (∑ i ∈ s, i.1 ⊗ₜ[ℝ] i.2)) (∑ i ∈ s, i.1 ⊗ₜ[ℝ] i.2)
  rw [map_sum B, LinearMap.sum_apply]; /-> ⊢ 0 ≤ ∑ d ∈ s, (B (d.1 ⊗ₜ[ℝ] d.2)) (∑ i ∈ s, i.1 ⊗ₜ[ℝ] i.2) -/ simpa only [map_sum, one_mul, mul_one, id] using h _ s id fun _ => 1
lemma TB_pos (D : RDM mu) (x) : 0 ≤ TB (ga D) x x := by
  obtain ⟨s, rfl⟩ := TensorProduct.exists_finset x
  --> s : Finset (SF × SF)  ⊢ 0 ≤ ((TB (ga D)) (∑ i ∈ s, i.1 ⊗ₜ[ℝ] i.2)) (∑ i ∈ s, i.1 ⊗ₜ[ℝ] i.2)
  rw [map_sum (TB _), LinearMap.sum_apply]; simp only [map_sum, TB_tmul]
  --> ⊢ 0 ≤ ∑ d ∈ s, ∑ x ∈ s, (So d.2) x.2 * ((ga D) d.1) x.1
  exact ((PK.bil So So_nn).comp Prod.snd).pair ((PK.bil (ga D) fun _ => D.γp _).comp Prod.fst) (fun _ _ => ga_comm _ _ _) s
lemma ov_tl (x) : ov (mu.prod mu) (tl x) (tl x) = TB So x x := by
  obtain ⟨s, rfl⟩ := TensorProduct.exists_finset x
  --> s : Finset (SF × SF)
  --> ⊢ ((ov (mu.prod mu)) (tl (∑ i ∈ s, i.1 ⊗ₜ[ℝ] i.2))) (tl (∑ i ∈ s, i.1 ⊗ₜ[ℝ] i.2)) = ((TB So) (∑ i ∈ s, i.1 ⊗ₜ[ℝ] i.2)) (∑ i ∈ s, i.1 ⊗ₜ[ℝ] i.2)
  simp only [map_sum, LinearMap.sum_apply, TB_tmul, tl_tmul, ← tt_eq, ov_tp, ov_tb, mul_comm]
lemma Q_T2 (D : RDM mu) (x : T2) (h : TensorProduct.comm ℝ SF SF x = x) : 0 ≤ 2 * TB So x x - 2 * TB (ga D) x x + D.Γ (tl x) (tl x) := by
  obtain ⟨c, h1, h2⟩ : ∃ c : T2 →ₗ[ℝ] T2, c x = x ∧ ∀ a b, c (a ⊗ₜ b) = b ⊗ₜ a := ⟨(TensorProduct.comm ℝ SF SF).toLinearMap, h, fun _ _ => rfl⟩
  suffices 0 ≤ 4 * TB So x x - 2 * TB So x (c x) - 2 * TB (ga D) (c x) (c x) - 2 * TB (ga D) x x + TB (ga D) x (c x) + TB (ga D) (c x) x + D.Γ (tl x) (tl x) by
    --> this : 0 ≤ 4 * ((TB So) x) x - 2 * ((TB So) x) (c x) - 2 * ((TB (ga D)) (c x)) (c x) - 2 * ((TB (ga D)) x) x + ((TB (ga D)) x) (c x) + ((TB (ga D)) (c x)) x + (D.Γ (tl x)) (tl x)
    rw [h1] at this; /-> this : 0 ≤ 4 * ((TB So) x) x - 2 * ((TB So) x) x - 2 * ((TB (ga D)) x) x - 2 * ((TB (ga D)) x) x + ((TB (ga D)) x) x + ((TB (ga D)) x) x + (D.Γ (tl x)) (tl x) -/ linarith
  obtain ⟨s, rfl⟩ := TensorProduct.exists_finset x
  --> s : Finset (SF × SF)
  --> h : (TensorProduct.comm ℝ SF SF) (∑ i ∈ s, i.1 ⊗ₜ[ℝ] i.2) = ∑ i ∈ s, i.1 ⊗ₜ[ℝ] i.2
  --> h1 : c (∑ i ∈ s, i.1 ⊗ₜ[ℝ] i.2) = ∑ i ∈ s, i.1 ⊗ₜ[ℝ] i.2  ⊢ (long)
  refine (D.Q _ s (fun p => (tb p.1, tb p.2)) fun _ => 1).trans_eq ?_
  simp only [map_sum, LinearMap.sum_apply, h2, TB_tmul, tl_tmul, mul_sum, ← sum_sub_distrib, ← sum_add_distrib, ov_tb, ga_eq, tt_eq]
  rw [sum_comm]; exact sum_congr rfl fun _ _ => sum_congr rfl fun _ _ => by ring

lemma pair_ineq (D : RDM mu) (ρ1 : D.ρ 1 = 132) (n : ℕ) (α β β' : ℕ → SF) (σ v : SF) (E : T2) {κ l : ℝ} (k0 : 0 < κ) (l0 : 0 < l)
    (hv : ∀ A, TB A (∑ k ∈ range n, ts (α k) (β' k)) (σ ⊗ₜ σ) = A v σ)
    (h : 4 * (∑ k ∈ range n, So (β k) (β k)) / l + 4 * (∑ k ∈ range n, So (β' k) (β' k)) / κ < 2) :
    2 * κ * So σ σ * ga D σ σ - (l + κ + 10000000 * TB So E E) * D.Γ (tt σ σ) (tt σ σ) - 2 * ∑ k ∈ range n, ga D (α k) (α k)
      - (2 * κ * So σ σ ^ 2 + 2 * TB So (∑ k ∈ range n, ts (α k) (β' k)) (∑ k ∈ range n, ts (α k) (β' k)) / κ
        + (1000000 * So v v * 2 + 2 * So σ σ / 1000000) + 132 / 10000000)
      ≤ 2 * D.Γ (tl (∑ k ∈ range n, ts (α k) (β k) + ∑ k ∈ range n, ts (α k) (β' k) + E)) (tt σ σ) := by
  have R : ∀ β : ℕ → SF, D.Γ (tl (∑ k ∈ range n, ts (α k) (β k))) (tl (∑ k ∈ range n, ts (α k) (β k))) ≤
      4 * (∑ k ∈ range n, So (β k) (β k)) * ∑ k ∈ range n, ga D (α k) (α k) := fun β => by
    --> h : (4 * ∑ k ∈ range n, (So (β✝ k)) (β✝ k)) / l + (4 * ∑ k ∈ range n, (So (β' k)) (β' k)) / κ < 2
    --> ⊢ (D.Γ (tl (∑ k ∈ range n, (ts (α k)) (β k)))) (tl (∑ k ∈ range n, (ts (α k)) (β k))) ≤ (4 * ∑ k ∈ range n, (So (β k)) (β k)) * ∑ k ∈ range n, ((ga D) (α k)) (α k)
    refine le_trans (le_of_eq ?_) (D.RR (range n) (fun k => tb (α k)) fun k => tb (β k))
    --> ⊢ … = ∑ k ∈ range n, ∑ l ∈ range n, (D.Γ ((tp (tb (α k))) (tb (β k)) + (tp (tb (β k))) (tb (α k)))) ((tp (tb (α l))) (tb (β l)) + (tp (tb (β l))) (tb (α l)))
    rw [map_sum tl, map_sum D.Γ, LinearMap.sum_apply]; /-> ⊢ ∑ d ∈ range n, (D.Γ (tl ((ts (α d)) (β d)))) (∑ x ∈ range n, tl ((ts (α x)) (β x))) = … -/ simp only [map_sum, tl_ts, sy_eq, tt_eq]
  have R1 := R β; have R2 := R β'
  --> R1 : (D.Γ (tl (∑ k ∈ range n, (ts (α k)) (β k)))) (tl (∑ k ∈ range n, (ts (α k)) (β k))) ≤ (4 * ∑ k ∈ range n, (So (β k)) (β k)) * ∑ k ∈ range n, ((ga D) (α k)) (α k)
  --> R2 : (D.Γ (tl (∑ k ∈ range n, (ts (α k)) (β' k)))) (tl (∑ k ∈ range n, (ts (α k)) (β' k))) ≤ (4 * ∑ k ∈ range n, (So (β' k)) (β' k)) * ∑ k ∈ range n, ((ga D) (α k)) (α k)
  have g0 : 0 ≤ ∑ k ∈ range n, ga D (α k) (α k) := sum_nonneg fun _ _ => D.γp _
  have c : TensorProduct.comm ℝ SF SF (∑ k ∈ range n, ts (α k) (β' k)) = ∑ k ∈ range n, ts (α k) (β' k) := by
    rw [map_sum]; /-> ⊢ ∑ x ∈ range n, (TensorProduct.comm ℝ SF SF) ((ts (α x)) (β' x)) = ∑ k ∈ range n, (ts (α k)) (β' k) -/ exact sc fun _ _ => by rw [ts_eq, map_add, add_comm]; /-> x✝ : x✝¹ < n  ⊢ (TensorProduct.comm ℝ SF SF) (β' x✝¹ ⊗ₜ[ℝ] α x✝¹) + (TensorProduct.comm ℝ SF SF) (α x✝¹ ⊗ₜ[ℝ] β' x✝¹) = α x✝¹ ⊗ₜ[ℝ] β' x✝¹ + β' x✝¹ ⊗ₜ[ℝ] α x✝¹ -/ rfl
  clear R
  generalize ∑ k ∈ range n, ts (α k) (β k) = r1 at *; generalize ∑ k ∈ range n, ts (α k) (β' k) = r2 at *
  --> r1 : T2
  --> R1 : (D.Γ (tl r1)) (tl r1) ≤ (4 * ∑ k ∈ range n, (So (β k)) (β k)) * ∑ k ∈ range n, ((ga D) (α k)) (α k)
  --> r2 : T2;  hv : ∀ (A : SF →ₗ[ℝ] SF →ₗ[ℝ] ℝ), ((TB A) r2) (σ ⊗ₜ[ℝ] σ) = (A v) σ
  --> R2 : (D.Γ (tl r2)) (tl r2) ≤ (4 * ∑ k ∈ range n, (So (β' k)) (β' k)) * ∑ k ∈ range n, ((ga D) (α k)) (α k)
  --> c : (TensorProduct.comm ℝ SF SF) r2 = r2
  --> ⊢ … - (2 * κ * (So σ) σ ^ 2 + 2 * ((TB So) r2) r2 / κ + … + 132 / 10000000) ≤ 2 * (D.Γ (tl (r1 + r2 + E))) ((tt σ) σ)
  generalize ∑ k ∈ range n, ga D (α k) (α k) = g at *
  --> g : ℝ;  g0 : 0 ≤ g;  R1 : (D.Γ (tl r1)) (tl r1) ≤ (4 * ∑ k ∈ range n, (So (β k)) (β k)) * g
  --> R2 : (D.Γ (tl r2)) (tl r2) ≤ (4 * ∑ k ∈ range n, (So (β' k)) (β' k)) * g  ⊢ … - 2 * g - … ≤ …
  have q := Q_T2 D (r2 + κ • σ ⊗ₜ σ) (by rw [map_add, map_smul, c]; /-> ⊢ r2 + κ • (TensorProduct.comm ℝ SF SF) (σ ⊗ₜ[ℝ] σ) = r2 + κ • σ ⊗ₜ[ℝ] σ -/ rfl)
  --> q : 0 ≤ 2 * ((TB So) (r2 + κ • σ ⊗ₜ[ℝ] σ)) (r2 + κ • σ ⊗ₜ[ℝ] σ) - 2 * ((TB (ga D)) (r2 + κ • σ ⊗ₜ[ℝ] σ)) (r2 + κ • σ ⊗ₜ[ℝ] σ) + (D.Γ (tl (r2 + κ • σ ⊗ₜ[ℝ] σ))) (tl (r2 + κ • σ ⊗ₜ[ℝ] σ))
  simp only [map_add, map_smul, LinearMap.add_apply, LinearMap.smul_apply, smul_eq_mul, TB_comm So_comm (σ ⊗ₜ σ) r2, TB_comm (ga_comm D) (σ ⊗ₜ σ) r2,
    hv, TB_tmul, tl_tmul, D.Γs (tt σ σ) (tl r2)] at q ⊢
  --> q : 0 ≤ 2 * (((TB So) r2) r2 + κ * (So v) σ + κ * ((So v) σ + κ * ((So σ) σ * (So σ) σ))) - 2 * (((TB (ga D)) r2) r2 + κ * ((ga D) v) σ + κ * (((ga D) v) σ + κ * ((So σ) σ * ((ga D) σ) σ))) + ((D.Γ (tl r2)) (tl r2) + κ * (D.Γ (tl r2)) ((tt σ) σ) + κ * ((D.Γ (tl r2)) ((tt σ) σ) + κ * (D.Γ ((tt σ) σ)) ((tt σ) σ)))
  --> ⊢ … ≤ 2 * ((D.Γ (tl r1)) ((tt σ) σ) + (D.Γ (tl r2)) ((tt σ) σ) + (D.Γ (tl E)) ((tt σ) σ))
  have a1 : -(l * D.Γ (tt σ σ) (tt σ σ)) - 2 * D.Γ (tl r1) (tt σ σ) ≤ 4 * (∑ k ∈ range n, So (β k) (β k)) / l * g := by
    have := (PK.bil D.Γ D.Γp).two (tl r1) (tt σ σ) 1 l
    --> this : 0 ≤ 1 * 1 * (D.Γ (tl r1)) (tl r1) + 1 * l * ((D.Γ (tl r1)) ((tt σ) σ) + (D.Γ ((tt σ) σ)) (tl r1)) + l * l * (D.Γ ((tt σ) σ)) ((tt σ) σ)
    rw [D.Γs (tt σ σ) (tl r1)] at this; rw [div_mul_eq_mul_div, le_div_iff₀ l0]; /-> this : 0 ≤ 1 * 1 * (D.Γ (tl r1)) (tl r1) + 1 * l * ((D.Γ (tl r1)) ((tt σ) σ) + (D.Γ (tl r1)) ((tt σ) σ)) + l * l * (D.Γ ((tt σ) σ)) ((tt σ) σ)  ⊢ (-(l * (D.Γ ((tt σ) σ)) ((tt σ) σ)) - 2 * (D.Γ (tl r1)) ((tt σ) σ)) * l ≤ … * g -/ linarith
  have a2 : 2 * κ * So σ σ * ga D σ σ - 2 * κ * So σ σ ^ 2 - 4 * (So v σ - ga D v σ) - κ * D.Γ (tt σ σ) (tt σ σ) - 2 * D.Γ (tl r2) (tt σ σ)
      ≤ 2 * TB So r2 r2 / κ + 4 * (∑ k ∈ range n, So (β' k) (β' k)) / κ * g := by
    rw [div_mul_eq_mul_div, ← add_div, le_div_iff₀ k0]; /-> ⊢ (… - 2 * (D.Γ (tl r2)) ((tt σ) σ)) * κ ≤ 2 * ((TB So) r2) r2 + … * g -/ linarith [TB_pos D r2]
  have a3 : 4 * (So v σ - ga D v σ) ≤ 1000000 * So v v * 2 + 2 * So σ σ / 1000000 := by
    have a := D.γp (tb ((1000000 : ℝ) • v + σ)); have b := D.γq (tb ((1000000 : ℝ) • v - σ))
    --> a : 0 ≤ (D.γ (tb (1000000 • v + σ))) (tb (1000000 • v + σ))
    --> b : (D.γ (tb (1000000 • v - σ))) (tb (1000000 • v - σ)) ≤ 2 * ((ov mu) (tb (1000000 • v - σ))) (tb (1000000 • v - σ))
    simp only [ga_eq, ov_tb] at a b
    --> a : 0 ≤ ((ga D) (1000000 • v + σ)) (1000000 • v + σ)
    --> b : ((ga D) (1000000 • v - σ)) (1000000 • v - σ) ≤ 2 * (So (1000000 • v - σ)) (1000000 • v - σ)
    simp only [map_add, map_sub, map_smul, LinearMap.add_apply, LinearMap.sub_apply, LinearMap.smul_apply, smul_eq_mul, So_comm σ v, ga_comm D σ v] at a b
    --> a : 0 ≤ 1000000 * (1000000 * ((ga D) v) v + ((ga D) v) σ) + (1000000 * ((ga D) v) σ + ((ga D) σ) σ)
    --> b : 1000000 * (1000000 * ((ga D) v) v - ((ga D) v) σ) - (1000000 * ((ga D) v) σ - ((ga D) σ) σ) ≤ 2 * (1000000 * (1000000 * (So v) v - (So v) σ) - (1000000 * (So v) σ - (So σ) σ))
    linarith
  have a4 := D.bes 1 1 (by simp) (by simp) Unit univ (fun _ => tl E) fun _ => (-10000000 : ℝ) • tt σ σ
  --> a4 : 2 * ∑ k, (D.Γ (tl E)) (-10000000 • (tt σ) σ) - ∑ k, ∑ l, ((ov (mu.prod mu)) (1 * tl E)) (tl E) * (D.Γ (-10000000 • (tt σ) σ)) (-10000000 • (tt σ) σ) ≤ D.ρ 1
  simp only [Fintype.sum_unique, one_mul, ov_tl, ρ1, map_smul, LinearMap.smul_apply, smul_eq_mul] at a4
  --> a4 : 2 * (-10000000 * (D.Γ (tl E)) ((tt σ) σ)) - ((TB So) E) E * (-10000000 * (-10000000 * (D.Γ ((tt σ) σ)) ((tt σ) σ))) ≤ 132
  linarith [mul_le_mul_of_nonneg_right h.le g0]

def lv (j : ℕ) (c : ℕ → ℝ) : SF := ∑ a ∈ range (LN j), c a • bas (LI j a)
def D2 (j : ℕ) : (ℕ → ℕ → ℝ) →ₗ[ℝ] T2 where
  toFun M := ∑ a ∈ range (LN j), ∑ b ∈ range (LN j), M a b • ts (bas (LI j a)) (bas (LI j b))
  map_add' _ _ := by simp only [Pi.add_apply, add_smul, sum_add_distrib]
  map_smul' _ _ := by simp only [Pi.smul_apply, smul_sum, smul_smul, smul_eq_mul, RingHom.id_apply]
lemma D2_def (j M) : D2 j M = ∑ a ∈ range (LN j), ∑ b ∈ range (LN j), M a b • ts (bas (LI j a)) (bas (LI j b)) := rfl
lemma ts_lv (j x y) : ts (lv j x) (lv j y) = D2 j fun a b => x a * y b := by
  rw [lv, lv, map_sum ts, LinearMap.sum_apply]; /-> ⊢ ∑ d ∈ range (LN j), (ts (x d • bas (LI j d))) (∑ a ∈ range (LN j), y a • bas (LI j a)) = (D2 j) fun a b => x a * y b -/ simp only [map_sum, map_smul, LinearMap.smul_apply, smul_smul, D2_def, mul_comm]
lemma D2_L (L : T2 →ₗ[ℝ] ℝ) (j M) : L (D2 j M) = ∑ a ∈ range (LN j), ∑ b ∈ range (LN j), (M a b + M b a) * L (bas (LI j a) ⊗ₜ bas (LI j b)) := by
  simp only [D2_def, map_sum, map_smul, ts_eq, map_add, smul_eq_mul, mul_add, add_mul, sum_add_distrib]; congr 1; /-> ⊢ ∑ x ∈ range (LN j), ∑ x_1 ∈ range (LN j), M x x_1 * L (bas (LI j x_1) ⊗ₜ[ℝ] bas (LI j x)) = ∑ x ∈ range (LN j), ∑ x_1 ∈ range (LN j), M x_1 x * L (bas (LI j x) ⊗ₜ[ℝ] bas (LI j x_1)) -/ exact sum_comm
lemma MN_eq (e j) : MN e j = TB So (D2 j (MM e j)) (D2 j (MM e j)) := by
  unfold MN; generalize MM e j = M
  --> M : ℕ → ℕ → ℝ
  --> ⊢ 2 * ∑ a ∈ range (LN j), ∑ d ∈ range (LN j), (∑ b ∈ range (LN j), M a b * SL j b d) * ∑ c ∈ range (LN j), SL j a c * (M c d + M d c) = ((TB So) ((D2 j) M)) ((D2 j) M)
  have k : ∀ x y, TB So (ts x y) (D2 j M) = 2 * ∑ d ∈ range (LN j), So y (bas (LI j d)) * ∑ c ∈ range (LN j), So x (bas (LI j c)) * (M c d + M d c) := fun x y => by
    --> x y : SF
    --> ⊢ ((TB So) ((ts x) y)) ((D2 j) M) = 2 * ∑ d ∈ range (LN j), (So y) (bas (LI j d)) * ∑ c ∈ range (LN j), (So x) (bas (LI j c)) * (M c d + M d c)
    rw [ts_eq, map_add, LinearMap.add_apply, D2_L, D2_L, sum_comm, two_mul]; simp only [mul_sum, TB_tmul]
    congr 1 <;> exact sc fun _ _ => sc fun _ _ => by ring
  nth_rw 1 [D2_def]; simp only [map_sum, map_smul, LinearMap.sum_apply, LinearMap.smul_apply, smul_eq_mul, k, Numerics.SL, SB_eq]
  --> ⊢ 2 * ∑ x ∈ range (LN j), ∑ x_1 ∈ range (LN j), (∑ x_2 ∈ range (LN j), M x x_2 * (So (bas (LI j x_2))) (bas (LI j x_1))) * ∑ x_2 ∈ range (LN j), (So (bas (LI j x))) (bas (LI j x_2)) * (M x_2 x_1 + M x_1 x_2) = ∑ x ∈ range (LN j), ∑ x_1 ∈ range (LN j), M x x_1 * (2 * ∑ d ∈ range (LN j), (So (bas (LI j x_1))) (bas (LI j d)) * ∑ c ∈ range (LN j), (So (bas (LI j x))) (bas (LI j c)) * (M c d + M d c))
  rw [mul_sum]; refine sc fun a _ => ?_
  --> a : ℕ;  x✝ : a < LN j
  --> ⊢ 2 * ∑ x ∈ range (LN j), (∑ x_1 ∈ range (LN j), M a x_1 * (So (bas (LI j x_1))) (bas (LI j x))) * ∑ x_1 ∈ range (LN j), (So (bas (LI j a))) (bas (LI j x_1)) * (M x_1 x + M x x_1) = ∑ x ∈ range (LN j), M a x * (2 * ∑ d ∈ range (LN j), (So (bas (LI j x))) (bas (LI j d)) * ∑ c ∈ range (LN j), (So (bas (LI j a))) (bas (LI j c)) * (M c d + M d c))
  simp only [sum_mul]; rw [sum_comm]; simp only [mul_sum]; /-> ⊢ ∑ x ∈ range (LN j), ∑ x_1 ∈ range (LN j), ∑ i ∈ range (LN j), 2 * (M a x * (So (bas (LI j x))) (bas (LI j x_1)) * ((So (bas (LI j a))) (bas (LI j i)) * (M i x_1 + M x_1 i))) = ∑ x ∈ range (LN j), ∑ x_1 ∈ range (LN j), ∑ i ∈ range (LN j), M a x * (2 * ((So (bas (LI j x))) (bas (LI j x_1)) * ((So (bas (LI j a))) (bas (LI j i)) * (M i x_1 + M x_1 i)))) -/ exact sc fun _ _ => sc fun _ _ => sc fun _ _ => by ring
lemma fn_orb (F : Facts) {p} (h : p < no) : fn p = ∑ a ∈ range no, FC p a • bas a := by
  rw [fn, F.2.2.2.2.2.2.2.2.2.1.2.2.1 p h]; /-> ⊢ ∑ a ∈ range no, FC p a • bas (LI (FS p) a) = ∑ a ∈ range no, FC p a • bas a -/ exact sc fun a ha => by rw [LI, if_pos ha]
lemma fn_lv (F : Facts) {j p} (hj : j < 6) (h : p < no) : fn p = lv j (XE p) := by
  rw [fn_orb F h, ← sum_lt (F.2.2.2.2.2.2.2.2.2.1.2.2.2 j hj).1]; /-> ⊢ (∑ i ∈ range (LN j), if i < no then FC p i • bas i else 0) = lv j (XE p) -/ exact sc fun a _ => by unfold XE LI; /-> a : ℕ;  x✝ : a < LN j  ⊢ (if a < no then FC p a • bas a else 0) = (if a < no then FC p a else 0) • bas (if a < no then a else a + LO j) -/ split_ifs <;> simp
lemma pa_lt (F : Facts) {k} (h : k < nm) : pa k < no := (F.2.2.2.2.2.2.2.2.2.2.1.2.2.1 k h).1
lemma pb_lt (F : Facts) {k} (h : k < nm) : pb k < no := (F.2.2.2.2.2.2.2.2.2.2.1.2.2.1 k h).2.1.trans_lt (pa_lt F h)

def uu (j : ℕ) : B2 := ∑ t ∈ range (un j), uc j t • sy (bas (LI j (ua j t))) (bas (LI j (ub j t)))
def Zs (e k : ℕ) : B2 := tt (fn (pa k)) (fn (pb k)) + sg e • tt (fn (pb k)) (fn (pa k))
lemma Zs0 (k) : Zs 0 k = sy (fn (pa k)) (fn (pb k)) := by simp [Zs, sg, sy_eq]

theorem site (F : Facts) (D : RDM mu) (ρ1 : D.ρ 1 = 132) {j} (hj : j < 6) :
    ∑ l ∈ range nm, aa j l * D.Γ (Zs 0 j) (Zs 0 l) - LAM j / 4 * D.Γ (Zs 0 j) (Zs 0 j) + 2 * (ka j * SFn j j * ga D (fn j) (fn j))
      - 2 * ∑ k ∈ range (AN j), ga D (fn (AO j + k)) (fn (AO j + k)) - CST j ≤ D.Γ (uu j) (Zs 0 j) := by
  obtain ⟨k0, l0, h, hu⟩ := F.2.2.2.2.2.2.2.2.2.2.2.1 j hj
  --> k0 : 0 < ka j;  l0 : 0 < la j;  h : 4 * NBe j / la j + 4 * NQ j / ka j < 2
  --> hu : ∀ t < un j, ua j t < LN j ∧ ub j t < LN j
  have r : ∀ b : ℕ → ℕ → ℝ, ∑ k ∈ range (AN j), ts (fn (AO j + k)) (lv j (b k)) = D2 j (∑ k ∈ range (AN j), fun x y => FC (AO j + k) x * b k y) := fun b => by
    --> b : ℕ → ℕ → ℝ
    --> ⊢ ∑ k ∈ range (AN j), (ts (fn (AO j + k))) (lv j (b k)) = (D2 j) (∑ k ∈ range (AN j), fun x y => FC (AO j + k) x * b k y)
    rw [map_sum]; refine sc fun k hk => ?_
    --> k : ℕ;  hk : k < AN j
    --> ⊢ (ts (fn (AO j + k))) (lv j (b k)) = (D2 j) fun x y => FC (AO j + k) x * b k y
    have := (F.2.2.2.2.2.2.2.2.2.1.2.2.2 j hj).2 k hk
    --> this : FS (AO j + k) = j ∧ FL (AO j + k) = LN j
    rw [← ts_lv, fn, this.1, this.2]; /-> ⊢ (ts (∑ a ∈ range (LN j), FC (AO j + k) a • bas (LI j a))) (lv j (b k)) = (ts (lv j (FC (AO j + k)))) (lv j (b k)) -/ rfl
  have r2 : ∑ k ∈ range (AN j), ts (fn (AO j + k)) (lv j (bq j k)) = D2 j (MM 0 j) := by rw [r]; congr 1; ext a b; /-> a b : ℕ  ⊢ (∑ k ∈ range (AN j), fun x y => FC (AO j + k) x * bq j k y) a b = MM 0 j a b -/ simp [MM, MQ]
  have nn : ∀ c, So (lv j c) (lv j c) = ∑ a ∈ range (LN j), c a * ∑ b ∈ range (LN j), c b * Numerics.SL j a b := fun c => by
    --> c : ℕ → ℝ  ⊢ (So (lv j c)) (lv j c) = ∑ a ∈ range (LN j), c a * ∑ b ∈ range (LN j), c b * SL j a b
    rw [lv, sumLR]; /-> ⊢ ∑ i ∈ range (LN j), c i * ∑ j_1 ∈ range (LN j), c j_1 * (So (bas (LI j i))) (bas (LI j j_1)) = … -/ simp only [Numerics.SL, SB_eq]
  have P := pair_ineq D ρ1 (AN j) (fun k => fn (AO j + k)) (fun k => lv j (be j k)) (fun k => lv j (bq j k)) (fn j) (lv j (VV j)) (D2 j (MM 1 j)) k0 l0
    (fun A => by
      --> A : SF →ₗ[ℝ] SF →ₗ[ℝ] ℝ
      --> ⊢ ((TB A) (∑ k ∈ range (AN j), (ts (fn (AO j + k))) (lv j (bq j k)))) (fn j ⊗ₜ[ℝ] fn j) = (A (lv j (VV j))) (fn j)
      rw [r2, ← LinearMap.flip_apply (f := TB A), D2_L, lv, sumL]; refine sc fun a _ => ?_
      --> a : ℕ;  x✝ : a < LN j
      --> ⊢ ∑ b ∈ range (LN j), (MM 0 j a b + MM 0 j b a) * ((TB A).flip (fn j ⊗ₜ[ℝ] fn j)) (bas (LI j a) ⊗ₜ[ℝ] bas (LI j b)) = VV j a * (A (bas (LI j a))) (fn j)
      rw [VV, sum_mul]; /-> ⊢ … = ∑ i ∈ range (LN j), (MQ j a i + MQ j i a) * S1 j (LI j i) * (A (bas (LI j a))) (fn j) -/ exact sc fun b _ => by simp only [LinearMap.flip_apply, TB_tmul, S1_eq, So_comm (fn j), MM, if_true, mul_assoc])
    (by simp only [nn]; /-> ⊢ (4 * ∑ x ∈ range (AN j), ∑ a ∈ range (LN j), be j x a * ∑ b ∈ range (LN j), be j x b * SL j a b) / la j + (4 * ∑ x ∈ range (AN j), ∑ a ∈ range (LN j), bq j x a * ∑ b ∈ range (LN j), bq j x b * SL j a b) / ka j < 2 -/ exact h)
  have a : ∑ k ∈ range nm, aa j k • ts (fn (pa k)) (fn (pb k)) = D2 j (∑ k ∈ range nm, aa j k • fun x y => XE (pa k) x * XE (pb k) y) := by
    rw [map_sum]; /-> ⊢ … = ∑ x ∈ range nm, (D2 j) (aa j x • fun x_1 y => XE (pa x) x_1 * XE (pb x) y) -/ exact sc fun k hk => by rw [map_smul, fn_lv F hj (pa_lt F hk), fn_lv F hj (pb_lt F hk), ts_lv]
  have u : ∑ t ∈ range (un j), uc j t • ts (bas (LI j (ua j t))) (bas (LI j (ub j t))) = D2 j (∑ t ∈ range (un j), fun a b => if a = ua j t ∧ b = ub j t then uc j t else 0) := by
    rw [map_sum]; /-> ⊢ … = ∑ x ∈ range (un j), (D2 j) fun a b => if a = ua j x ∧ b = ub j x then uc j x else 0 -/ exact sc fun t ht => by simp [D2_def, ite_and, hu t ht]
  have e : ∑ k ∈ range (AN j), ts (fn (AO j + k)) (lv j (be j k)) + ∑ k ∈ range (AN j), ts (fn (AO j + k)) (lv j (bq j k)) + D2 j (MM 1 j)
      = ∑ t ∈ range (un j), uc j t • ts (bas (LI j (ua j t))) (bas (LI j (ub j t))) - ∑ k ∈ range nm, aa j k • ts (fn (pa k)) (fn (pb k)) := by
    rw [r, r, a, u, ← map_add, ← map_add, ← map_sub]; congr 1; ext a b; simp [MM, MQ, mul_assoc]; /-> a b : ℕ  ⊢ (long) -/ ring
  rw [e, r2, ← MN_eq, ← MN_eq, nn, ← SF_eq, ← NV, ← CST, ← LAM, map_sub, map_sum tl, map_sum tl] at P
  --> P : 2 * ka j * SFn j j * ((ga D) (fn j)) (fn j) - LAM j * (D.Γ ((tt (fn j)) (fn j))) ((tt (fn j)) (fn j)) - 2 * ∑ k ∈ range (AN j), ((ga D) (fn (AO j + k))) (fn (AO j + k)) - CST j ≤ 2 * (D.Γ (∑ x ∈ range (un j), tl (uc j x • (ts (bas (LI j (ua j x)))) (bas (LI j (ub j x)))) - ∑ x ∈ range nm, tl (aa j x • (ts (fn (pa x))) (fn (pb x))))) ((tt (fn j)) (fn j))
  simp only [map_smul tl, tl_ts, ← Zs0] at P
  --> P : … ≤ 2 * (D.Γ (∑ x ∈ range (un j), uc j x • (sy (bas (LI j (ua j x)))) (bas (LI j (ub j x))) - ∑ x ∈ range nm, aa j x • Zs 0 x)) ((tt (fn j)) (fn j))
  rw [← uu, map_sub, LinearMap.sub_apply, sumL] at P
  --> P : … ≤ 2 * ((D.Γ (uu j)) ((tt (fn j)) (fn j)) - ∑ i ∈ range nm, aa j i * (D.Γ (Zs 0 i)) ((tt (fn j)) (fn j)))
  have z : Zs 0 j = (2 : ℝ) • tt (fn j) (fn j) := by rw [Zs0, (F.2.2.2.2.2.2.2.2.2.2.1.2.1 j hj).1, (F.2.2.2.2.2.2.2.2.2.2.1.2.1 j hj).2, two_smul]; /-> ⊢ (sy (fn j)) (fn j) = (tt (fn j)) (fn j) + (tt (fn j)) (fn j) -/ rfl
  simp only [D.Γs (Zs 0 j)]; rw [z]; simp only [map_smul, LinearMap.smul_apply, smul_eq_mul, mul_left_comm (aa j _), ← mul_sum]; /-> ⊢ 2 * ∑ i ∈ range nm, aa j i * (D.Γ (Zs 0 i)) ((tt (fn j)) (fn j)) - LAM j / 4 * (2 * (2 * (D.Γ ((tt (fn j)) (fn j))) ((tt (fn j)) (fn j)))) + … - … - CST j ≤ 2 * (D.Γ (uu j)) ((tt (fn j)) (fn j)) -/ linarith

def Kb : SF →ₗ[ℝ] SF →ₗ[ℝ] ℝ := g0 2 • (LinearMap.mul ℝ ℝ).compl₁₂ It It + ∑ k ∈ range (gn 2), gc 2 k • HtB (gv_pos 2 k)
lemma Kb_def (f g) : Kb f g = g0 2 * (It f * It g) + ∑ k ∈ range (gn 2), gc 2 k * HtB (gv_pos 2 k) f g := by simp [Kb]
lemma Kb_comm (f g) : Kb f g = Kb g f := by simp only [Kb_def, HtB_apply, Ht_comm _ f, mul_comm (It f)]
def RR (r : B2) : B2 →ₗ[ℝ] B2 →ₗ[ℝ] ℝ := (ov (mu.prod mu)).comp (LinearMap.mulLeft ℝ r)
lemma RR_def (r x y) : ov (mu.prod mu) (r * x) y = RR r x y := rfl
lemma RR_comm (r x y) : RR r x y = RR r y x := by simp only [← RR_def, ov_def, BoundedContinuousFunction.mul_apply, mul_right_comm]
lemma RR_tt {r : B2} (h : ∀ x, r x = rhf x) (a b c d) : RR r (tt a b) (tt c d) = Kb (ml a c) (ml b d) := by
  have H := (((HI.of (X := Space × Space) ((ml a c).integrable.mul_prod (ml b d).integrable)).mul (g0 2)).add
    (HI.sum (range (gn 2)) fun k => (HI.of (Ht_ible (gv_pos 2 k) (ml a c).integrable (ml b d).integrable)).mul (gc 2 k))).congr
    (g := fun p => rhf p * (ml a c p.1 * ml b d p.2)) (b := Kb (ml a c) (ml b d)) (fun p => by simp only [rhf, GS, NN_eq, add_mul, sum_mul, mul_assoc])
    (by rw [Kb_def, It_def, It_def, ← integral_prod_mul]; /-> ⊢ (g0 2 * ∫ (x : Space × Space), ((ml a) c) x.1 * ((ml b) d) x.2) + ∑ i ∈ range (gn 2), gc 2 i * ∫ (x : Space × Space), N3 (gv 2 i) (‖x.1 - x.2‖ ^ 2) * (((ml a) c) x.1 * ((ml b) d) x.2) = g0 2 * ∫ (z : Space × Space), ((ml a) c) z.1 * ((ml b) d) z.2 ∂volume.prod volume + ∑ k ∈ range (gn 2), gc 2 k * ((HtB ⋯) ((ml a) c)) ((ml b) d) -/ rfl)
  --> H : HI (fun p => rhf p * (((ml a) c) p.1 * ((ml b) d) p.2)) ((Kb ((ml a) c)) ((ml b) d))
  rw [← H.2, ← RR_def, ov_def]
  --> ⊢ ∫ (x : Space × Space), (r * (tt a) b) x * ((tt c) d) x ∂mu.prod mu = ∫ (x : Space × Space), (fun p => rhf p * (((ml a) c) p.1 * ((ml b) d) p.2)) x
  refine (integral_prod _ ((r * tt a b * tt c d).integrable _)).trans (Eq.trans ?_ (integral_prod _ H.1).symm)
  --> ⊢ ∫ (x : Space), ∫ (y : Space), (r * (tt a) b * (tt c) d) (x, y) ∂mu ∂mu = ∫ (x : Space) (y : Space), rhf (x, y) * (((ml a) c) (x, y).1 * ((ml b) d) (x, y).2)
  simp only [int_mu, ← integral_const_mul]; congr 1; ext x; congr 1; ext y
  --> x y : Space
  --> ⊢ wt x ^ 2 * (wt y ^ 2 * (r * (tt a) b * (tt c) d) (x, y)) = rhf (x, y) * (((ml a) c) x * ((ml b) d) y)
  have := wt_pos x; have := wt_pos y
  --> this✝ : 0 < wt x;  this : 0 < wt y
  simp only [BoundedContinuousFunction.mul_apply, h, ← tt_eq, tp_apply, tb_apply, ml_apply]; /-> ⊢ wt x ^ 2 * (wt y ^ 2 * (rhf (x, y) * (a x / wt x * (b y / wt y)) * (c x / wt x * (d y / wt y)))) = rhf (x, y) * (a x * c x * (b y * d y)) -/ field_simp

lemma ER_eq (a b c d) : ER a b c d = Kb (ml (bas a) (bas b)) (ml (bas c) (bas d)) := by
  have k : ∀ (L : SF →ₗ[ℝ] ℝ) a b, L (ml (bas a) (bas b)) = ∑ i ∈ range (bl a), ∑ j ∈ range (bl b), qc (bo a + i) (bo b + j) * L (G' (qv (bo a + i) (bo b + j)) (qx (bo a + i) (bo b + j))) := fun L a b => by
    --> L : SF →ₗ[ℝ] ℝ
    --> ⊢ L ((ml (bas a)) (bas b)) = ∑ i ∈ range (bl a), ∑ j ∈ range (bl b), qc (bo a + i) (bo b + j) * L (G' (qv (bo a + i) (bo b + j)) (qx (bo a + i) (bo b + j)))
    refine (sumLR (ml.compr₂ L) _ _ _ _ _ _).trans (sc fun i _ => ?_)
    --> i : ℕ;  x✝ : i < bl a
    --> ⊢ pc (bo a + i) * ∑ j ∈ range (bl b), pc (bo b + j) * ((ml.compr₂ L) (gp (bo a + i))) (gp (bo b + j)) = …
    rw [mul_sum]; /-> ⊢ ∑ i_1 ∈ range (bl b), pc (bo a + i) * (pc (bo b + i_1) * ((ml.compr₂ L) (gp (bo a + i))) (gp (bo b + i_1))) = … -/ exact sc fun j _ => by simp only [LinearMap.compr₂_apply, gp_mul, map_smul, smul_eq_mul, qc, mul_assoc]
  rw [← LinearMap.flip_apply (f := Kb), k]; simp only [LinearMap.flip_apply, k (Kb _)]
  --> ⊢ ER a b c d = ∑ x ∈ range (bl a), ∑ x_1 ∈ range (bl b), qc (bo a + x) (bo b + x_1) * ∑ i ∈ range (bl c), ∑ j ∈ range (bl d), qc (bo c + i) (bo d + j) * (Kb (G' (qv (bo a + x) (bo b + x_1)) (qx (bo a + x) (bo b + x_1)))) (G' (qv (bo c + i) (bo d + j)) (qx (bo c + i) (bo d + j)))
  simp only [ER, EP, KR, Kb_def, It_G (qv_pos _ _), G'_Ht (qv_pos _ _) (qv_pos _ _), show ∀ i j c, It (G' (qv i j) c) = 1 from fun _ _ _ => It_G (qv_pos _ _) _, mul_one]
lemma ti_sym (F : Facts) {V : Type} {f : ℕ → ℕ → V} (h : ∀ a b, f a b = f b a) {a b} (ha : a < no) (hb : b < no) : f (pa (ti a b)) (pb (ti a b)) = f a b := by
  obtain ⟨-, x, y⟩ := F.2.2.2.2.2.2.2.2.2.2.1.2.2.2 a ha b hb
  --> x : pa (ti a b) = max a b;  y : pb (ti a b) = min a b
  rw [x, y]; /-> ⊢ f (max a b) (min a b) = f a b -/ rcases le_total a b with e | e <;> simp [e, h b a]
lemma half (F : Facts) (B : SF →ₗ[ℝ] SF →ₗ[ℝ] ℝ) (s : ∀ a b, B a b = B b a) (T : ℕ → ℝ) (h : ∀ k, T k = B (bas (pa k)) (bas (pb k))) {l} (hl : l < nm) :
    ∑ b ∈ range no, FC (pb l) b * ∑ a ∈ range no, FC (pa l) a * T (ti a b) = B (fn (pa l)) (fn (pb l)) := by
  rw [s, fn_orb F (pa_lt F hl), fn_orb F (pb_lt F hl), sumLR]; refine sc fun b hb => congrArg _ (sc fun a ha => ?_)
  --> b : ℕ;  hb : b < no;  a : ℕ;  ha : a < no
  --> ⊢ FC (pa l) a * T (ti a b) = FC (pa l) a * (B (bas b)) (bas a)
  rw [h, ti_sym F (f := fun a b => B (bas a) (bas b)) (fun _ _ => s _ _) ha hb, s]
lemma E4_eq (F : Facts) {k l} (hk : k < nm) (hl : l < nm) : E4 k l = Kb (ml (fn (pa k)) (fn (pb k))) (ml (fn (pa l)) (fn (pb l))) := by
  have H := fun x T h l hl => @half F (ml.compr₂ (Kb x)) (fun a b => by simp only [LinearMap.compr₂_apply, ml_comm a b]) T h l hl
  --> H : ∀ (x : SF) (T : ℕ → ℝ), (∀ (k : ℕ), T k = ((ml.compr₂ (Kb x)) (bas (pa k))) (bas (pb k))) → ∀ l < nm, ∑ b ∈ range no, FC (pb l) b * ∑ a ∈ range no, FC (pa l) a * T (ti a b) = ((ml.compr₂ (Kb x)) (fn (pa l))) (fn (pb l))
  simp only [LinearMap.compr₂_apply] at H
  --> H : ∀ (x : SF) (T : ℕ → ℝ), (∀ (k : ℕ), T k = (Kb x) ((ml (bas (pa k))) (bas (pb k)))) → ∀ l < nm, … = (Kb x) ((ml (fn (pa l))) (fn (pb l)))
  simp only [E4, E3]
  --> ⊢ ∑ b ∈ range no, FC (pb l) b * ∑ a ∈ range no, FC (pa l) a * E2 (ti a b) k = …
  refine H _ (fun i => E2 i k) (fun i => ?_) l hl
  --> i : ℕ  ⊢ E2 i k = (Kb ((ml (fn (pa k))) (fn (pb k)))) ((ml (bas (pa i))) (bas (pb i)))
  simp only [E2, E1]; rw [Kb_comm]
  --> ⊢ ∑ b ∈ range no, FC (pb k) b * ∑ a ∈ range no, FC (pa k) a * E0s i (ti a b) = (Kb ((ml (bas (pa i))) (bas (pb i)))) ((ml (fn (pa k))) (fn (pb k)))
  refine H _ (E0s i) (fun j => ?_) k hk
  --> j : ℕ  ⊢ E0s i j = (Kb ((ml (bas (pa i))) (bas (pb i)))) ((ml (bas (pa j))) (bas (pb j)))
  exact maxmin (f := fun i j => Kb (ml (bas (pa i)) (bas (pb i))) (ml (bas (pa j)) (bas (pb j)))) (fun i j h => by rw [E0, if_neg h, ER_eq]) (fun _ _ => Kb_comm _ _) i j
lemma sg_sq (e) : sg e * sg e = 1 := by unfold sg; split_ifs <;> norm_num
section
variable (F : Facts) {r : B2} (h : ∀ x, r x = rhf x)
include F h
lemma RM_eq (e) {k l} (hk : k < nm) (hl : l < nm) : RM e k l = RR r (Zs e k) (Zs e l) := by
  have t : ∀ {a b c d}, a < no → b < no → c < no → d < no → E4 (ti a b) (ti c d) = Kb (ml (fn a) (fn b)) (ml (fn c) (fn d)) := fun {a b c d} ha hb hc hd => by
    --> a b c d : ℕ;  ha : a < no;  hb : b < no;  hc : c < no;  hd : d < no
    --> ⊢ E4 (ti a b) (ti c d) = (Kb ((ml (fn a)) (fn b))) ((ml (fn c)) (fn d))
    have s := @ti_sym F _ (fun a b => ml (fn a) (fn b)) fun _ _ => ml_comm _ _
    --> s : ∀ {a b : ℕ}, a < no → b < no → (ml (fn (pa (ti a b)))) (fn (pb (ti a b))) = (ml (fn a)) (fn b)
    rw [E4_eq F (F.2.2.2.2.2.2.2.2.2.2.1.2.2.2 a ha b hb).1 (F.2.2.2.2.2.2.2.2.2.2.1.2.2.2 c hc d hd).1, s ha hb, s hc hd]
  rw [RM, t (pa_lt F hk) (pa_lt F hl) (pb_lt F hk) (pb_lt F hl), t (pa_lt F hk) (pb_lt F hl) (pb_lt F hk) (pa_lt F hl)]
  --> ⊢ 2 * ((Kb ((ml (fn (pa k))) (fn (pa l)))) ((ml (fn (pb k))) (fn (pb l))) + sg e * (Kb ((ml (fn (pa k))) (fn (pb l)))) ((ml (fn (pb k))) (fn (pa l)))) = ((RR r) (Zs e k)) (Zs e l)
  simp only [Zs, map_add, map_smul, LinearMap.add_apply, LinearMap.smul_apply, smul_eq_mul, RR_tt h, Kb_comm (ml (fn (pb k)) _)]
  --> ⊢ … = (Kb ((ml (fn (pa k))) (fn (pa l)))) ((ml (fn (pb k))) (fn (pb l))) + sg e * (Kb ((ml (fn (pa k))) (fn (pb l)))) ((ml (fn (pb k))) (fn (pa l))) + sg e * ((Kb ((ml (fn (pa k))) (fn (pb l)))) ((ml (fn (pb k))) (fn (pa l))) + sg e * (Kb ((ml (fn (pa k))) (fn (pa l)))) ((ml (fn (pb k))) (fn (pb l))))
  linear_combination -Kb (ml (fn (pa k)) (fn (pa l))) (ml (fn (pb k)) (fn (pb l))) * sg_sq e
lemma UR_eq (j c d) : UR j c d = RR r (uu j) (sy (bas c) (bas d)) := by
  rw [uu, sumL]; refine sc fun t _ => ?_
  --> t : ℕ;  x✝ : t < un j
  --> ⊢ uc j t * (2 * (ER (LI j (ua j t)) c (LI j (ub j t)) d + ER (LI j (ua j t)) d (LI j (ub j t)) c)) = uc j t * ((RR r) ((sy (bas (LI j (ua j t)))) (bas (LI j (ub j t))))) ((sy (bas c)) (bas d))
  simp only [sy_eq, map_add, LinearMap.add_apply, RR_tt h, ER_eq, Kb_comm (ml (bas (LI j (ub j t))) _)]; ring
lemma C2_eq (j) {l} (hl : l < nm) : C2 j l = RR r (uu j) (Zs 0 l) := by
  rw [Zs0]; /-> ⊢ C2 j l = ((RR r) (uu j)) ((sy (fn (pa l))) (fn (pb l))) -/ exact half F (sy.compr₂ (RR r (uu j))) (fun a b => by simp only [LinearMap.compr₂_apply, sy_eq, add_comm (tt a b)]) (C0 j) (fun k => UR_eq F h _ _ _) hl
lemma CU_eq (j i) : CU j i = RR r (uu j) (uu i) := by rw [uu.eq_1 i, sumR]; /-> ⊢ CU j i = ∑ i_1 ∈ range (un i), uc i i_1 * ((RR r) (uu j)) ((sy (bas (LI i (ua i i_1)))) (bas (LI i (ub i i_1)))) -/ simp only [CU, UR_eq F h]
end

lemma TRT_eq (F : Facts) {e} (he : e < 2) (k) {l} (hl : l < nm) :
    TRT e k l = ∑ i ∈ range nm, TT e k i * ∑ m ∈ range nm, TT e l m * (sR * ((RN e i m : ℝ) - oR)) := by
  have o : ∀ (a b : ℕ → ℝ) (o p s t : ℝ), ∑ i ∈ range nm, s * (a i - o) * (t * (b i - p)) =
      s * t * (∑ i ∈ range nm, a i * b i - p * ∑ i ∈ range nm, a i - o * ∑ i ∈ range nm, b i + nm * o * p) := fun a b o p s t => by
    --> a b : ℕ → ℝ;  o p s t : ℝ
    --> ⊢ ∑ i ∈ range nm, s * (a i - o) * (t * (b i - p)) = s * t * (∑ i ∈ range nm, a i * b i - p * ∑ i ∈ range nm, a i - o * ∑ i ∈ range nm, b i + ↑nm * o * p)
    induction nm with
    --> ⊢ ∑ i ∈ range 0, s * (a i - o) * (t * (b i - p)) = s * t * (∑ i ∈ range 0, a i * b i - p * ∑ i ∈ range 0, a i - o * ∑ i ∈ range 0, b i + ↑0 * o * p)
    | zero => simp
    --> n : ℕ
    --> ih : ∑ i ∈ range n, s * (a i - o) * (t * (b i - p)) = s * t * (∑ i ∈ range n, a i * b i - p * ∑ i ∈ range n, a i - o * ∑ i ∈ range n, b i + ↑n * o * p)
    --> ⊢ ∑ i ∈ range (n + 1), s * (a i - o) * (t * (b i - p)) = s * t * (∑ i ∈ range (n + 1), a i * b i - p * ∑ i ∈ range (n + 1), a i - o * ∑ i ∈ range (n + 1), b i + ↑(n + 1) * o * p)
    | succ n ih => simp only [sum_range_succ, ih]; push_cast; ring
  have p : ∀ i < nm, ∑ m ∈ range nm, TT e l m * (sR * ((RN e i m : ℝ) - oR)) = sT * sR * ((PN e l i : ℝ) - oP) := fun i hi => by
    --> i : ℕ;  hi : i < nm
    --> ⊢ ∑ m ∈ range nm, TT e l m * (sR * (↑(RN e i m) - ↑oR)) = sT * sR * (↑(PN e l i) - ↑oP)
    have := F.2.2.2.2.2.2.2.2.2.2.2.2.2.1 e he l hl i hi
    --> this : 0 < PN e l i
    rw [PN] at this ⊢; rw [Nat.cast_sub (by omega)]; simp only [TT, o, TS, RS]; push_cast; ring
  rw [sc fun i hi => by rw [p i hi]]; simp only [TT, o, TRT, TS, PS]
  --> ⊢ sT * sT * sR * (4294967296 * ↑(∑ i ∈ range nm, TN e k i * (PN e l i / 4294967296)) + ↑(∑ i ∈ range nm, TN e k i * (PN e l i % 4294967296)) - ↑oP * ↑(∑ l ∈ range nm, TN e k l) - ↑oT * ∑ l_1 ∈ range nm, ↑(PN e l l_1) + ↑nm * ↑oT * ↑oP) = sT * (sT * sR) * (∑ i ∈ range nm, ↑(TN e k i) * ↑(PN e l i) - ↑oP * ∑ i ∈ range nm, ↑(TN e k i) - ↑oT * ∑ l_1 ∈ range nm, ↑(PN e l l_1) + ↑nm * ↑oT * ↑oP)
  have : ∑ i ∈ range nm, (TN e k i : ℝ) * PN e l i = 4294967296 * (∑ i ∈ range nm, TN e k i * (PN e l i / 4294967296) : ℕ) + (∑ i ∈ range nm, TN e k i * (PN e l i % 4294967296) : ℕ) := by
    norm_cast; rw [mul_sum, ← sum_add_distrib]; /-> ⊢ ∑ x ∈ range nm, TN e k x * PN e l x = ∑ x ∈ range nm, (4294967296 * (TN e k x * (PN e l x / 4294967296)) + TN e k x * (PN e l x % 4294967296)) -/ exact sc fun i _ => by rw [mul_left_comm, ← mul_add, Nat.div_add_mod]
  rw [this]; simp only [Nat.cast_sum]; /-> ⊢ sT * sT * sR * (4294967296 * ∑ x ∈ range nm, ↑(TN e k x * (PN e l x / 4294967296)) + ∑ x ∈ range nm, ↑(TN e k x * (PN e l x % 4294967296)) - ↑oP * ∑ x ∈ range nm, ↑(TN e k x) - … + ↑nm * ↑oT * ↑oP) = sT * (sT * sR) * (4294967296 * ∑ x ∈ range nm, ↑(TN e k x * (PN e l x / 4294967296)) + ∑ x ∈ range nm, ↑(TN e k x * (PN e l x % 4294967296)) - ↑oP * ∑ i ∈ range nm, ↑(TN e k i) - … + ↑nm * ↑oT * ↑oP) -/ ring

lemma pk_psd {n M} (h : psd n M) : PK fun x y : ℕ → ℝ => qf n M x y :=
  PK.bil (LinearMap.mk₂ ℝ (qf n M) (by intros; simp [qf, add_mul, sum_add_distrib]) (by intros; /-> c✝ : ℝ;  m✝ n✝ : ℕ → ℝ  ⊢ qf n M (c✝ • m✝) n✝ = c✝ • qf n M m✝ n✝ -/ simp [qf, mul_sum, mul_assoc])
    (by intros; simp [qf, mul_add, sum_add_distrib]) (by intros; simp [qf, mul_sum, mul_left_comm])) h
lemma psd_dom {n} {M : ℕ → ℕ → ℝ} (h : ∀ k < n, ∑ l ∈ range n, (|M k l| + |M l k|) < 2 * (M k k + |M k k|)) : psd n M := fun x => by
  have a := sum_le_sum fun k (_ : k ∈ range n) => sum_le_sum fun l (_ : l ∈ range n) =>
    show (if l = k then 2 * (M k k + |M k k|) * x k ^ 2 else 0) ≤ 2 * (x k * M k l * x l) + (|M k l| * x k ^ 2 + |M k l| * x l ^ 2) by
      split_ifs with e
      --> e : l = k
      --> ⊢ 2 * (M k k + |M k k|) * x k ^ 2 ≤ 2 * (x k * M k l * x l) + (|M k l| * x k ^ 2 + |M k l| * x l ^ 2)
      · subst e; /-> ⊢ 2 * (M l l + |M l l|) * x l ^ 2 ≤ 2 * (x l * M l l * x l) + (|M l l| * x l ^ 2 + |M l l| * x l ^ 2) -/ linarith
      --> e : ¬l = k  ⊢ 0 ≤ 2 * (x k * M k l * x l) + (|M k l| * x k ^ 2 + |M k l| * x l ^ 2)
      · nlinarith [mul_nonneg (sub_nonneg.2 (le_abs_self (M k l))) (sq_nonneg (x k - x l)), mul_nonneg (sub_nonneg.2 (neg_le_abs (M k l))) (sq_nonneg (x k + x l))]
  --> a : (∑ i ∈ range n, ∑ i_1 ∈ range n, if i_1 = i then 2 * (M i i + |M i i|) * x i ^ 2 else 0) ≤ ∑ i ∈ range n, ∑ i_1 ∈ range n, (2 * (x i * M i i_1 * x i_1) + (|M i i_1| * x i ^ 2 + |M i i_1| * x i_1 ^ 2))
  have b := sum_le_sum fun k (hk : k ∈ range n) => mul_le_mul_of_nonneg_right (h k (mem_range.1 hk)).le (sq_nonneg (x k))
  --> b : ∑ i ∈ range n, (∑ l ∈ range n, (|M i l| + |M l i|)) * x i ^ 2 ≤ ∑ i ∈ range n, 2 * (M i i + |M i i|) * x i ^ 2
  rw [sc fun k hk => by rw [sum_ite_eq', if_pos (mem_range.2 hk)]] at a
  --> a : ∑ i ∈ range n, 2 * (M i i + |M i i|) * x i ^ 2 ≤ …
  simp only [sum_add_distrib, ← mul_sum] at a; rw [sum_comm (f := fun k l => |M k l| * x l ^ 2)] at a
  --> a : … ≤ 2 * ∑ i ∈ range n, ∑ i_1 ∈ range n, x i * M i i_1 * x i_1 + (∑ x_1 ∈ range n, ∑ x_2 ∈ range n, |M x_1 x_2| * x x_1 ^ 2 + ∑ y ∈ range n, ∑ x_1 ∈ range n, |M x_1 y| * x y ^ 2)
  simp only [sum_mul, add_mul |_|] at b; simp only [sum_add_distrib] at b; /-> b : ∑ x_1 ∈ range n, ∑ x_2 ∈ range n, |M x_1 x_2| * x x_1 ^ 2 + ∑ x_1 ∈ range n, ∑ x_2 ∈ range n, |M x_2 x_1| * x x_1 ^ 2 ≤ … -/ linarith
lemma pk_idx {n M} (h : psd n M) {α : Type} (i : α → ℕ) (w : α → ℝ) : PK fun a b => if i a < n ∧ i b < n then w a * M (i a) (i b) * w b else 0 :=
  ((pk_psd h).comp fun a k => if k = i a then w a else 0).congr fun a b => by
    --> ⊢ (qf n M (fun k => if k = i a then w a else 0) fun k => if k = i b then w b else 0) = if i a < n ∧ i b < n then w a * M (i a) (i b) * w b else 0
    by_cases h : i b < n <;> simp [qf, h]
lemma psd_pair {n M} (h : psd n M) {K : ℕ → ℕ → ℝ} (p : PK K) (s : ∀ a b, K a b = K b a) : 0 ≤ ∑ a ∈ range n, ∑ b ∈ range n, M a b * K a b :=
  ((pk_idx h id fun _ => 1).pair p s (range n)).trans_eq (sc fun a ha => sc fun b hb => by simp [ha, hb])

def S4 (f : ℕ → ℕ → ℕ → ℕ → ℝ) := ∑ p ∈ range no, ∑ q ∈ range no, ∑ r ∈ range no, ∑ s ∈ range no, f p q r s
lemma S4a (f) : S4 f = S4 fun p q r s => f q p r s := sum_comm
lemma S4b (f) : S4 f = S4 fun p q r s => f p r q s := sc fun _ _ => sum_comm
lemma S4c (f) : S4 f = S4 fun p q r s => f p q s r := sc fun _ _ => sc fun _ _ => sum_comm
lemma S4_add {f g f' g'} (h : S4 f = S4 f') (k : S4 g = S4 g') : (S4 fun p q r s => f p q r s + g p q r s) = S4 fun p q r s => f' p q r s + g' p q r s := by
  simp only [S4, sum_add_distrib] at *; rw [h, k]
lemma SS_pair (F : Facts) {e} (he : e < 4) {K : ℕ × ℕ → ℕ × ℕ → ℝ} (p : PK K) (s : ∀ a b, K a b = K b a) : 0 ≤ S4 fun p q r s => SS e p q r s * K (p, q) (r, s) := by
  obtain ⟨h, b⟩ := F.2.2.2.2.2.2.2.2.2.2.2.2.2.2.1.2 e he
  --> h : psd (sn e) fun i j => SE e i j;  b : ∀ p < no, ∀ q < no, si e p q < sn e
  refine ((pk_idx h (fun a : ℕ × ℕ => si e a.1 a.2) fun a => swt e a.1 a.2).pair p s (range no ×ˢ range no)).trans_eq ?_
  --> ⊢ ∑ a ∈ range no ×ˢ range no, ∑ b ∈ range no ×ˢ range no, (if si e a.1 a.2 < sn e ∧ si e b.1 b.2 < sn e then swt e a.1 a.2 * SE e (si e a.1 a.2) (si e b.1 b.2) * swt e b.1 b.2 else 0) * K a b = …
  simp only [sum_product]; /-> ⊢ ∑ x ∈ range no, ∑ x_1 ∈ range no, ∑ x_2 ∈ range no, ∑ x_3 ∈ range no, (if si e x x_1 < sn e ∧ si e x_2 x_3 < sn e then swt e x x_1 * SE e (si e x x_1) (si e x_2 x_3) * swt e x_2 x_3 else 0) * K (x, x_1) (x_2, x_3) = … -/ exact sc fun p hp => sc fun q hq => sc fun r hr => sc fun s hs => by rw [if_pos ⟨b p hp q hq, b r hr s hs⟩]; /-> p : ℕ;  hp : p < no;  q : ℕ;  hq : q < no;  r : ℕ;  hr : r < no;  s : ℕ;  hs : s < no  ⊢ swt e p q * SE e (si e p q) (si e r s) * swt e r s * K (p, q) (r, s) = (fun p q r s => SS e p q r s * K (p, q) (r, s)) p q r s -/ rfl

def KG (D : RDM mu) := S4 fun p q r s => KA p q r s * (SFn p r * ga D (fn q) (fn s) + D.Γ (tt (fn q) (fn r)) (tt (fn p) (fn s)))
lemma sos (F : Facts) (D : RDM mu) : KG D ≤ S4 fun p q r s => X0 p q r s + X2 p q r s * ga D (fn p) (fn q) + X4 p q r s * D.Γ (tt (fn p) (fn q)) (tt (fn r) (fn s)) := by
  obtain ⟨g, hg⟩ : ∃ g : ℕ → ℕ → ℝ, ∀ p q, ga D (fn p) (fn q) = g p q := ⟨_, fun _ _ => rfl⟩
  obtain ⟨Γ, hΓ⟩ : ∃ g : ℕ → ℕ → ℕ → ℕ → ℝ, ∀ p q r s, D.Γ (tt (fn p) (fn q)) (tt (fn r) (fn s)) = g p q r s := ⟨_, fun _ _ _ _ => rfl⟩
  have ss : ∀ p q, SFn p q = SFn q p := fun p q => by rw [SF_eq, SF_eq, So_comm]
  have gs : ∀ p q, g p q = g q p := fun p q => by rw [← hg, ← hg, ga_comm]
  have G1 : ∀ p q r s, Γ p q r s = Γ r s p q := fun p q r s => by rw [← hΓ, ← hΓ, D.Γs]
  have G2 : ∀ p q r s, Γ p q r s = Γ q p s r := fun p q r s => by rw [← hΓ, ← hΓ]; /-> p q r s : ℕ  ⊢ (D.Γ ((tt (fn p)) (fn q))) ((tt (fn r)) (fn s)) = (D.Γ ((tt (fn q)) (fn p))) ((tt (fn s)) (fn r)) -/ exact D.Γf _ _ _ _
  have Q := D.Q.comp fun a : ℕ × ℕ => (tb (fn a.1), tb (fn a.2))
  have S := D.Gs.comp fun a : ℕ × ℕ => ((tb (fn a.1), tb (fn a.2)), gb a.1 a.2)
  have T := D.Gt.comp fun a : ℕ × ℕ => (tb (fn a.1), tb (fn a.2))
  simp only [KG, ov_tb, ga_eq, tt_eq, hg, hΓ, ← SF_eq] at Q S T ⊢
  --> Q : PK fun a b => 4 * SFn a.1 b.1 * SFn a.2 b.2 - 2 * SFn a.1 b.2 * SFn a.2 b.1 - 2 * SFn a.1 b.1 * g a.2 b.2 - 2 * SFn a.2 b.2 * g a.1 b.1 + SFn a.2 b.1 * g a.1 b.2 + SFn a.1 b.2 * g a.2 b.1 + Γ a.1 a.2 b.1 b.2
  --> S : PK fun a b => gb a.1 a.2 * gb b.1 b.2 - gb a.1 a.2 * g b.1 b.2 - gb b.1 b.2 * g a.1 a.2 + SFn a.1 b.1 * g a.2 b.2 + Γ a.2 b.1 a.1 b.2
  --> T : PK fun a b => 3 * SFn a.1 b.1 * g a.2 b.2 - 2 * Γ a.2 b.1 b.2 a.1 - Γ a.2 b.1 a.1 b.2
  --> ⊢ (S4 fun p q r s => KA p q r s * (SFn p r * g q s + Γ q r p s)) ≤ S4 fun p q r s => X0 p q r s + X2 p q r s * g p q + X4 p q r s * Γ p q r s
  have q := fun e he => @SS_pair F e he _ Q fun a b => by simp only [ss b.1, ss b.2, gs b.1, gs b.2, G1 b.1]; ring
  --> q : ∀ e < 4, 0 ≤ S4 fun p q r s => SS e p q r s * (4 * SFn (p, q).1 (r, s).1 * SFn (p, q).2 (r, s).2 - 2 * SFn (p, q).1 (r, s).2 * SFn (p, q).2 (r, s).1 - 2 * SFn (p, q).1 (r, s).1 * g (p, q).2 (r, s).2 - 2 * SFn (p, q).2 (r, s).2 * g (p, q).1 (r, s).1 + SFn (p, q).2 (r, s).1 * g (p, q).1 (r, s).2 + SFn (p, q).1 (r, s).2 * g (p, q).2 (r, s).1 + Γ (p, q).1 (p, q).2 (r, s).1 (r, s).2)
  have s := @SS_pair F 1 (by omega) _ S fun a b => by rw [ss b.1, gs b.2 a.2, G1 b.2, G2 b.1]; /-> a b : ℕ × ℕ  ⊢ gb a.1 a.2 * gb b.1 b.2 - gb a.1 a.2 * g b.1 b.2 - gb b.1 b.2 * g a.1 a.2 + SFn a.1 b.1 * g a.2 b.2 + Γ a.2 b.1 a.1 b.2 = gb b.1 b.2 * gb a.1 a.2 - gb b.1 b.2 * g a.1 a.2 - gb a.1 a.2 * g b.1 b.2 + SFn a.1 b.1 * g a.2 b.2 + Γ a.2 b.1 a.1 b.2 -/ ring
  --> s : 0 ≤ S4 fun p q r s => SS 1 p q r s * (gb (p, q).1 (p, q).2 * gb (r, s).1 (r, s).2 - gb (p, q).1 (p, q).2 * g (r, s).1 (r, s).2 - gb (r, s).1 (r, s).2 * g (p, q).1 (p, q).2 + SFn (p, q).1 (r, s).1 * g (p, q).2 (r, s).2 + Γ (p, q).2 (r, s).1 (p, q).1 (r, s).2)
  have t := @SS_pair F 2 (by omega) _ T fun a b => by rw [ss b.1, gs b.2 a.2, G1 b.2, G1 b.2, G2 b.1]
  --> t : 0 ≤ S4 fun p q r s => SS 2 p q r s * (3 * SFn (p, q).1 (r, s).1 * g (p, q).2 (r, s).2 - 2 * Γ (p, q).2 (r, s).1 (r, s).2 (p, q).1 - Γ (p, q).2 (r, s).1 (p, q).1 (r, s).2)
  have E := S4_add (S4_add (S4_add (S4_add (S4_add (S4_add (S4_add
    (rfl : (S4 fun p q r s => X0 p q r s + QQ p q r s * Γ p q r s - gb r s * SS 1 p q r s * g p q) = _)
    ((((S4a fun p q r s => SFn p r * (SS 1 p q r s + 3 * SS 2 p q r s - 2 * QQ p q r s + KA p q r s) * g q s).trans (S4c _)).trans (S4b _))))
    (S4b fun p q r s => -2 * SFn q s * QQ p q r s * g p r))
    ((S4c fun p q r s => SFn q r * QQ p q r s * g p s).trans (S4b _)))
    ((S4a fun p q r s => SFn p s * QQ p q r s * g q r).trans (S4b _)))
    ((((S4b fun p q r s => -gb p q * SS 1 p q r s * g r s).trans (S4a _)).trans (S4c _)).trans (S4b _)))
    ((S4a fun p q r s => (SS 1 p q r s - SS 2 p q r s + KA p q r s) * Γ q r p s).trans (S4b _)))
    (((S4a fun p q r s => -2 * SS 2 p q r s * Γ q r s p).trans (S4b _)).trans (S4c _))
  refine (le_add_of_nonneg_right (add_nonneg (add_nonneg (q 0 (by omega)) (q 3 (by omega))) (add_nonneg s t))).trans_eq (Eq.trans ?_ (E.trans ?_))
  · simp only [S4, ← sum_add_distrib]; exact sc fun _ _ => sc fun _ _ => sc fun _ _ => sc fun _ _ => by simp only [X0, QQ]; /-> x✝⁷ : ℕ;  x✝⁶ : x✝⁷ < no;  x✝⁵ : ℕ;  x✝⁴ : x✝⁵ < no;  x✝³ : ℕ;  x✝² : x✝³ < no;  x✝¹ : ℕ;  x✝ : x✝¹ < no  ⊢ (long) -/ ring
  --> ⊢ (S4 fun p q r s => X0 p q r s + QQ p q r s * Γ p q r s - gb r s * SS 1 p q r s * g p q + SFn r s * (SS 1 r p s q + 3 * SS 2 r p s q - 2 * QQ r p s q + KA r p s q) * g p q + -2 * SFn r s * QQ p r q s * g p q + SFn r s * QQ p r s q * g p q + SFn r s * QQ r p q s * g p q + -gb r s * SS 1 r s p q * g p q + (SS 1 r p q s - SS 2 r p q s + KA r p q s) * Γ p q r s + -2 * SS 2 s p q r * Γ p q r s) = …
  · congr 1; ext p q r s; simp only [X2, X4]; /-> p q r s : ℕ  ⊢ … = X0 p q r s + (SFn r s * (QQ p r s q + QQ r p q s - 2 * QQ r p s q - 2 * QQ p r q s + SS 1 r p s q + 3 * SS 2 r p s q + KA r p s q) - gb r s * (SS 1 r s p q + SS 1 p q r s)) * g p q + (QQ p q r s + SS 1 r p q s - SS 2 r p q s - 2 * SS 2 s p q r + KA r p q s) * Γ p q r s -/ ring

lemma enum (F : Facts) (f : ℕ → ℕ → ℝ) : ∑ p ∈ range no, ∑ q ∈ range no, f p q = ∑ k ∈ range nm, tw (pa k) (pb k) * ((f (pa k) (pb k) + f (pb k) (pa k)) / 2) := by
  have := tri_sum no (fun p q => (f p q + f q p) / 2) fun _ _ => by ring
  --> this : (∑ i ∈ range no, ∑ j ∈ range no, if i < j then 0 else tw i j * ((f i j + f j i) / 2)) = ∑ i ∈ range no, ∑ j ∈ range no, (f i j + f j i) / 2
  refine Eq.trans ?_ (this.symm.trans ?_)
  --> ⊢ ∑ p ∈ range no, ∑ q ∈ range no, f p q = ∑ i ∈ range no, ∑ j ∈ range no, (f i j + f j i) / 2
  · simp only [← sum_div, sum_add_distrib]; rw [sum_comm (f := fun p q => f q p)]; /-> ⊢ … = (∑ x ∈ range no, ∑ x_1 ∈ range no, f x x_1 + ∑ y ∈ range no, ∑ x ∈ range no, f y x) / 2 -/ ring
  --> ⊢ (∑ i ∈ range no, ∑ j ∈ range no, if i < j then 0 else tw i j * ((f i j + f j i) / 2)) = …
  obtain ⟨-, -, a, b⟩ := F.2.2.2.2.2.2.2.2.2.2.1
  --> a : ∀ k < nm, pa k < no ∧ pb k ≤ pa k ∧ ti (pa k) (pb k) = k
  --> b : ∀ p < no, ∀ q < no, ti p q < nm ∧ pa (ti p q) = max p q ∧ pb (ti p q) = min p q
  rw [← sum_product']; symm
  --> ⊢ … = ∑ x ∈ range no ×ˢ range no, if x.1 < x.2 then 0 else tw x.1 x.2 * ((f x.1 x.2 + f x.2 x.1) / 2)
  refine sum_of_injOn (fun k => (pa k, pb k)) (fun k hk l hl e => ?_) (fun k hk => ?_) (fun p hp n => if_pos ?_) fun k hk => ?_
  --> k : ℕ;  hk : k ∈ ↑(range nm);  l : ℕ;  hl : l ∈ ↑(range nm)
  --> e : (fun k => (pa k, pb k)) k = (fun k => (pa k, pb k)) l  ⊢ k = l
  · rw [← (a k (mem_range.1 hk)).2.2, ← (a l (mem_range.1 hl)).2.2]; /-> ⊢ ti (pa k) (pb k) = ti (pa l) (pb l) -/ exact congrArg (uncurry ti) e
  --> k : ℕ;  hk : k ∈ ↑(range nm)  ⊢ (fun k => (pa k, pb k)) k ∈ ↑(range no ×ˢ range no)
  · simp [pa_lt F (mem_range.1 hk), pb_lt F (mem_range.1 hk)]
  --> p : ℕ × ℕ;  hp : p ∈ range no ×ˢ range no;  n : p ∉ (fun k => (pa k, pb k)) '' ↑(range nm)
  --> ⊢ p.1 < p.2
  · simp only [mem_product, mem_range] at hp
    --> hp : p.1 < no ∧ p.2 < no
    have := b _ hp.1 _ hp.2
    --> this : ti p.1 p.2 < nm ∧ pa (ti p.1 p.2) = max p.1 p.2 ∧ pb (ti p.1 p.2) = min p.1 p.2
    by_contra c; /-> c : ¬p.1 < p.2  ⊢ False -/ exact n ⟨_, mem_range.2 this.1, by ext <;> dsimp only <;> omega⟩
  --> k : ℕ;  hk : k ∈ range nm
  --> ⊢ … = if (pa k, pb k).1 < (pa k, pb k).2 then 0 else tw (pa k, pb k).1 (pa k, pb k).2 * ((f (pa k, pb k).1 (pa k, pb k).2 + f (pa k, pb k).2 (pa k, pb k).1) / 2)
  · exact (if_neg (not_lt.2 (a k (mem_range.1 hk)).2.1)).symm

lemma XS_eq (F : Facts) (D : RDM mu) : (S4 fun p q r s => X4 p q r s * D.Γ (tt (fn p) (fn q)) (tt (fn r) (fn s))) =
    ∑ e ∈ range 2, ∑ k ∈ range nm, ∑ l ∈ range nm, XS e (pa k) (pb k) (pa l) (pb l) * D.Γ (Zs e k) (Zs e l) := by
  rw [S4, enum F, sum_range_succ, sum_range_one, ← sum_add_distrib]; refine sc fun k _ => ?_
  --> k : ℕ;  x✝ : k < nm
  --> ⊢ tw (pa k) (pb k) * ((∑ r ∈ range no, ∑ s ∈ range no, X4 (pa k) (pb k) r s * (D.Γ ((tt (fn (pa k))) (fn (pb k)))) ((tt (fn r)) (fn s)) + ∑ r ∈ range no, ∑ s ∈ range no, X4 (pb k) (pa k) r s * (D.Γ ((tt (fn (pb k))) (fn (pa k)))) ((tt (fn r)) (fn s))) / 2) = ∑ l ∈ range nm, XS 0 (pa k) (pb k) (pa l) (pb l) * (D.Γ (Zs 0 k)) (Zs 0 l) + ∑ l ∈ range nm, XS 1 (pa k) (pb k) (pa l) (pb l) * (D.Γ (Zs 1 k)) (Zs 1 l)
  rw [enum F, enum F]; simp only [← sum_add_distrib, sum_div, mul_sum]; refine sc fun l _ => ?_
  --> l : ℕ;  x✝ : l < nm  ⊢ (long)
  have := fun c d => D.Γf (tb (fn (pb k))) (tb (fn (pa k))) (tb c) (tb d)
  --> this : ∀ (c d : SF), (D.Γ ((tp (tb (fn (pb k)))) (tb (fn (pa k))))) ((tp (tb c)) (tb d)) = (D.Γ ((tp (tb (fn (pa k)))) (tb (fn (pb k))))) ((tp (tb d)) (tb c))
  --> ⊢ (long)
  simp only [tt_eq] at this
  --> this : ∀ (c d : SF), (D.Γ ((tt (fn (pb k))) (fn (pa k)))) ((tt c) d) = (D.Γ ((tt (fn (pa k))) (fn (pb k)))) ((tt d) c)
  --> ⊢ (long)
  simp only [XS, Zs, sg, map_add, map_smul, LinearMap.add_apply, LinearMap.smul_apply, smul_eq_mul, this, if_true, one_ne_zero, if_false]; ring

def wz (e k : ℕ) : B2 := if e = 0 ∧ k < 6 then (1 / 2 : ℝ) • uu k else 0
def Zt (e k : ℕ) : B2 := ∑ l ∈ range nm, TT e k l • Zs e l + wz e k

lemma block (F : Facts) (D : RDM mu) {r : B2} (h : ∀ x, r x = rhf x) {e} (he : e < 2) :
    2 * ∑ k ∈ range nm, ∑ l ∈ range nm, XS e (pa k) (pb k) (pa l) (pb l) * D.Γ (Zs e k) (Zs e l)
      + ∑ j ∈ range nm, (if e = 0 ∧ j < 6 then D.Γ (uu j) (Zs 0 j) - (∑ l ∈ range nm, aa j l * D.Γ (Zs 0 j) (Zs 0 l) - LAM j / 4 * D.Γ (Zs 0 j) (Zs 0 j)) else 0)
    ≤ 2 * ∑ k ∈ range nm, D.Γ (Zt e k) (Zs e k) - ∑ k ∈ range nm, ∑ l ∈ range nm, RR r (Zt e k) (Zt e l) * D.Γ (Zs e k) (Zs e l) := by
  have P := (PK.bil D.Γ D.Γp).comp (Zs e)
  --> P : PK fun a b => (D.Γ (Zs e a)) (Zs e b)
  have a := psd_pair (F.2.2.2.2.2.2.2.2.2.2.2.2.2.2.2.1 e he) P fun _ _ => D.Γs _ _
  --> a : 0 ≤ ∑ a ∈ range nm, ∑ b ∈ range nm, ((2 * TT e a b - TRT e a b + if e = 0 ∧ a < 6 then TOP a b else 0) - 2 * XS e (pa a) (pb a) (pa b) (pb b)) * (D.Γ (Zs e a)) (Zs e b)
  have b := ((pk_psd (psd_dom (M := fun k l => sR * ((RN e k l : ℝ) - oR) - RM e k l) (F.2.2.2.2.2.2.2.2.2.2.2.2.1 e he))).comp (TT e)).pair P (fun _ _ => D.Γs _ _) (range nm)
  --> b : 0 ≤ ∑ a ∈ range nm, ∑ b ∈ range nm, qf nm (fun k l => sR * (↑(RN e k l) - ↑oR) - RM e k l) (TT e a) (TT e b) * (D.Γ (Zs e a)) (Zs e b)
  obtain ⟨Y, hY⟩ : ∃ Y : ℕ → B2, ∀ k, ∑ l ∈ range nm, TT e k l • Zs e l = Y k := ⟨_, fun _ => rfl⟩
  have c : ∑ k ∈ range nm, ∑ l ∈ range nm, RR r (wz e k) (Y l) * D.Γ (Zs e k) (Zs e l) = ∑ k ∈ range nm, ∑ l ∈ range nm, RR r (Y k) (wz e l) * D.Γ (Zs e k) (Zs e l) := by
    rw [sum_comm]; /-> ⊢ ∑ y ∈ range nm, ∑ x ∈ range nm, ((RR r) (wz e x)) (Y y) * (D.Γ (Zs e x)) (Zs e y) = … -/ exact sc fun _ _ => sc fun _ _ => by rw [RR_comm, D.Γs]
  rw [← sub_nonneg]; refine (add_nonneg (add_nonneg a b) (sub_eq_zero.2 c).ge).trans_eq ?_
  rw [mul_sum, mul_sum]; simp only [← sum_add_distrib, ← sum_sub_distrib]; refine sc fun k hk => ?_
  --> k : ℕ;  hk : k < nm  ⊢ (long)
  have d : ∀ l < nm, qf nm (fun k l => sR * ((RN e k l : ℝ) - oR) - RM e k l) (TT e k) (TT e l) = TRT e k l - RR r (Y k) (Y l) := fun l hl => by
    --> l : ℕ;  hl : l < nm
    --> ⊢ qf nm (fun k l => sR * (↑(RN e k l) - ↑oR) - RM e k l) (TT e k) (TT e l) = TRT e k l - ((RR r) (Y k)) (Y l)
    rw [TRT_eq F he k hl, ← hY, ← hY, sumLR]; simp only [mul_sum, ← sum_sub_distrib]
    --> ⊢ … = ∑ x ∈ range nm, ∑ x_1 ∈ range nm, (TT e k x * (TT e l x_1 * (sR * (↑(RN e x x_1) - ↑oR))) - TT e k x * (TT e l x_1 * ((RR r) (Zs e x)) (Zs e x_1)))
    exact sc fun i hi => sc fun m hm => by dsimp only; rw [RM_eq F h e hi hm]; /-> i : ℕ;  hi : i < nm;  m : ℕ;  hm : m < nm  ⊢ TT e k i * (sR * (↑(RN e i m) - ↑oR) - ((RR r) (Zs e i)) (Zs e m)) * TT e l m = TT e k i * (TT e l m * (sR * (↑(RN e i m) - ↑oR))) - TT e k i * (TT e l m * ((RR r) (Zs e i)) (Zs e m)) -/ ring
  have t : ∀ l, (if e = 0 ∧ k < 6 then TOP k l else 0) = (if e = 0 ∧ k < 6 then aa k l - (if l = k then LAM k / 4 else 0) else 0) - 2 * RR r (wz e k) (Y l) - RR r (wz e k) (wz e l) := fun l => by
    --> l : ℕ
    --> ⊢ (if e = 0 ∧ k < 6 then TOP k l else 0) = (if e = 0 ∧ k < 6 then aa k l - if l = k then LAM k / 4 else 0 else 0) - 2 * ((RR r) (wz e k)) (Y l) - ((RR r) (wz e k)) (wz e l)
    by_cases c : e = 0 ∧ k < 6
    --> c : e = 0 ∧ k < 6
    · rw [wz, if_pos c, if_pos c, if_pos c]; obtain ⟨rfl, c⟩ := c
      --> c✝ : k < 6;  he : 0 < 2;  P : PK fun a b => (D.Γ (Zs 0 a)) (Zs 0 b)
      --> a : 0 ≤ ∑ a ∈ range nm, ∑ b ∈ range nm, ((2 * TT 0 a b - TRT 0 a b + if 0 = 0 ∧ a < 6 then TOP a b else 0) - 2 * XS 0 (pa a) (pb a) (pa b) (pb b)) * (D.Γ (Zs 0 a)) (Zs 0 b)
      --> b : 0 ≤ ∑ a ∈ range nm, ∑ b ∈ range nm, qf nm (fun k l => sR * (↑(RN 0 k l) - ↑oR) - RM 0 k l) (TT 0 a) (TT 0 b) * (D.Γ (Zs 0 a)) (Zs 0 b)
      --> hY : ∀ (k : ℕ), ∑ l ∈ range nm, TT 0 k l • Zs 0 l = Y k
      --> c : ∑ k ∈ range nm, ∑ l ∈ range nm, ((RR r) (wz 0 k)) (Y l) * (D.Γ (Zs 0 k)) (Zs 0 l) = ∑ k ∈ range nm, ∑ l ∈ range nm, ((RR r) (Y k)) (wz 0 l) * (D.Γ (Zs 0 k)) (Zs 0 l)
      --> d : ∀ l < nm, qf nm (fun k l => sR * (↑(RN 0 k l) - ↑oR) - RM 0 k l) (TT 0 k) (TT 0 l) = TRT 0 k l - ((RR r) (Y k)) (Y l)
      --> ⊢ TOP k l = (aa k l - if l = k then LAM k / 4 else 0) - 2 * ((RR r) ((1 / 2) • uu k)) (Y l) - ((RR r) ((1 / 2) • uu k)) (wz 0 l)
      rw [TOP, sc fun i hi => by rw [C2_eq F h k hi], ← sumR, hY, CU_eq F h]
      --> ⊢ ((aa k l - ((RR r) (uu k)) (Y l) - if l < 6 then ((RR r) (uu k)) (uu l) / 4 else 0) - if l = k then LAM k / 4 else 0) = …
      by_cases z : l < 6 <;> simp [wz, z] <;> ring
    --> c : ¬(e = 0 ∧ k < 6)
    · rw [wz, if_neg c, if_neg c, if_neg c]; /-> ⊢ 0 = 0 - 2 * ((RR r) 0) (Y l) - ((RR r) 0) (wz e l) -/ simp
  rw [sc (g := fun l => 2 * (TT e k l * D.Γ (Zs e l) (Zs e k)) - RR r (Zt e k) (Zt e l) * D.Γ (Zs e k) (Zs e l) - 2 * (XS e (pa k) (pb k) (pa l) (pb l) * D.Γ (Zs e k) (Zs e l))
    + (if e = 0 ∧ k < 6 then aa k l - (if l = k then LAM k / 4 else 0) else 0) * D.Γ (Zs e k) (Zs e l)) fun l hl => by
      --> l : ℕ;  hl : l < nm  ⊢ (long)
      rw [d l hl, t, D.Γs (Zs e l)]; simp only [Zt, hY, map_add, LinearMap.add_apply]; ring]
  rw [sum_add_distrib, sum_sub_distrib, sum_sub_distrib, ← mul_sum, ← mul_sum, show D.Γ (Zt e k) = _ from map_add _ _ _, LinearMap.add_apply, sumL]
  by_cases c : e = 0 ∧ k < 6
  --> c : e = 0 ∧ k < 6  ⊢ (long)
  · simp only [wz, if_pos c]; obtain ⟨rfl, c⟩ := c; simp [sub_mul, hk]; ring
  --> c : ¬(e = 0 ∧ k < 6)  ⊢ (long)
  · simp only [wz, if_neg c]; simp

theorem twob (F : Facts) (D : RDM mu) (ρ1 : D.ρ 1 = 132) {r W : B2} (h : ∀ x, r x = rhf x) (r0 : ∀ x, 0 < r x) (hW : ∀ x, W x = (r x)⁻¹) :
    E2B + KG D ≤ 1 / 2 * D.ρ W + OB fun a b => ga D (fn a) (fn b) := by
  have B := D.bes r W r0 hW _ (range 2 ×ˢ range nm) (fun a => Zt a.1 a.2) fun a => Zs a.1 a.2
  --> B : 2 * ∑ k ∈ range 2 ×ˢ range nm, (D.Γ (Zt k.1 k.2)) (Zs k.1 k.2) - ∑ k ∈ range 2 ×ˢ range nm, ∑ l ∈ range 2 ×ˢ range nm, ((ov (mu.prod mu)) (r * Zt k.1 k.2)) (Zt l.1 l.2) * (D.Γ (Zs k.1 k.2)) (Zs l.1 l.2) ≤ D.ρ W
  have z : ∀ k l, D.Γ (Zs 0 k) (Zs 1 l) = 0 := fun k l => by
    --> k l : ℕ  ⊢ (D.Γ (Zs 0 k)) (Zs 1 l) = 0
    have := fun c d => D.Γf (tb (fn (pb k))) (tb (fn (pa k))) (tb c) (tb d)
    --> this : ∀ (c d : SF), (D.Γ ((tp (tb (fn (pb k)))) (tb (fn (pa k))))) ((tp (tb c)) (tb d)) = (D.Γ ((tp (tb (fn (pa k)))) (tb (fn (pb k))))) ((tp (tb d)) (tb c))
    simp only [tt_eq] at this
    --> this : ∀ (c d : SF), (D.Γ ((tt (fn (pb k))) (fn (pa k)))) ((tt c) d) = (D.Γ ((tt (fn (pa k))) (fn (pb k)))) ((tt d) c)
    simp only [Zs, sg, map_add, map_smul, LinearMap.add_apply, LinearMap.smul_apply, smul_eq_mul, this, if_true, one_ne_zero, if_false]; /-> ⊢ (D.Γ ((tt (fn (pa k))) (fn (pb k)))) ((tt (fn (pa l))) (fn (pb l))) + 1 * (D.Γ ((tt (fn (pa k))) (fn (pb k)))) ((tt (fn (pb l))) (fn (pa l))) + -1 * ((D.Γ ((tt (fn (pa k))) (fn (pb k)))) ((tt (fn (pb l))) (fn (pa l))) + 1 * (D.Γ ((tt (fn (pa k))) (fn (pb k)))) ((tt (fn (pa l))) (fn (pb l)))) = 0 -/ ring
  have z' : ∀ k l, D.Γ (Zs 1 k) (Zs 0 l) = 0 := fun k l => by rw [D.Γs, z]
  have r2 : ∀ f : ℕ → ℝ, ∑ e ∈ range 2, f e = f 0 + f 1 := fun f => by rw [sum_range_succ, sum_range_one]
  simp only [sum_product, r2, z, z', mul_zero, sum_const_zero, add_zero, zero_add, RR_def] at B
  --> B : 2 * (∑ x ∈ range nm, (D.Γ (Zt 0 x)) (Zs 0 x) + ∑ x ∈ range nm, (D.Γ (Zt 1 x)) (Zs 1 x)) - (∑ x ∈ range nm, ∑ x_1 ∈ range nm, ((RR r) (Zt 0 x)) (Zt 0 x_1) * (D.Γ (Zs 0 x)) (Zs 0 x_1) + ∑ x ∈ range nm, ∑ x_1 ∈ range nm, ((RR r) (Zt 1 x)) (Zt 1 x_1) * (D.Γ (Zs 1 x)) (Zs 1 x_1)) ≤ D.ρ W
  have b0 := block F D h (e := 0) (by omega); have b1 := block F D h (e := 1) (by omega)
  --> b0 : (2 * ∑ k ∈ range nm, ∑ l ∈ range nm, XS 0 (pa k) (pb k) (pa l) (pb l) * (D.Γ (Zs 0 k)) (Zs 0 l) + ∑ j ∈ range nm, if 0 = 0 ∧ j < 6 then (D.Γ (uu j)) (Zs 0 j) - (∑ l ∈ range nm, aa j l * (D.Γ (Zs 0 j)) (Zs 0 l) - LAM j / 4 * (D.Γ (Zs 0 j)) (Zs 0 j)) else 0) ≤ 2 * ∑ k ∈ range nm, (D.Γ (Zt 0 k)) (Zs 0 k) - ∑ k ∈ range nm, ∑ l ∈ range nm, ((RR r) (Zt 0 k)) (Zt 0 l) * (D.Γ (Zs 0 k)) (Zs 0 l)
  --> b1 : (2 * ∑ k ∈ range nm, ∑ l ∈ range nm, XS 1 (pa k) (pb k) (pa l) (pb l) * (D.Γ (Zs 1 k)) (Zs 1 l) + ∑ j ∈ range nm, if 1 = 0 ∧ j < 6 then (D.Γ (uu j)) (Zs 0 j) - (∑ l ∈ range nm, aa j l * (D.Γ (Zs 0 j)) (Zs 0 l) - LAM j / 4 * (D.Γ (Zs 0 j)) (Zs 0 j)) else 0) ≤ 2 * ∑ k ∈ range nm, (D.Γ (Zt 1 k)) (Zs 1 k) - ∑ k ∈ range nm, ∑ l ∈ range nm, ((RR r) (Zt 1 k)) (Zt 1 l) * (D.Γ (Zs 1 k)) (Zs 1 l)
  simp only [true_and, sum_lt F.2.2.2.2.2.2.2.2.2.2.1.1, one_ne_zero, false_and, if_false, sum_const_zero, sum_sub_distrib] at b0 b1
  --> b0 : … + (∑ x ∈ range 6, (D.Γ (uu x)) (Zs 0 x) - (∑ x ∈ range 6, ∑ l ∈ range nm, aa x l * (D.Γ (Zs 0 x)) (Zs 0 l) - ∑ x ∈ range 6, LAM x / 4 * (D.Γ (Zs 0 x)) (Zs 0 x))) ≤ …
  --> b1 : 2 * ∑ k ∈ range nm, ∑ l ∈ range nm, XS 1 (pa k) (pb k) (pa l) (pb l) * (D.Γ (Zs 1 k)) (Zs 1 l) + 0 ≤ 2 * ∑ k ∈ range nm, (D.Γ (Zt 1 k)) (Zs 1 k) - ∑ k ∈ range nm, ∑ l ∈ range nm, ((RR r) (Zt 1 k)) (Zt 1 l) * (D.Γ (Zs 1 k)) (Zs 1 l)
  have s := sum_le_sum fun j (hj : j ∈ range 6) => site F D ρ1 (mem_range.1 hj)
  --> s : ∑ i ∈ range 6, (∑ l ∈ range nm, aa i l * (D.Γ (Zs 0 i)) (Zs 0 l) - LAM i / 4 * (D.Γ (Zs 0 i)) (Zs 0 i) + 2 * (ka i * SFn i i * ((ga D) (fn i)) (fn i)) - 2 * ∑ k ∈ range (AN i), ((ga D) (fn (AO i + k))) (fn (AO i + k)) - CST i) ≤ ∑ i ∈ range 6, (D.Γ (uu i)) (Zs 0 i)
  simp only [sum_sub_distrib, sum_add_distrib, ← mul_sum] at s
  --> s : ∑ x ∈ range 6, ∑ l ∈ range nm, aa x l * (D.Γ (Zs 0 x)) (Zs 0 l) - ∑ x ∈ range 6, LAM x / 4 * (D.Γ (Zs 0 x)) (Zs 0 x) + 2 * ∑ i ∈ range 6, ka i * SFn i i * ((ga D) (fn i)) (fn i) - 2 * ∑ i ∈ range 6, … - ∑ x ∈ range 6, CST x ≤ …
  have x := XS_eq F D; have o := sos F D
  --> x : (S4 fun p q r s => X4 p q r s * (D.Γ ((tt (fn p)) (fn q))) ((tt (fn r)) (fn s))) = ∑ e ∈ range 2, ∑ k ∈ range nm, ∑ l ∈ range nm, XS e (pa k) (pb k) (pa l) (pb l) * (D.Γ (Zs e k)) (Zs e l)
  --> o : KG D ≤ S4 fun p q r s => X0 p q r s + X2 p q r s * ((ga D) (fn p)) (fn q) + X4 p q r s * (D.Γ ((tt (fn p)) (fn q))) ((tt (fn r)) (fn s))
  simp only [S4, sum_add_distrib, r2] at x o
  --> x : ∑ x ∈ range no, ∑ x_1 ∈ range no, ∑ x_2 ∈ range no, ∑ x_3 ∈ range no, X4 x x_1 x_2 x_3 * (D.Γ ((tt (fn x)) (fn x_1))) ((tt (fn x_2)) (fn x_3)) = ∑ k ∈ range nm, ∑ l ∈ range nm, XS 0 (pa k) (pb k) (pa l) (pb l) * (D.Γ (Zs 0 k)) (Zs 0 l) + ∑ k ∈ range nm, ∑ l ∈ range nm, XS 1 (pa k) (pb k) (pa l) (pb l) * (D.Γ (Zs 1 k)) (Zs 1 l)
  --> o : KG D ≤ ∑ x ∈ range no, ∑ x_1 ∈ range no, ∑ x_2 ∈ range no, ∑ x_3 ∈ range no, X0 x x_1 x_2 x_3 + ∑ x ∈ range no, ∑ x_1 ∈ range no, ∑ x_2 ∈ range no, ∑ x_3 ∈ range no, X2 x x_1 x_2 x_3 * ((ga D) (fn x)) (fn x_1) + ∑ x ∈ range no, ∑ x_1 ∈ range no, ∑ x_2 ∈ range no, ∑ x_3 ∈ range no, X4 x x_1 x_2 x_3 * (D.Γ ((tt (fn x)) (fn x_1))) ((tt (fn x_2)) (fn x_3))
  have p := psd_pair F.2.2.2.2.2.2.2.2.2.2.2.2.2.2.1.1 ((PK.bil ((2 : ℝ) • So - ga D) fun v => sub_nonneg.2 (D.γq (tb v))).comp fn) fun a b => by simp [So_comm (fn a), ga_comm D (fn a)]
  --> p : 0 ≤ ∑ a ∈ range no, ∑ b ∈ range no, PM a b * ((2 • So - ga D) (fn a)) (fn b)
  simp only [LinearMap.sub_apply, LinearMap.smul_apply, smul_eq_mul, mul_sub, mul_left_comm _ (2 : ℝ), sum_sub_distrib, ← mul_sum, ← SF_eq] at p
  --> p : 0 ≤ 2 * ∑ i ∈ range no, ∑ i_1 ∈ range no, PM i i_1 * SFn i i_1 - ∑ x ∈ range no, ∑ x_1 ∈ range no, PM x x_1 * ((ga D) (fn x)) (fn x_1)
  have al : ∀ (g : ℕ → ℝ) n, ∑ k ∈ range (∑ j ∈ range n, AN j), g (nB + (nB + k)) = ∑ j ∈ range n, ∑ k ∈ range (AN j), g (AO j + k) := fun g n => by
    --> g : ℕ → ℝ;  n : ℕ
    --> ⊢ ∑ k ∈ range (∑ j ∈ range n, AN j), g (nB + (nB + k)) = ∑ j ∈ range n, ∑ k ∈ range (AN j), g (AO j + k)
    induction n with
    --> ⊢ ∑ k ∈ range (∑ j ∈ range 0, AN j), g (nB + (nB + k)) = ∑ j ∈ range 0, ∑ k ∈ range (AN j), g (AO j + k)
    | zero => simp
    --> ih : ∑ k ∈ range (∑ j ∈ range n, AN j), g (nB + (nB + k)) = ∑ j ∈ range n, ∑ k ∈ range (AN j), g (AO j + k)
    --> ⊢ ∑ k ∈ range (∑ j ∈ range (n + 1), AN j), g (nB + (nB + k)) = ∑ j ∈ range (n + 1), ∑ k ∈ range (AN j), g (AO j + k)
    | succ n ih => rw [sum_range_succ, sum_range_add, ih, sum_range_succ]; /-> ⊢ ∑ j ∈ range n, ∑ k ∈ range (AN j), g (AO j + k) + ∑ x ∈ range (AN n), g (nB + (nB + (∑ x ∈ range n, AN x + x))) = ∑ x ∈ range n, ∑ k ∈ range (AN x), g (AO x + k) + ∑ k ∈ range (AN n), g (AO n + k) -/ simp only [AO, add_assoc]
  have k : ∑ p ∈ range no, ∑ q ∈ range no, (if q = p ∧ p < 6 then ka p * SFn p p else 0) * ga D (fn p) (fn q) = ∑ j ∈ range 6, ka j * SFn j j * ga D (fn j) (fn j) := by
    rw [← sum_lt F.2.2.2.2.2.2.2.2.2.1.2.1]; /-> ⊢ … = ∑ i ∈ range no, if i < 6 then ka i * SFn i i * ((ga D) (fn i)) (fn i) else 0 -/ exact sc fun p hp => by simp [ite_and, hp]
  rw [OB, na, al fun a => ga D (fn a) (fn a), E2B]; simp only [M1, sub_mul, sum_sub_distrib, k, sum_mul]; linarith

end LB
end

noncomputable section
namespace LB
open Finset Function
open scoped BoundedContinuousFunction
open Numerics
def Vm (m : ℕ) : SF := ∑ k ∈ range (gn 1), gc 1 k • ∑ c ∈ range 2, rq m c • G' (gv 1 k + gv 5 6) (rx m c)
def rf (e m : ℕ) : SF := ∑ p ∈ range no, ra e m p • fn p
lemma DN_eq (F : Facts) (e m f) : DN e m f = So (ml (Vm m) (rf e m) - fn f) (ml (Vm m) (rf e m) - fn f) := by
  have p := fun k => add_pos (gv_pos 1 k) (gv_pos 5 6)
  --> p : ∀ (k : ℕ), 0 < gv 1 k + gv 5 6
  have q : ∀ i k, 0 < Dv i k := fun i k => div_pos (mul_pos (p k) (pv_pos i)) (add_pos (p k) (pv_pos i))
  have r : rf e m = ∑ a ∈ range no, rao e m a • bas a := by
    rw [rf, sc fun p hp => by rw [fn_orb F hp]]; simp only [rao, smul_sum, sum_smul, smul_smul]; /-> ⊢ ∑ x ∈ range no, ∑ x_1 ∈ range no, (ra e m x * FC x x_1) • bas x_1 = ∑ a ∈ range no, ∑ i ∈ range no, (ra e m i * FC i a) • bas a -/ exact sum_comm
  have k : ∀ L : SF →ₗ[ℝ] ℝ, L (ml (Vm m) (rf e m)) = ∑ a ∈ range no, rao e m a * ∑ i ∈ range (bl a), pc (bo a + i) *
      ∑ k ∈ range (gn 1), ∑ c ∈ range 2, Dq m (bo a + i) k c * L (G' (Dv (bo a + i) k) (Dx m (bo a + i) k c)) := fun L => by
    --> L : SF →ₗ[ℝ] ℝ
    --> ⊢ L ((ml (Vm m)) (rf e m)) = ∑ a ∈ range no, rao e m a * ∑ i ∈ range (bl a), pc (bo a + i) * ∑ k ∈ range (gn 1), ∑ c ∈ range 2, Dq m (bo a + i) k c * L (G' (Dv (bo a + i) k) (Dx m (bo a + i) k c))
    rw [← LinearMap.comp_apply, r]; simp only [bas, sumR]; refine sc fun a _ => congrArg _ (sc fun i _ => congrArg _ ?_)
    --> a : ℕ;  x✝¹ : a < no;  i : ℕ;  x✝ : i < bl a  ⊢ (L ∘ₗ ml (Vm m)) (gp (bo a + i)) = …
    simp only [LinearMap.comp_apply, Vm, map_sum, map_smul, LinearMap.sum_apply, LinearMap.smul_apply, gp, G'_mul (p _) (pv_pos _), smul_eq_mul, mul_sum, Dq, mul_assoc]; rfl
  have o : ∀ v c, 0 < v → So (ml (Vm m) (rf e m)) (G' v c) = DO e m v (c 0) (c 1) (c 2) := fun v c hv => by
    --> v : ℝ;  c : ℕ → ℝ;  hv : 0 < v  ⊢ (So ((ml (Vm m)) (rf e m))) (G' v c) = DO e m v (c 0) (c 1) (c 2)
    rw [← LinearMap.flip_apply (f := So), k]; /-> ⊢ ∑ a ∈ range no, rao e m a * ∑ i ∈ range (bl a), pc (bo a + i) * ∑ k ∈ range (gn 1), ∑ c_1 ∈ range 2, Dq m (bo a + i) k c_1 * (So.flip (G' v c)) (G' (Dv (bo a + i) k) (Dx m (bo a + i) k c_1)) = DO e m v (c 0) (c 1) (c 2) -/ simp only [LinearMap.flip_apply, G'_So (q _ _) hv, DO]
  rw [show ∀ f g, So (f - g) (f - g) = So f f - 2 * So f g + So g g from fun f g => by simp only [map_sub, LinearMap.sub_apply, So_comm g f]; ring, ← SF_eq, k]
  --> ⊢ DN e m f = ∑ a ∈ range no, rao e m a * ∑ i ∈ range (bl a), pc (bo a + i) * ∑ k ∈ range (gn 1), ∑ c ∈ range 2, Dq m (bo a + i) k c * (So ((ml (Vm m)) (rf e m))) (G' (Dv (bo a + i) k) (Dx m (bo a + i) k c)) - 2 * (So ((ml (Vm m)) (rf e m))) (fn f) + SFn f f
  simp only [fn, bas, sumR, gp, o _ _ (pv_pos _), o _ _ (q _ _), DN]
lemma DE_le (F : Facts) (D : RDM mu) (e o m f) : |ga D (ml (Vm m) (rf e m)) (rf o m) - ga D (fn f) (rf o m)| ≤ DE e o m f := by
  rw [DE, DN_eq F]; simp only [SF_eq]; rw [← sumLR, ← rf, ← LinearMap.sub_apply, ← map_sub]
  --> ⊢ |((ga D) ((ml (Vm m)) (rf e m) - fn f)) (rf o m)| ≤ Real.exp (rt e m) * (So ((ml (Vm m)) (rf e m) - fn f)) ((ml (Vm m)) (rf e m) - fn f) + (So (rf o m)) (rf o m) / Real.exp (rt e m)
  generalize ml (Vm m) (rf e m) - fn f = a; generalize rf o m = b
  --> a b : SF  ⊢ |((ga D) a) b| ≤ Real.exp (rt e m) * (So a) a + (So b) b / Real.exp (rt e m)
  have p := Real.exp_pos (rt e m); generalize Real.exp (rt e m) = t at *
  --> t : ℝ;  p : 0 < t  ⊢ |((ga D) a) b| ≤ t * (So a) a + (So b) b / t
  have h := fun s => (PK.bil (ga D) fun _ => D.γp _).two a b t s
  --> h : ∀ (s : ℝ), 0 ≤ t * t * ((ga D) a) a + t * s * (((ga D) a) b + ((ga D) b) a) + s * s * ((ga D) b) b
  have x : ga D a a ≤ 2 * So a a := D.γq _
  have y : ga D b b ≤ 2 * So b b := D.γq _
  rw [ga_comm D b a] at h; rw [← sub_le_iff_le_add', le_div_iff₀ p]
  --> h : ∀ (s : ℝ), 0 ≤ t * t * ((ga D) a) a + t * s * (((ga D) a) b + ((ga D) a) b) + s * s * ((ga D) b) b
  --> ⊢ (|((ga D) a) b| - t * (So a) a) * t ≤ (So b) b
  rcases abs_cases (ga D a b) with c | c <;> rw [c.1] <;> linarith [h 1, h (-1), mul_le_mul_of_nonneg_left x (mul_self_nonneg t)]
lemma Ons_cont : Continuous Ons := by unfold Ons; simp only [onsager (gv_pos 1 _)]; /-> ⊢ Continuous fun x => ∑ x_1 ∈ range (gn 1), gc 1 x_1 * (∑ i, ∑ j, N3 (gv 1 x_1) (‖x i - x j‖ ^ 2) - 2 * ∑ i, ∑ A ∈ range 6, gc 5 A * N3 (gv 1 x_1 + gv 5 A) (‖x i - RA A‖ ^ 2) + ∑ A ∈ range 6, ∑ B ∈ range 6, gc 5 A * gc 5 B * NN (gv 1 x_1 + gv 5 A + gv 5 B) (RD A B)) -/ fun_prop

theorem dipoles (F : Facts) {ψ D} (h : RPA ψ D) : OB (fun a b => ga D (fn a) (fn b)) - EDI - KG D ≤ OX (fun a b => ga D (fn a) (fn b)) + 1 / 2 * ∫ x, Ons x * ψ x ^ 2 := by
  let d : ℕ → ℕ → SF := fun k m => ∑ c ∈ range 2, rq m c • G' (gv 1 k / 2 + gv 5 6) (rx m c)
  have p := fun k => half_pos (gv_pos 1 k)
  --> p : ∀ (k : ℕ), 0 < gv 1 k / 2
  have q := fun k => add_pos (p k) (gv_pos 5 6)
  --> q : ∀ (k : ℕ), 0 < gv 1 k / 2 + gv 5 6
  have H := h Ons Ons_cont (range 6) (range no) (fun m => (Vm m).toBoundedContinuousFunction) (fun p => tb (fn p))
    (fun m => ∑ k ∈ range (gn 1), gc 1 k * So (cl (gv 1 k)) (d k m)) RK AM (fun m p q => by unfold AM; ring) fun x t o => by
    --> x : Cf;  t : ℝ;  o : ℕ → ℝ
    --> ⊢ 2 * ∑ m ∈ range 6, (∑ i, (SchwartzMap.toBoundedContinuousFunction (Vm m)) (x i) - ∑ k ∈ range (gn 1), gc 1 k * (So (cl (gv 1 k))) (d k m)) * t * o m ≤ Ons x * t * t + ∑ m ∈ range 6, ∑ n ∈ range 6, RK m n * (o m * o n)
    have e1 : ∀ m, ∑ i, Vm m (x i) - ∑ k ∈ range (gn 1), gc 1 k * So (cl (gv 1 k)) (d k m) = ∑ k ∈ range (gn 1), gc 1 k * So (ch (gv 1 k) x) (d k m) := fun m => by
      --> m : ℕ  ⊢ ∑ i, (Vm m) (x i) - … = ∑ k ∈ range (gn 1), gc 1 k * (So (ch (gv 1 k) x)) (d k m)
      simp only [ch, map_sub, LinearMap.sub_apply, mul_sub, sum_sub_distrib]; congr 1
      --> ⊢ ∑ i, (Vm m) (x i) = ∑ x_1 ∈ range (gn 1), gc 1 x_1 * (So (∑ x_2, G (gv 1 x_1 / 2) (x x_2).ofLp)) (d x_1 m)
      simp only [Vm, _root_.sum_apply, _root_.smul_apply, smul_eq_mul, map_sum So, LinearMap.sum_apply]; rw [sum_comm]
      --> ⊢ ∑ y ∈ range (gn 1), ∑ x_1, gc 1 y * ∑ x_2 ∈ range 2, rq m x_2 * (G' (gv 1 y + gv 5 6) (rx m x_2)) (x x_1) = ∑ x_1 ∈ range (gn 1), gc 1 x_1 * ∑ d_1, (So (G (gv 1 x_1 / 2) (x d_1).ofLp)) (d x_1 m)
      simp only [d, sumR, G', So_GG (p _) (q _), G_apply (add_pos (gv_pos 1 _) (gv_pos 5 6)), ← add_assoc, add_halves, mul_sum]
    have e2 : ∀ m n, RK m n = ∑ k ∈ range (gn 1), gc 1 k * So (d k m) (d k n) := fun m n => sc fun k _ => by
      --> m n k : ℕ;  x✝ : k < gn 1
      --> ⊢ gc 1 k * ∑ c ∈ range 2, rq m c * ∑ b ∈ range 2, rq n b * NN (gv 1 k / 2 + gv 5 6 + (gv 1 k / 2 + gv 5 6)) (D3 (rx m c 0 - rx n b 0) (rx m c 1 - rx n b 1) (rx m c 2 - rx n b 2)) = gc 1 k * (So (d k m)) (d k n)
      rw [sumLR]; /-> ⊢ … = gc 1 k * ∑ i ∈ range 2, rq m i * ∑ j ∈ range 2, rq n j * (So (G' (gv 1 k / 2 + gv 5 6) (rx m i))) (G' (gv 1 k / 2 + gv 5 6) (rx n j)) -/ simp only [G'_So (q _) (q _)]
    simp only [SchwartzMap.toBoundedContinuousFunction_apply, e1, e2, Ons, sum_mul, sum_comm (s := range 6) (t := range (gn 1))]
    --> ⊢ 2 * ∑ y ∈ range (gn 1), ∑ x_1 ∈ range 6, gc 1 y * (So (ch (gv 1 y) x)) (d y x_1) * t * o x_1 ≤ ∑ i ∈ range (gn 1), gc 1 i * (So (ch (gv 1 i) x)) (ch (gv 1 i) x) * t * t + ∑ y ∈ range (gn 1), ∑ x ∈ range 6, ∑ x_1 ∈ range 6, gc 1 y * (So (d y x)) (d y x_1) * (o x * o x_1)
    rw [mul_sum, ← sum_add_distrib]; refine sum_le_sum fun k hk => ?_
    --> k : ℕ;  hk : k ∈ range (gn 1)
    --> ⊢ 2 * ∑ x_1 ∈ range 6, gc 1 k * (So (ch (gv 1 k) x)) (d k x_1) * t * o x_1 ≤ gc 1 k * (So (ch (gv 1 k) x)) (ch (gv 1 k) x) * t * t + ∑ x ∈ range 6, ∑ x_1 ∈ range 6, gc 1 k * (So (d k x)) (d k x_1) * (o x * o x_1)
    have := (PK.bil So So_nn).two (ch (gv 1 k) x) (∑ m ∈ range 6, o m • d k m) t (-1)
    --> this : 0 ≤ t * t * (So (ch (gv 1 k) x)) (ch (gv 1 k) x) + t * -1 * ((So (ch (gv 1 k) x)) (∑ m ∈ range 6, o m • d k m) + (So (∑ m ∈ range 6, o m • d k m)) (ch (gv 1 k) x)) + -1 * -1 * (So (∑ m ∈ range 6, o m • d k m)) (∑ m ∈ range 6, o m • d k m)
    rw [So_comm (∑ m ∈ range 6, o m • d k m) (ch _ _), sumLR, sumR] at this
    --> this : 0 ≤ … + t * -1 * (∑ i ∈ range 6, o i * (So (ch (gv 1 k) x)) (d k i) + ∑ i ∈ range 6, o i * (So (ch (gv 1 k) x)) (d k i)) + -1 * -1 * ∑ i ∈ range 6, o i * ∑ j ∈ range 6, o j * (So (d k i)) (d k j)
    have := mul_nonneg (F.2.2.1.2.2.2 k (mem_range.1 hk)).le this
    --> this : 0 ≤ gc 1 k * (… + …)
    simp only [sum_range_succ, sum_range_zero] at this ⊢; linarith
  have v : ∀ m f, (Vm m).toBoundedContinuousFunction * tb f = tb (ml (Vm m) f) := fun m f => by ext x; /-> m : ℕ;  f : SF;  x : Space  ⊢ (SchwartzMap.toBoundedContinuousFunction (Vm m) * tb f) x = (tb ((ml (Vm m)) f)) x -/ simp [tb_apply, mul_div_assoc]
  simp only [v, ga_eq, tt_eq, ov_tb, ← SF_eq] at H
  --> H : 2 * ∑ x ∈ range 6, ∑ x_1 ∈ range no, ∑ x_2 ∈ range no, AM x x_1 x_2 * ((ga D) ((ml (Vm x)) (fn x_1))) (fn x_2) ≤ (∫ (x : Cf), Ons x * ψ x ^ 2) + ∑ x ∈ range 6, ∑ x_1 ∈ range 6, RK x x_1 * ∑ x_2 ∈ range no, ∑ x_3 ∈ range no, AM x x_2 x_3 * ∑ x ∈ range no, ∑ x_4 ∈ range no, AM x_1 x x_4 * (SFn x_2 x * ((ga D) (fn x_3)) (fn x_4) + (D.Γ ((tt (fn x_3)) (fn x))) ((tt (fn x_2)) (fn x_4)))
  have a : ∀ m, ∑ p ∈ range no, ∑ q ∈ range no, AM m p q * ga D (ml (Vm m) (fn p)) (fn q) = ga D (ml (Vm m) (rf 0 m)) (rf 1 m) - ga D (ml (Vm m) (rf 1 m)) (rf 0 m) := fun m => by
    --> m : ℕ
    --> ⊢ ∑ p ∈ range no, ∑ q ∈ range no, AM m p q * ((ga D) ((ml (Vm m)) (fn p))) (fn q) = ((ga D) ((ml (Vm m)) (rf 0 m))) (rf 1 m) - ((ga D) ((ml (Vm m)) (rf 1 m))) (rf 0 m)
    have := fun e o => sumLR ((ga D).comp (ml (Vm m))) no no (ra e m) (ra o m) fn fn
    --> this : ∀ (e o : ℕ), ((ga D ∘ₗ ml (Vm m)) (∑ i ∈ range no, ra e m i • fn i)) (∑ i ∈ range no, ra o m i • fn i) = ∑ i ∈ range no, ra e m i * ∑ j ∈ range no, ra o m j * ((ga D ∘ₗ ml (Vm m)) (fn i)) (fn j)
    simp only [LinearMap.comp_apply] at this; /-> this : ∀ (e o : ℕ), ((ga D) ((ml (Vm m)) (∑ i ∈ range no, ra e m i • fn i))) (∑ i ∈ range no, ra o m i • fn i) = ∑ x ∈ range no, ra e m x * ∑ x_1 ∈ range no, ra o m x_1 * ((ga D) ((ml (Vm m)) (fn x))) (fn x_1) -/ simp only [rf, this, AM, sub_mul, sum_sub_distrib, mul_sum, mul_assoc]
  have b : ∀ g : ℕ → ℕ → ℕ → ℕ → ℝ, ∑ m ∈ range 6, ∑ n ∈ range 6, RK m n * ∑ p ∈ range no, ∑ q ∈ range no, AM m p q * ∑ a ∈ range no, ∑ b ∈ range no, AM n a b * g p q a b
      = 2 * S4 fun p q a b => KA p q a b * g p q a b := fun g => by
    --> g : ℕ → ℕ → ℕ → ℕ → ℝ
    --> ⊢ ∑ m ∈ range 6, ∑ n ∈ range 6, RK m n * ∑ p ∈ range no, ∑ q ∈ range no, AM m p q * ∑ a ∈ range no, ∑ b ∈ range no, AM n a b * g p q a b = 2 * S4 fun p q a b => KA p q a b * g p q a b
    simp only [S4, KA, AK, mul_sum, sum_mul, sum_comm (s := range 6) (t := range no)]
    --> ⊢ ∑ x ∈ range no, ∑ x_1 ∈ range no, ∑ x_2 ∈ range no, ∑ y ∈ range no, ∑ x_3 ∈ range 6, ∑ x_4 ∈ range 6, RK x_3 x_4 * (AM x_3 x x_1 * (AM x_4 x_2 y * g x x_1 x_2 y)) = ∑ x ∈ range no, ∑ x_1 ∈ range no, ∑ x_2 ∈ range no, ∑ x_3 ∈ range no, ∑ x_4 ∈ range 6, ∑ i ∈ range 6, 2 * (AM x_4 x x_1 * (RK x_4 i * AM i x_2 x_3 / 2) * g x x_1 x_2 x_3)
    exact sc fun _ _ => sc fun _ _ => sc fun _ _ => sc fun _ _ => sc fun _ _ => sc fun _ _ => by ring
  simp only [a] at H; rw [b, ← KG] at H
  --> H : 2 * ∑ x ∈ range 6, (((ga D) ((ml (Vm x)) (rf 0 x))) (rf 1 x) - ((ga D) ((ml (Vm x)) (rf 1 x))) (rf 0 x)) ≤ (∫ (x : Cf), Ons x * ψ x ^ 2) + 2 * KG D
  have c := sum_le_sum fun m (_ : m ∈ range 6) => add_le_add (neg_le.1 (abs_le.1 (DE_le F D 0 1 m (no + m))).1) (abs_le.1 (DE_le F D 1 0 m (no + 6 + m))).2
  --> c : ∑ i ∈ range 6, (-(((ga D) ((ml (Vm i)) (rf 0 i))) (rf 1 i) - ((ga D) (fn (no + i))) (rf 1 i)) + (((ga D) ((ml (Vm i)) (rf 1 i))) (rf 0 i) - ((ga D) (fn (no + 6 + i))) (rf 0 i))) ≤ ∑ i ∈ range 6, (DE 0 1 i (no + i) + DE 1 0 i (no + 6 + i))
  have n := F.2.2.2.2.2.2.2.2.2.1.1
  --> n : no + 12 ≤ nB
  have x : OX (fun a b => ga D (fn a) (fn b)) = OB (fun a b => ga D (fn a) (fn b)) + ∑ m ∈ range 6, (ga D (fn (no + 6 + m)) (rf 0 m) - ga D (fn (no + m)) (rf 1 m)) := by
    rw [OX, OB, add_right_comm]; congr 1
    --> ⊢ ∑ p ∈ range nB, ∑ q ∈ range nB, MX p q * ((ga D) (fn p)) (fn q) = ∑ p ∈ range no, ∑ q ∈ range no, M1 p q * ((ga D) (fn p)) (fn q) + …
    simp only [MX, ite_mul, zero_mul, sum_lt (show no ≤ nB by omega), add_mul, sum_add_distrib, sum_ite_irrel, sum_const_zero]; congr 1
    --> ⊢ ∑ x ∈ range nB, ∑ x_1 ∈ range no, (∑ m ∈ range 6, ((if x = no + 6 + m then ra 0 m x_1 else 0) - if x = no + m then ra 1 m x_1 else 0)) * ((ga D) (fn x)) (fn x_1) = …
    simp only [sum_mul, sum_comm (s := range no) (t := range 6)]; rw [sum_comm]; refine sc fun m hm => ?_
    --> m : ℕ;  hm : m < 6
    --> ⊢ ∑ x ∈ range nB, ∑ x_1 ∈ range no, … * ((ga D) (fn x)) (fn x_1) = ((ga D) (fn (no + 6 + m))) (rf 0 m) - ((ga D) (fn (no + m))) (rf 1 m)
    simp [sub_mul, rf, show no + 6 + m < nB by omega, show no + m < nB by omega]
  rw [← EDI] at c; simp only [sum_add_distrib, sum_sub_distrib, sum_neg_distrib] at c H x; /-> c : -(∑ x ∈ range 6, ((ga D) ((ml (Vm x)) (rf 0 x))) (rf 1 x) - ∑ x ∈ range 6, ((ga D) (fn (no + x))) (rf 1 x)) + (∑ x ∈ range 6, ((ga D) ((ml (Vm x)) (rf 1 x))) (rf 0 x) - ∑ x ∈ range 6, ((ga D) (fn (no + 6 + x))) (rf 0 x)) ≤ EDI;  H : 2 * (∑ x ∈ range 6, … - ∑ x ∈ range 6, …) ≤ …;  x : … = … + (∑ x ∈ range 6, ((ga D) (fn (no + 6 + x))) (rf 0 x) - ∑ x ∈ range 6, ((ga D) (fn (no + x))) (rf 1 x)) -/ linarith

def Elow : ℝ := ENN - EK + 12 * (u1 - 14 * g0 0) + E2B - EDI
theorem lower (F : Facts) {ψ : Cf → ℝ} (hψ : (molecule 12 6 nuclei).IsState ψ) : min Elow 0 ≤ (molecule 12 6 nuclei).energy ψ := by
  obtain ⟨c, h, p, n⟩ := hψ
  --> c : ContDiff ℝ (↑⊤) ψ;  h : HasCompactSupport ψ;  p : (molecule 12 6 nuclei).Allowed ψ
  --> n : ∫ (x : Fin 12 → Space), ψ x ^ 2 = 1
  by_cases I : Integrable fun x => kinetic (molecule 12 6 nuclei).mass ψ x + (molecule 12 6 nuclei).potential x * ψ x ^ 2
  swap
  --> I : ¬Integrable (fun x => kinetic (molecule 12 6 nuclei).mass ψ x + (molecule 12 6 nuclei).potential x * ψ x ^ 2) volume
  · exact (min_le_right _ _).trans (integral_undef I).ge
  --> I : Integrable (fun x => kinetic (molecule 12 6 nuclei).mass ψ x + (molecule 12 6 nuclei).potential x * ψ x ^ 2) volume
  refine (min_le_left _ _).trans ?_
  --> ⊢ Elow ≤ (molecule 12 6 nuclei).energy ψ
  obtain ⟨D, dp, hρ, h1⟩ := stateRDM c h p n
  --> D : RDM mu;  dp : RPA ψ D
  --> hρ : ∀ (W : Space × Space →ᵇ ℝ), D.ρ W = ∑ i, ∑ j, if i = j then 0 else ∫ (x : Cf), W (x i, x j) * ψ x ^ 2
  --> h1 : ∀ (θ : ℝ) (V : Space →ᵇ ℝ) (s : Finset ℕ) (f : ℕ → SF) (M : ℕ → ℕ → ℝ), (∀ (φ : SF), ∑ a ∈ s, ∑ b ∈ s, M a b * ((So (f a)) φ * (So (f b)) φ) + ∫ (y : Space), V y * φ y ^ 2 ≤ θ * Kin φ) → ∑ a ∈ s, ∑ b ∈ s, M a b * (D.γ (tb (f a))) (tb (f b)) + ∑ i, ∫ (x : Cf), V (x i) * ψ x ^ 2 ≤ θ * ∑ i, ∑ k, ∫ (x : Cf), pd ψ i k x ^ 2
  replace dp := dipoles F dp
  --> dp : (OB fun a b => ((ga D) (fn a)) (fn b)) - EDI - KG D ≤ (OX fun a b => ((ga D) (fn a)) (fn b)) + 1 / 2 * ∫ (x : Cf), Ons x * ψ x ^ 2
  obtain ⟨r, W, hr, r0, hW⟩ := ex_rW F
  --> r W : Space × Space →ᵇ ℝ;  hr : ∀ (x : Space × Space), r x = rhf x
  --> r0 : ∀ (x : Space × Space), 0 < r x;  hW : ∀ (x : Space × Space), W x = (r x)⁻¹
  have t := twob F D (by rw [hρ]; simp [n, sum_ite, filter_ne]; norm_num) hr r0 hW
  --> t : E2B + KG D ≤ 1 / 2 * D.ρ W + OB fun a b => ((ga D) (fn a)) (fn b)
  obtain ⟨M, hM⟩ : ∃ M : ℕ → ℕ → ℝ, ∀ B : ℕ → ℕ → ℝ, ∑ a ∈ range (nB + nB + na), ∑ b ∈ range (nB + nB + na), M a b * B a b = OX B := by
    refine ⟨fun a b => (if a < nB then if b < nB then MX a b else 0 else 0) + if b = a then if a < nB + nB then 0 else 1 else 0, fun B => ?_⟩
    --> B : ℕ → ℕ → ℝ
    --> ⊢ ∑ a ∈ range (nB + nB + na), ∑ b ∈ range (nB + nB + na), (fun a b => (if a < nB then if b < nB then MX a b else 0 else 0) + if b = a then if a < nB + nB then 0 else 1 else 0) a b * B a b = OX B
    simp only [add_mul, sum_add_distrib, ite_mul, zero_mul, one_mul, sum_ite_irrel, sum_const_zero, sum_lt (show nB ≤ nB + nB + na by omega), OX]
    --> ⊢ (∑ i ∈ range nB, ∑ i_1 ∈ range nB, MX i i_1 * B i i_1 + ∑ x ∈ range (nB + nB + na), ∑ x_1 ∈ range (nB + nB + na), if x_1 = x then if x < nB + nB then 0 else B x x_1 else 0) = ∑ i ∈ range nB, ∑ i_1 ∈ range nB, MX i i_1 * B i i_1 + ∑ k ∈ range na, B (nB + (nB + k)) (nB + (nB + k))
    congr 1
    --> ⊢ (∑ x ∈ range (nB + nB + na), …) = …
    rw [sc fun a ha => by rw [sum_ite_eq', if_pos (mem_range.2 ha)], sum_range_add, sum_eq_zero fun a ha => if_pos (mem_range.1 ha)]; /-> ⊢ (0 + ∑ x ∈ range na, if nB + nB + x < nB + nB then 0 else B (nB + nB + x) (nB + nB + x)) = … -/ simp [add_assoc]
  obtain ⟨V, hV⟩ : ∃ V : Space →ᵇ ℝ, ∀ x, V x = u1 + U x := ⟨.const _ u1 + U.toBoundedContinuousFunction, fun _ => rfl⟩
  have o := h1 th V (range (nB + nB + na)) fn M fun φ => by
    --> φ : SF
    --> ⊢ ∑ a ∈ range (nB + nB + na), ∑ b ∈ range (nB + nB + na), M a b * ((So (fn a)) φ * (So (fn b)) φ) + ∫ (y : Space), V y * φ y ^ 2 ≤ th * Kin φ
    rw [hM]; refine le_trans (add_le_add le_rfl (le_of_eq ?_)) (oneb F φ)
    --> ⊢ ∫ (y : Space), V y * φ y ^ 2 = u1 * (So φ) φ + (So U) ((ml φ) φ)
    exact ((((HI_It (ml φ φ)).mul u1).add (HI_It (ml U (ml φ φ)))).congr (fun x => by simp only [ml_apply, hV]; ring) (by simp only [It_ml])).2
  --> o : ∑ a ∈ range (nB + nB + na), ∑ b ∈ range (nB + nB + na), M a b * (D.γ (tb (fn a))) (tb (fn b)) + ∑ i, ∫ (x : Cf), V (x i) * ψ x ^ 2 ≤ th * ∑ i, ∑ k, ∫ (x : Cf), pd ψ i k x ^ 2
  rw [hM] at o; simp only [ga_eq] at o
  --> o : (OX fun a b => ((ga D) (fn a)) (fn b)) + ∑ i, ∫ (x : Cf), V (x i) * ψ x ^ 2 ≤ …
  have cψ := c.continuous
  --> cψ : Continuous ψ
  have K : HI (fun x => ∑ i, ∑ k, pd ψ i k x ^ 2) _ := HI.sum univ fun i => HI.sum univ fun k => HI.of (by
    --> i : Fin 12;  k : Fin 3  ⊢ Integrable (fun x => pd ψ i k x ^ 2) volume
    simpa using cs_ible (pd_cont c i k) (h.fderiv_apply ℝ _) (continuous_const (y := 1)))
  --> K : HI (fun x => ∑ i, ∑ k, pd ψ i k x ^ 2) (∑ i, ∑ i_1, ∫ (x : Cf), pd ψ i i_1 x ^ 2)
  have A := HI.sum univ fun i : Fin 12 => HI.sum univ fun j => HI.ite (i = j) fun _ => HI.of (cs_ible (V := fun x => W (x i, x j)) cψ h (by fun_prop))
  --> A : HI (fun x => ∑ i, ∑ i_1, if i = i_1 then 0 else W (x i, x i_1) * ψ x ^ 2) (∑ i, ∑ i_1, if i = i_1 then 0 else ∫ (x : Cf), W (x i, x i_1) * ψ x ^ 2)
  have B := HI.sum univ fun i : Fin 12 => HI.of (cs_ible (V := fun x => V (x i)) cψ h (by fun_prop))
  --> B : HI (fun x => ∑ i, V (x i) * ψ x ^ 2) (∑ i, ∫ (x : Cf), V (x i) * ψ x ^ 2)
  have C := HI.sum univ fun i : Fin 12 => HI.sum (range 6) fun A => (HI.of (hardy c h i (RA A)).1).mul (ZN A)
  --> C : HI (fun x => ∑ i, ∑ i_1 ∈ range 6, ZN i_1 * ((‖x i - RA i_1‖ ^ 2)⁻¹ * ψ x ^ 2)) (∑ i, ∑ i_1 ∈ range 6, ZN i_1 * ∫ (x : Cf), (‖x i - RA i_1‖ ^ 2)⁻¹ * ψ x ^ 2)
  have N : HI (fun x => ψ x ^ 2) 1 := ⟨integrable_of_integral_eq_one n, n⟩
  have L := ((((((K.mul (1 / 2)).add (A.mul (1 / 2))).sub B).sub (C.mul eh)).add (N.mul (ENN - EK + 12 * (u1 - 14 * g0 0)))).add ((HI.of (cs_ible cψ h Ons_cont)).mul (1 / 2))).le (HI.of I) (by
    --> ⊢ ∀ᵐ (x : Cf), (1 / 2 * ∑ i, ∑ k, pd ψ i k x ^ 2 + 1 / 2 * ∑ i, ∑ i_1, if i = i_1 then 0 else W (x i, x i_1) * ψ x ^ 2) - ∑ i, V (x i) * ψ x ^ 2 - eh * ∑ i, ∑ i_1 ∈ range 6, ZN i_1 * ((‖x i - RA i_1‖ ^ 2)⁻¹ * ψ x ^ 2) + (ENN - EK + 12 * (u1 - 14 * g0 0)) * ψ x ^ 2 + 1 / 2 * (Ons x * ψ x ^ 2) ≤ kinetic (molecule 12 6 nuclei).mass ψ x + (molecule 12 6 nuclei).potential x * ψ x ^ 2
    filter_upwards [ae_all_iff.2 fun i => ae_all_iff.2 fun A => ae_nuc i (RA A), ae_all_iff.2 fun i => ae_all_iff.2 (ae_pair i)] with x a b
    --> x : Cf;  a : ∀ (i : Fin 12) (i_1 : ℕ), 0 < ‖x i - RA i_1‖
    --> b : ∀ (i i_1 : Fin 12), i ≠ i_1 → 0 < ‖x i - x i_1‖
    have := mul_le_mul_of_nonneg_right (pot_le F x a b) (sq_nonneg (ψ x))
    --> this : ((1 / 2 * ∑ i, ∑ j, if i = j then 0 else (rhf (x i, x j))⁻¹) - ∑ i, (u1 + U (x i)) - eh * ∑ i, ∑ A ∈ range 6, ZN A * (‖x i - RA A‖ ^ 2)⁻¹ + (ENN - EK + 12 * (u1 - 14 * g0 0)) + 1 / 2 * Ons x) * ψ x ^ 2 ≤ potf ZN RA ENN x * ψ x ^ 2
    have e : ∀ (p : Prop) [Decidable p] (a b : ℝ), (if p then 0 else a * b) = (if p then 0 else a) * b := by simp
    simp only [kinetic_eq, pot_eq, hV, hW, hr, e, ← mul_assoc (ZN _), ← sum_mul]; /-> ⊢ 1 / 2 * ∑ i, ∑ k, pd ψ i k x ^ 2 + 1 / 2 * ((∑ i, ∑ i_1, if i = i_1 then 0 else (rhf (x i, x i_1))⁻¹) * ψ x ^ 2) - (∑ i, (u1 + U (x i))) * ψ x ^ 2 - eh * ((∑ i, ∑ i_1 ∈ range 6, ZN i_1 * (‖x i - RA i_1‖ ^ 2)⁻¹) * ψ x ^ 2) + … + 1 / 2 * (Ons x * ψ x ^ 2) ≤ 1 / 2 * ∑ i, ∑ k, pd ψ i k x ^ 2 + potf ZN RA ENN x * ψ x ^ 2 -/ linarith)
  have H := sum_le_sum fun i (_ : i ∈ univ) => sum_le_sum fun A (_ : A ∈ range 6) => mul_le_mul_of_nonneg_left (hardy c h i (RA A)).2 (ZN_pos A).le
  --> H : ∑ i, ∑ i_1 ∈ range 6, ZN i_1 * ∫ (x : Cf), (‖x i - RA i_1‖ ^ 2)⁻¹ * ψ x ^ 2 ≤ ∑ i, ∑ i_1 ∈ range 6, ZN i_1 * (4 * ∑ k, ∫ (x : Cf), pd ψ i k x ^ 2)
  simp only [← sum_mul, ZN_sum, ← mul_sum] at H
  --> H : … ≤ 14 * (4 * ∑ i, ∑ k, ∫ (x : Cf), pd ψ i k x ^ 2)
  rw [hρ] at t; rw [th] at o; unfold Elow Particles.energy
  --> t : E2B + KG D ≤ (1 / 2 * ∑ i, ∑ j, if i = j then 0 else ∫ (x : Cf), W (x i, x j) * ψ x ^ 2) + …
  --> o : … ≤ (1 / 2 - 56 * eh) * …
  --> ⊢ ENN - EK + 12 * (u1 - 14 * g0 0) + E2B - EDI ≤ ∫ (x : Fin 12 → Space), kinetic (molecule 12 6 nuclei).mass ψ x + (molecule 12 6 nuclei).potential x * ψ x ^ 2
  linarith [mul_le_mul_of_nonneg_left H F.1.1.le]

lemma yv_pos (i) : 0 < yv i := Real.exp_pos _
lemma zv_pos (i j) : 0 < zv i j := by have := yv_pos i; have := yv_pos j; unfold zv; /-> this✝ : 0 < yv i;  this : 0 < yv j  ⊢ 0 < yv i * yv j / (yv i + yv j) -/ positivity
def yB (a : ℕ) : SF := ∑ i ∈ range (yl a), yc (yo a + i) • G' (yv (yo a + i)) (yx (yo a + i))
lemma yB_mul (L : SF →ₗ[ℝ] ℝ) (a b) : L (ml (yB a) (yB b)) =
    ∑ i ∈ range (yl a), ∑ j ∈ range (yl b), zc (yo a + i) (yo b + j) * L (G' (zv (yo a + i) (yo b + j)) (zx (yo a + i) (yo b + j))) := by
  refine (sumLR (ml.compr₂ L) _ _ _ _ _ _).trans (sc fun i _ => ?_)
  --> i : ℕ;  x✝ : i < yl a
  --> ⊢ yc (yo a + i) * ∑ j ∈ range (yl b), yc (yo b + j) * ((ml.compr₂ L) (G' (yv (yo a + i)) (yx (yo a + i)))) (G' (yv (yo b + j)) (yx (yo b + j))) = …
  rw [mul_sum]; /-> ⊢ ∑ i_1 ∈ range (yl b), yc (yo a + i) * (yc (yo b + i_1) * … (G' (yv (yo b + i_1)) (yx (yo b + i_1)))) = … -/ exact sc fun j _ => by simp only [LinearMap.compr₂_apply, G'_mul (yv_pos _) (yv_pos _), map_smul, smul_eq_mul, zc, mul_assoc]; /-> j : ℕ;  x✝ : j < yl b  ⊢ (long) -/ rfl
lemma CG_eq {v} (hv : 0 < v) (a b : ℕ → ℝ) : CG v (D3 (a 0 - b 0) (a 1 - b 1) (a 2 - b 2)) = Cg v (ds (fun d => a d) fun d => b d) := by
  rw [← ds_D3]; simp only [CG]; split_ifs with h
  --> h : (ds (fun d => a ↑d) fun d => b ↑d) < 1e-12
  --> ⊢ 2 / √(PI * v) * boys 0 ((ds (fun d => a ↑d) fun d => b ↑d) / v) = Cg v (ds (fun d => a ↑d) fun d => b ↑d)
  exacts [(Cg_boys hv (ds_nn _ _)).symm, (Cg_erf hv (by linarith)).symm]
lemma ZR_eq (a b c d) : ZR a b c d = Cb (ml (yB a) (yB b)) (ml (yB c) (yB d)) := by
  rw [← LinearMap.flip_apply (f := Cb), yB_mul]; simp only [LinearMap.flip_apply, yB_mul (Cb _)]
  --> ⊢ ZR a b c d = ∑ x ∈ range (yl a), ∑ x_1 ∈ range (yl b), zc (yo a + x) (yo b + x_1) * ∑ i ∈ range (yl c), ∑ j ∈ range (yl d), zc (yo c + i) (yo d + j) * (Cb (G' (zv (yo a + x) (yo b + x_1)) (zx (yo a + x) (yo b + x_1)))) (G' (zv (yo c + i) (yo d + j)) (zx (yo c + i) (yo d + j)))
  simp only [ZR, ZP, CG_eq (add_pos (zv_pos _ _) (zv_pos _ _)), G', Cb_GG (zv_pos _ _) (zv_pos _ _)]
lemma ZR_sym (a b c d) : ZR a b c d = ZR c d a b := by
  simp only [ZR, mul_sum]; rw [sum4_swap]; refine sc fun _ _ => sc fun _ _ => sc fun _ _ => sc fun _ _ => ?_
  --> x✝⁶ : x✝⁷ < yl c;  x✝⁴ : x✝⁵ < yl d;  x✝² : x✝³ < yl a;  x✝ : x✝¹ < yl b
  --> ⊢ zc (yo a + x✝³) (yo b + x✝¹) * (zc (yo c + x✝⁷) (yo d + x✝⁵) * ZP (yo a + x✝³) (yo b + x✝¹) (yo c + x✝⁷) (yo d + x✝⁵)) = zc (yo c + x✝⁷) (yo d + x✝⁵) * (zc (yo a + x✝³) (yo b + x✝¹) * ZP (yo c + x✝⁷) (yo d + x✝⁵) (yo a + x✝³) (yo b + x✝¹))
  rw [mul_left_comm, ZP, ZP, ← ds_D3, ← ds_D3, ds_comm, add_comm (zv _ _)]
lemma Z4_eq (F : Facts) {a b c d} (ha : a < ub0) (hb : b < ub0) (hc : c < ub0) (hd : d < ub0) : Z4 a b c d = Cb (ml (yB a) (yB b)) (ml (yB c) (yB d)) := by
  have s : ∀ {a b}, a < ub0 → b < ub0 → ml (yB (ya (yt a b))) (yB (yb (yt a b))) = ml (yB a) (yB b) := fun {a b} ha hb => by
    --> ha✝ : a✝ < ub0;  hb✝ : b✝ < ub0  ⊢ (ml (yB (ya (yt a b)))) (yB (yb (yt a b))) = (ml (yB a)) (yB b)
    obtain ⟨x, y⟩ := F.2.2.2.2.2.2.2.2.2.2.2.2.2.2.2.2.2.2.2.1 a ha b hb
    --> x : ya (yt a b) = max a b;  y : yb (yt a b) = min a b
    rw [x, y]; /-> ⊢ (ml (yB (max a b))) (yB (min a b)) = (ml (yB a)) (yB b) -/ rcases le_total a b with e | e <;> simp [e, ml_comm (yB b) (yB a)]
  rw [Z4, maxmin (T := Z0) (f := fun k l => ZR (ya k) (yb k) (ya l) (yb l)) (fun i j h => by rw [Z0, if_neg h]) fun _ _ => ZR_sym _ _ _ _, ZR_eq, s ha hb, s hc hd]
lemma ZH_eq (a b) : ZH a b = hB ZN RA (yB a) (yB b) := by
  rw [hB_def, ZH]; congr 1
  --> ⊢ (-∑ i ∈ range (yl a), yc (yo a + i) * ∑ j ∈ range (yl b), yc (yo b + j) * L1 (yv (yo a + i) + yv (yo b + j)) (YD (yo a + i) (yo b + j))) / 2 = -(So (Lap (yB a))) (yB b) / 2
  · rw [← LinearMap.comp_apply, yB, yB, sumLR]; /-> ⊢ … = (-∑ i ∈ range (yl a), yc (yo a + i) * ∑ j ∈ range (yl b), yc (yo b + j) * ((So ∘ₗ Lap) (G' (yv (yo a + i)) (yx (yo a + i)))) (G' (yv (yo b + j)) (yx (yo b + j)))) / 2 -/ simp only [LinearMap.comp_apply, G'_L1 (yv_pos _) (yv_pos _), YD]
  --> ⊢ ∑ A ∈ range 6, ZN A * ∑ i ∈ range (yl a), ∑ j ∈ range (yl b), zc (yo a + i) (yo b + j) * CG (zv (yo a + i) (yo b + j)) (D3 (zx (yo a + i) (yo b + j) 0 - RX A 0) (zx (yo a + i) (yo b + j) 1 - RX A 1) (zx (yo a + i) (yo b + j) 2 - RX A 2)) = ∑ A ∈ range 6, ZN A * (Pot (RA A)) ((ml (yB a)) (yB b))
  · simp only [yB_mul, CG_eq (zv_pos _ _), G', Pot_G (zv_pos _ _), RA]
def yX (p : ℕ) : SF := ∑ a ∈ range ub0, YX p a • yB a
lemma XO_eq (p q) : XO p q = So (yX p) (yX q) := by
  rw [yX, yX, sumLR]; /-> ⊢ XO p q = ∑ i ∈ range ub0, YX p i * ∑ j ∈ range ub0, YX q j * (So (yB i)) (yB j) -/ simp only [XO, ZS, ← It_ml, yB_mul, G', It_G (zv_pos _ _), mul_one]
def yV (p : ℕ) : SF := ∑ a ∈ range uo, GV p a • yX a
lemma So_XV (p q) : ∑ b ∈ range uo, GV q b * XO p b = So (yX p) (yV q) := by rw [yV, sumR]; /-> ⊢ ∑ b ∈ range uo, GV q b * XO p b = ∑ i ∈ range uo, GV q i * (So (yX p)) (yX i) -/ simp only [XO_eq]
lemma yV_rec {p} (h : p < uo) : yV p = yX p - ∑ q ∈ range p, (So (yX p) (yV q) / GN q) • yV q := by
  rw [yV, sc fun a _ => by rw [GV]]; simp only [← GN.eq_1]; simp only [So_XV, sub_smul, sum_sub_distrib, sum_smul]; congr 1
  --> ⊢ ∑ x ∈ range uo, (if x = p then 1 else 0) • yX x = yX p
  · simp [h]
  --> ⊢ ∑ x ∈ range uo, ∑ i ∈ range p, ((So (yX p)) (yV i) / GN i * GV i x) • yX x = …
  · rw [sum_comm]; /-> ⊢ ∑ y ∈ range p, ∑ x ∈ range uo, ((So (yX p)) (yV y) / GN y * GV y x) • yX x = … -/ exact sc fun q _ => by simp only [mul_smul, ← smul_sum]; /-> q : ℕ;  x✝ : q < p  ⊢ ((So (yX p)) (yV q) / GN q) • ∑ x ∈ range uo, GV q x • yX x = ((So (yX p)) (yV q) / GN q) • yV q -/ rfl
lemma yV_orth (F : Facts) (p) : p < uo → ∀ q ≤ p, So (yV p) (yV q) = if p = q then GN p else 0 := by
  induction p using Nat.strong_induction_on with | _ p ih =>
  --> ih : ∀ m < p, m < uo → ∀ q ≤ m, (So (yV m)) (yV q) = if m = q then GN m else 0
  intro hp
  --> hp : p < uo
  have k : ∀ q < p, So (yV p) (yV q) = 0 := fun q hq => by
    --> q : ℕ;  hq : q < p  ⊢ (So (yV p)) (yV q) = 0
    rw [yV_rec hp, map_sub, LinearMap.sub_apply, sumL, sum_eq_single_of_mem q (mem_range.2 hq), ih q hq (by omega) q le_rfl, if_pos rfl,
      div_mul_cancel₀ _ (F.2.2.2.2.2.2.2.2.2.2.2.2.2.2.2.2.2.2.2.2.1.1 q (by omega)).ne', sub_self]
    --> ⊢ ∀ b ∈ range p, b ≠ q → (So (yX p)) (yV b) / GN b * (So (yV b)) (yV q) = 0
    intro r hr e; have hr := mem_range.1 hr
    --> r : ℕ;  hr✝ : r ∈ range p;  e : r ≠ q;  hr : r < p
    --> ⊢ (So (yX p)) (yV r) / GN r * (So (yV r)) (yV q) = 0
    rcases le_total q r with l | l
    --> l : q ≤ r
    · rw [ih r hr (by omega) q l, if_neg e, mul_zero]
    --> l : r ≤ q
    · rw [So_comm (yV r), ih q hq (by omega) r l, if_neg e.symm, mul_zero]
  intro q hq; split_ifs with e
  --> q : ℕ;  hq : q ≤ p;  e : p = q  ⊢ (So (yV p)) (yV q) = GN p
  · subst e; nth_rw 1 [yV_rec hp]
    --> hq : p ≤ p  ⊢ (So (yX p - ∑ q ∈ range p, ((So (yX p)) (yV q) / GN q) • yV q)) (yV p) = GN p
    rw [map_sub, LinearMap.sub_apply, sumL, sum_eq_zero fun r hr => by rw [So_comm (yV r), k r (mem_range.1 hr), mul_zero], sub_zero, GN, So_XV]
  --> q : ℕ;  hq : q ≤ p;  e : ¬p = q  ⊢ (So (yV p)) (yV q) = 0
  · exact k q (by omega)
def yO (p : ℕ) : SF := ∑ a ∈ range ub0, YW p a • yB a
lemma yO_orth (F : Facts) {p q} (hp : p < uo) (hq : q < uo) : So (yO p) (yO q) = if p = q then 1 else 0 := by
  wlog h : q ≤ p
  --> this : Facts → ∀ {p q : ℕ}, p < uo → q < uo → q ≤ p → (So (yO p)) (yO q) = if p = q then 1 else 0
  --> h : ¬q ≤ p
  · rw [So_comm, this F hq hp (by omega)]; /-> ⊢ (if q = p then 1 else 0) = if p = q then 1 else 0 -/ simp only [eq_comm]
  --> h : q ≤ p
  have e : ∀ p, yO p = (√(GN p))⁻¹ • yV p := fun p => by
    --> hp : p✝ < uo;  h : q ≤ p✝  ⊢ yO p = (√(GN p))⁻¹ • yV p
    simp only [yO, YW, yV, yX, smul_sum, sum_div, sum_smul, smul_smul]; rw [sum_comm]; /-> ⊢ ∑ y ∈ range uo, ∑ x ∈ range ub0, (GV p y * YX y x / √(GN p)) • yB x = ∑ x ∈ range uo, ∑ x_1 ∈ range ub0, ((√(GN p))⁻¹ * (GV p x * YX x x_1)) • yB x_1 -/ exact sc fun _ _ => sc fun _ _ => by rw [inv_mul_eq_div]
  simp only [e, map_smul, LinearMap.smul_apply, smul_eq_mul, yV_orth F p hp q h]
  --> ⊢ (√(GN q))⁻¹ * ((√(GN p))⁻¹ * if p = q then GN p else 0) = if p = q then 1 else 0
  split_ifs with k
  --> k : p = q  ⊢ (√(GN q))⁻¹ * ((√(GN p))⁻¹ * GN p) = 1
  · subst k; have := F.2.2.2.2.2.2.2.2.2.2.2.2.2.2.2.2.2.2.2.2.1.1 p hp; /-> hq : p < uo;  h : p ≤ p;  this : 0 < GN p  ⊢ (√(GN p))⁻¹ * ((√(GN p))⁻¹ * GN p) = 1 -/ rw [← mul_assoc, ← mul_inv, Real.mul_self_sqrt this.le, inv_mul_cancel₀ this.ne']
  --> k : ¬p = q  ⊢ (√(GN q))⁻¹ * ((√(GN p))⁻¹ * 0) = 0
  · simp
lemma dens (B : SF →ₗ[ℝ] SF →ₗ[ℝ] ℝ) (e A) {T : ℕ → ℕ → ℝ} (h : ∀ a < ub0, ∀ b < ub0, T a b = B (yB a) (yB b)) :
    ∑ a ∈ range ub0, ∑ b ∈ range ub0, DM e A a b * T a b = ∑ p ∈ range um, YC A p ^ e * B (yO (A * um + p)) (yO (A * um + p)) := by
  simp only [yO, sumLR, DM, mul_sum, sum_mul]; rw [sum_comm (s := range um)]; refine sc fun a ha => ?_
  --> a : ℕ;  ha : a < ub0
  --> ⊢ ∑ b ∈ range ub0, ∑ i ∈ range um, YC A i ^ e * YW (A * um + i) a * YW (A * um + i) b * T a b = ∑ x ∈ range um, ∑ i ∈ range ub0, YC A x ^ e * (YW (A * um + x) a * (YW (A * um + x) i * (B (yB a)) (yB i)))
  rw [sum_comm (s := range um)]; /-> ⊢ … = ∑ y ∈ range ub0, ∑ x ∈ range um, YC A x ^ e * (YW (A * um + x) a * (YW (A * um + x) y * (B (yB a)) (yB y))) -/ exact sc fun b hb => sc fun _ _ => by rw [h a ha b hb]; /-> b : ℕ;  hb : b < ub0;  x✝ : x✝¹ < um  ⊢ YC A x✝¹ ^ e * YW (A * um + x✝¹) a * YW (A * um + x✝¹) b * (B (yB a)) (yB b) = YC A x✝¹ ^ e * (YW (A * um + x✝¹) a * (YW (A * um + x✝¹) b * (B (yB a)) (yB b))) -/ ring

theorem upper (F : Facts) {E : ℝ} (h : ENN + ∑ A ∈ range 6, ∑ B ∈ range 6, EA A B < E) :
    ∃ φ, (molecule 12 6 nuclei).IsState φ ∧ (molecule 12 6 nuclei).energy φ < E := by
  refine apsg (m := um) (fun A p => YC A p) (fun A => ?_) ZN RA ENN pot_eq (fun A p => yO (A * um + p)) (fun A p B q => ?_) (lt_of_eq_of_lt ?_ h)
  --> A : Fin 6  ⊢ ∑ p, YC ↑A ↑p ^ 2 = 1
  · have := F.2.2.2.2.2.2.2.2.2.2.2.2.2.2.2.2.2.2.2.2.1.2 A A.2
    --> this : 0 < YN ↑A
    rw [← sum_range fun p => YC A p ^ 2]; simp only [YC, div_pow, ← sum_div, Real.sq_sqrt this.le]; /-> ⊢ (∑ i ∈ range um, yg (↑A) i ^ 2) / YN ↑A = 1 -/ exact div_self this.ne'
  --> A : Fin 6;  p : Fin um;  B : Fin 6;  q : Fin um
  --> ⊢ (So (yO (↑A * um + ↑p))) (yO (↑B * um + ↑q)) = if A = B ∧ p = q then 1 else 0
  · have l : ∀ (A : Fin 6) (p : Fin um), A * um + p < uo := fun A p => by unfold uo; /-> ⊢ ↑A * um + ↑p < 6 * um -/ nlinarith [A.2, p.2]
    rw [yO_orth F (l _ _) (l _ _)]; refine if_congr ⟨fun e => ?_, fun e => by rw [e.1, e.2]⟩ rfl rfl
    --> e : ↑A * um + ↑p = ↑B * um + ↑q  ⊢ A = B ∧ p = q
    have : A.val = B := le_antisymm (by nlinarith [p.2, q.2]) (by nlinarith [p.2, q.2])
    rw [this] at e; /-> e : ↑B * um + ↑p = ↑B * um + ↑q -/ omega
  have K : ∀ e A B, ∑ a ∈ range ub0, ∑ b ∈ range ub0, DM (e + 1) A a b * KM e B a b = ∑ p ∈ range um, YC A p ^ (e + 1) * ∑ q ∈ range um, YC B q ^ (e + 1) *
      Cb (ml (yO (A * um + p)) (yO (B * um + q))) (ml (yO (A * um + p)) (yO (B * um + q))) := fun e A B => by
    --> e A B : ℕ
    --> ⊢ ∑ a ∈ range ub0, ∑ b ∈ range ub0, DM (e + 1) A a b * KM e B a b = ∑ p ∈ range um, YC A p ^ (e + 1) * ∑ q ∈ range um, YC B q ^ (e + 1) * (Cb ((ml (yO (A * um + p))) (yO (B * um + q)))) ((ml (yO (A * um + p))) (yO (B * um + q)))
    rw [dens (∑ q ∈ range um, YC B q ^ (e + 1) • Cb.compl₁₂ (ml.flip (yO (B * um + q))) (ml.flip (yO (B * um + q)))) _ _ fun a ha b hb => by
      --> a : ℕ;  ha : a < ub0;  b : ℕ;  hb : b < ub0
      --> ⊢ KM e B a b = ((∑ q ∈ range um, YC B q ^ (e + 1) • Cb.compl₁₂ (ml.flip (yO (B * um + q))) (ml.flip (yO (B * um + q)))) (yB a)) (yB b)
      rw [KM, dens (Cb.compl₁₂ (ml (yB a)) (ml (yB b))) _ _ fun c hc d hd => Z4_eq F ha hc hb hd]; /-> ⊢ ∑ p ∈ range um, YC B p ^ (e + 1) * ((Cb.compl₁₂ (ml (yB a)) (ml (yB b))) (yO (B * um + p))) (yO (B * um + p)) = … -/ simp]
    --> ⊢ ∑ p ∈ range um, YC A p ^ (e + 1) * ((∑ q ∈ range um, YC B q ^ (e + 1) • Cb.compl₁₂ (ml.flip (yO (B * um + q))) (ml.flip (yO (B * um + q)))) (yO (A * um + p))) (yO (A * um + p)) = …
    simp
  have J : ∀ A B, ∑ a ∈ range ub0, ∑ b ∈ range ub0, DM 2 A a b * JM B a b = ∑ p ∈ range um, YC A p ^ 2 * ∑ q ∈ range um, YC B q ^ 2 *
      Cb (ml (yO (A * um + p)) (yO (A * um + p))) (ml (yO (B * um + q)) (yO (B * um + q))) := fun A B => by
    --> A B : ℕ
    --> ⊢ ∑ a ∈ range ub0, ∑ b ∈ range ub0, DM 2 A a b * JM B a b = ∑ p ∈ range um, YC A p ^ 2 * ∑ q ∈ range um, YC B q ^ 2 * (Cb ((ml (yO (A * um + p))) (yO (A * um + p)))) ((ml (yO (B * um + q))) (yO (B * um + q)))
    rw [dens (∑ q ∈ range um, YC B q ^ 2 • ml.compr₂ (Cb.flip (ml (yO (B * um + q)) (yO (B * um + q))))) _ _ fun a ha b hb => by
      --> a : ℕ;  ha : a < ub0;  b : ℕ;  hb : b < ub0
      --> ⊢ JM B a b = ((∑ q ∈ range um, YC B q ^ 2 • ml.compr₂ (Cb.flip …)) (yB a)) (yB b)
      rw [JM, dens (ml.compr₂ (Cb (ml (yB a) (yB b)))) _ _ fun c hc d hd => Z4_eq F ha hb hc hd]; /-> ⊢ ∑ p ∈ range um, YC B p ^ 2 * ((ml.compr₂ (Cb ((ml (yB a)) (yB b)))) (yO (B * um + p))) (yO (B * um + p)) = … -/ simp]
    --> ⊢ ∑ p ∈ range um, YC A p ^ 2 * ((∑ q ∈ range um, YC B q ^ 2 • ml.compr₂ (Cb.flip …)) (yO (A * um + p))) (yO (A * um + p)) = ∑ p ∈ range um, YC A p ^ 2 * ∑ q ∈ range um, YC B q ^ 2 * (Cb ((ml (yO (A * um + p))) (yO (A * um + p)))) ((ml (yO (B * um + q))) (yO (B * um + q)))
    simp
  congr 1; rw [sum_range]; refine sum_congr rfl fun A _ => ?_
  --> A : Fin 6;  x✝ : A ∈ univ  ⊢ (long)
  rw [sum_range]; refine sum_congr rfl fun B _ => ?_
  --> B : Fin 6;  x✝ : B ∈ univ  ⊢ (long)
  rw [EA, K 0, K 1, J, dens (hB ZN RA) _ _ fun a _ b _ => ZH_eq a b]; simp only [sum_range, Fin.val_inj, zero_add, pow_one]

theorem final (F : Facts) {a b : ℝ} (a0 : a ≤ 0) (ha : a < Elow) (hb : ENN + ∑ A ∈ range 6, ∑ B ∈ range 6, EA A B < b) : Claim a ∧ ¬Claim b := by
  obtain ⟨φ, s, e⟩ := upper F hb
  --> φ : (Fin 12 → Space) → ℝ;  s : (molecule 12 6 nuclei).IsState φ
  --> e : (molecule 12 6 nuclei).energy φ < b
  have l : ∀ E ∈ (molecule 12 6 nuclei).energy '' {ψ | (molecule 12 6 nuclei).IsState ψ}, a ≤ E := by
    rintro _ ⟨ψ, h, rfl⟩; /-> ψ : (Fin 12 → Space) → ℝ;  h : ψ ∈ {ψ | (molecule 12 6 nuclei).IsState ψ}  ⊢ a ≤ (molecule 12 6 nuclei).energy ψ -/ exact (le_min ha.le a0).trans (lower F h)
  exact ⟨le_csInf ⟨_, φ, s, rfl⟩ l, not_le.2 ((csInf_le ⟨a, l⟩ ⟨φ, s, rfl⟩).trans_lt e)⟩

end LB
end

theorem main : Facts → Claim (-31.13492) ∧ ¬Claim (-30.76459) :=
  fun F => LB.final F (by norm_num) F.2.2.2.2.2.2.2.2.2.2.2.2.2.2.2.2.1 F.2.2.2.2.2.2.2.2.2.2.2.2.2.2.2.2.2.2.2.2.2.1
```
